# Response to a local potential of BeH₂: bounds proved in Lean

## Problem

I want rigorous lower and upper bounds on the static response of beryllium hydride (BeH₂) to a weak Gaussian potential, in inverse hartree. It is 2 Σₙ ⟨n|V|0⟩² / (Eₙ − E₀), where V is the sum over the electrons of exp(−0.1 r²), and r is the distance in bohr from the nucleus at (0, 0, -2.507). The sum runs over all the excited states and the continuum. The Hamiltonian is the nonrelativistic Coulomb one, with fixed point nuclei. The Lean file below gives their positions in bohr.

## Result

The exact value is between 0 and 2.408817001.

## The claim in Lean 4

```lean
import Mathlib

open MeasureTheory

abbrev Space := EuclideanSpace ℝ (Fin 3)

/-- `N` quantum particles: their masses, their potential energy, and a condition on their wave function. -/
structure Particles (N : ℕ) where
  mass : Fin N → ℝ
  potential : (Fin N → Space) → ℝ
  Allowed : ((Fin N → Space) → ℝ) → Prop

def Particles.IsState {N : ℕ} (S : Particles N) (ψ : (Fin N → Space) → ℝ) : Prop :=
  ContDiff ℝ (⊤ : ℕ∞) ψ ∧ HasCompactSupport ψ ∧ S.Allowed ψ ∧ ∫ x, ψ x ^ 2 = 1

noncomputable def kinetic {N : ℕ} (mass : Fin N → ℝ) (ψ : (Fin N → Space) → ℝ)
    (x : Fin N → Space) : ℝ :=
  ∑ i, ∑ k, fderiv ℝ ψ x (Pi.single i (EuclideanSpace.single k 1)) ^ 2 / (2 * mass i)

noncomputable def Particles.energy {N : ℕ} (S : Particles N) (ψ : (Fin N → Space) → ℝ) : ℝ :=
  ∫ x, (kinetic S.mass ψ x + S.potential x * ψ x ^ 2)

noncomputable def Particles.groundEnergy {N : ℕ} (S : Particles N) : ℝ :=
  sInf (S.energy '' {ψ | S.IsState ψ})

/-- The Pauli principle for electrons, of which the first `up` have spin up and the rest spin down. -/
def Pauli {N : ℕ} (up : ℕ) (ψ : (Fin N → Space) → ℝ) : Prop :=
  ∀ i j : Fin N, i ≠ j → (i.val < up ↔ j.val < up) → ∀ x, ψ (x ∘ Equiv.swap i j) = -ψ x

/-- The Coulomb energy of electrons at `x`, among nuclei given as (charge, position). -/
noncomputable def coulomb {N : ℕ} (nuclei : List (ℝ × Space)) (x : Fin N → Space) : ℝ :=
  ∑ i, ((∑ j ∈ Finset.Iio i, 1 / ‖x i - x j‖) - (nuclei.map fun n => n.1 / ‖x i - n.2‖).sum)

/-- The Coulomb repulsion of the nuclei, with each pair counted once. -/
noncomputable def nuclearRepulsion : List (ℝ × Space) → ℝ
  | [] => 0
  | n :: rest => (rest.map fun m => n.1 * m.1 / ‖n.2 - m.2‖).sum + nuclearRepulsion rest

/-- `N` electrons, `up` of them with spin up, among fixed nuclei. -/
noncomputable def molecule (N up : ℕ) (nuclei : List (ℝ × Space)) : Particles N where
  mass _ := 1
  potential x := coulomb nuclei x + nuclearRepulsion nuclei
  Allowed := Pauli up

/-- The same particles, with a further condition on their wave function. -/
def Particles.restrict {N : ℕ} (S : Particles N) (P : ((Fin N → Space) → ℝ) → Prop) : Particles N :=
  { S with Allowed := fun ψ => S.Allowed ψ ∧ P ψ }

/-- The same particles, with `V` added to their potential energy. -/
def Particles.perturb {N : ℕ} (S : Particles N) (V : (Fin N → Space) → ℝ) : Particles N :=
  { S with potential := fun x => S.potential x + V x }

/-- The energy levels, by the min-max principle. They are counted from 0, with multiplicity. -/
noncomputable def Particles.level {N : ℕ} (S : Particles N) (k : ℕ) : ℝ :=
  sInf {E | ∃ ψ : Fin (k + 1) → (Fin N → Space) → ℝ, ∀ c : Fin (k + 1) → ℝ, ∑ a, c a ^ 2 = 1 →
    S.IsState (∑ a, c a • ψ a) ∧ S.energy (∑ a, c a • ψ a) ≤ E}

noncomputable def mean {N : ℕ} (f ψ : (Fin N → Space) → ℝ) : ℝ :=
  ∫ x, f x * ψ x ^ 2

/-- The value of `A` in the ground state, or its least value if there are several: the lower limit of
`A ψ` as the energy of `ψ` tends to the lowest. -/
noncomputable def Particles.groundValue {N : ℕ} (S : Particles N) (A : ((Fin N → Space) → ℝ) → ℝ) : ℝ :=
  sSup {a | ∃ ε > 0, ∀ ψ, S.IsState ψ → S.energy ψ ≤ S.groundEnergy + ε → a ≤ A ψ}

/-- The squared overlap of `g` with the ground state. -/
noncomputable def Particles.groundWeight {N : ℕ} (S : Particles N) (g : (Fin N → Space) → ℝ) : ℝ :=
  S.groundValue fun ψ => (∫ x, g x * ψ x) ^ 2

/-- The sum of `⟨n|f|0⟩² / (Eₙ - E₀ + s)` over the excited states and the continuum, by its variational
principle, for a unique ground state and positive denominators. -/
noncomputable def Particles.sumOverStates {N : ℕ} (S : Particles N) (f : (Fin N → Space) → ℝ)
    (s : ℝ) : ℝ :=
  sSup ((fun φ => S.groundWeight (f * φ) / (S.energy φ - S.groundEnergy + s)) ''
    {φ | S.IsState φ ∧ S.groundWeight φ = 0})

noncomputable def nuclei : List (ℝ × Space) :=
  [(1, !₂[0, 0, -2.507]), (4, !₂[0, 0, 0]), (1, !₂[0, 0, 2.507])]

noncomputable def probe (x : Fin 6 → Space) : ℝ :=
  ∑ i, Real.exp (-0.1 * ‖x i - !₂[0, 0, -2.507]‖ ^ 2)

noncomputable def quantity : ℝ :=
  2 * (molecule 6 3 nuclei).sumOverStates probe 0

def Claim (bound : ℝ) : Prop :=
  bound ≤ quantity
```

## Numerical facts

These assertions were checked in ball arithmetic. The proof assumes them, as the proposition `Facts` about exact real numbers, with their definitions in the namespace `Numerics`. A body of `...` stands for an array in the certificate.

```python
bits = 128
def gn(i: Nat) -> Nat: ...
def nG() -> Nat: ...
def kmax() -> Nat: ...
def kn(i: Nat) -> Nat: ...
def nf() -> Nat: ...
def npr() -> Nat: ...
def sh(i: Nat) -> Nat: ...
def dg(i: Nat) -> Nat: ...
def shc(i: Nat) -> Nat: ...
def fx(i: Nat, j: Nat) -> Nat: ...
def cn(i: Nat) -> Nat: ...
def cp(i: Nat, j: Nat) -> Nat: ...
def cmax() -> Nat: ...
def nv() -> Nat: ...
def opc(i: Nat) -> Nat: ...
def xo(i: Nat) -> Nat: ...
def nk() -> Nat: ...
def nt(i: Nat) -> Nat: ...
def ks(i: Nat) -> Nat: ...
def nyy() -> Nat: ...
def ny(i: Nat) -> Nat: ...
def ys(i: Nat, j: Nat) -> Nat: ...
def nep() -> Nat: ...
def niv() -> Nat: ...
def il(i: Nat) -> Nat: ...
def ih(i: Nat) -> Nat: ...
def nbx(i: Nat) -> Nat: ...
def nxx() -> Nat: ...
def bi(i: Nat, j: Nat, k: Nat) -> Nat: ...
def nn(i: Nat) -> Nat: ...
def nty(i: Nat, j: Nat) -> Nat: ...
def nl(i: Nat, j: Nat) -> Nat: ...
def nr(i: Nat, j: Nat) -> Nat: ...
def nlo(i: Nat, j: Nat) -> Nat: ...
def nhi(i: Nat, j: Nat) -> Nat: ...
def qid(i: Nat, j: Nat) -> Nat: ...
def qa(i: Nat) -> Nat: ...
def qb(i: Nat) -> Nat: ...
def nq() -> Nat: ...
def ns() -> Nat: ...
def dst(i: Nat, j: Nat) -> Nat: ...
def nd() -> Nat: ...
def du(i: Nat) -> Nat: ...
def dd(i: Nat) -> Nat: ...
def tid(i: Nat, j: Nat, k: Nat) -> Nat: ...
def ta(i: Nat, j: Nat) -> Nat: ...
def tb(i: Nat, j: Nat) -> Nat: ...
def tnn(i: Nat) -> Nat: ...
def tmax() -> Nat: ...
def bmax() -> Nat: ...
def lof(i: Nat, j: Nat) -> Nat: ...
def gu(i: Nat, j: Nat, k: Nat, l: Nat) -> Nat: ...
def gpos(i: Nat, j: Nat, k: Nat, l: Nat) -> Nat: ...
def grk(i: Nat, j: Nat, k: Nat) -> Nat: ...
def dkw(i: Nat, j: Nat) -> Real: ...
def dka(i: Nat, j: Nat) -> Real: ...
def dal(i: Nat) -> Real: ...
def doa(i: Nat) -> Real: ...
def dra(i: Nat) -> Real: ...
def vw(i: Nat, j: Nat) -> Real: ...
def qc(i: Nat, j: Nat) -> Real: ...
def lam(i: Nat) -> Real: ...
def sft(i: Nat) -> Real: ...
def sone(i: Nat) -> Real: ...
def kz(i: Nat) -> Real: ...
def rd(i: Nat, j: Nat) -> Real: ...
def rb(i: Nat, j: Nat) -> Real: ...
def dU(i: Nat, j: Nat) -> Real: ...
def dV(i: Nat, j: Nat) -> Real: ...
def dY(i: Nat, j: Nat, k: Nat) -> Real: ...
def dmu(i: Nat, j: Nat) -> Real: ...
def dD(i: Nat, j: Nat, k: Nat) -> Real: ...
def ep(i: Nat) -> Real: ...
def bv(i: Nat, j: Nat) -> Real: ...
def xl(i: Nat, j: Nat, k: Nat) -> Real: ...
def xh(i: Nat, j: Nat, k: Nat) -> Real: ...
def dc(i: Nat) -> Real: ...
def dL(i: Nat) -> Real: ...
def gy(i: Nat) -> Real: ...
def tco(i: Nat) -> Real: ...
def pen(i: Nat) -> Real: ...
def nmu(i: Nat) -> Real: ...
def MoL() -> Nat: ...
def ocL(i: Nat) -> Nat: ...
def pfL(i: Nat, j: Nat) -> Nat: ...
def psL(i: Nat) -> Nat: ...
def ptL(i: Nat) -> Nat: ...
def plL(i: Nat) -> Nat: ...
def npfL() -> Nat: ...
def paL(i: Nat) -> Nat: ...
def pbL(i: Nat) -> Nat: ...
def pkL(i: Nat) -> Nat: ...
def pidL(i: Nat, j: Nat) -> Nat: ...
def poL(i: Nat) -> Nat: ...
def pnL(i: Nat) -> Nat: ...
def npL() -> Nat: ...
def pmaxL() -> Nat: ...
def xaL(i: Nat, j: Nat) -> Nat: ...
def xpL(i: Nat, j: Nat) -> Nat: ...
def xnL(i: Nat) -> Nat: ...
def xidL(i: Nat, j: Nat) -> Nat: ...
def xmaxL() -> Nat: ...
def yaL(i: Nat, j: Nat) -> Nat: ...
def ybL(i: Nat, j: Nat) -> Nat: ...
def ynL(i: Nat) -> Nat: ...
def yidL(i: Nat, j: Nat) -> Nat: ...
def ymaxL() -> Nat: ...
def zaL(i: Nat) -> Nat: ...
def zbL(i: Nat) -> Nat: ...
def zkL(i: Nat) -> Nat: ...
def zidL(i: Nat, j: Nat) -> Nat: ...
def nzL() -> Nat: ...
def dCL(i: Nat, j: Nat) -> Real: ...
def MoU() -> Nat: ...
def ocU(i: Nat) -> Nat: ...
def pfU(i: Nat, j: Nat) -> Nat: ...
def psU(i: Nat) -> Nat: ...
def ptU(i: Nat) -> Nat: ...
def plU(i: Nat) -> Nat: ...
def npfU() -> Nat: ...
def paU(i: Nat) -> Nat: ...
def pbU(i: Nat) -> Nat: ...
def pkU(i: Nat) -> Nat: ...
def pidU(i: Nat, j: Nat) -> Nat: ...
def poU(i: Nat) -> Nat: ...
def pnU(i: Nat) -> Nat: ...
def npU() -> Nat: ...
def pmaxU() -> Nat: ...
def xaU(i: Nat, j: Nat) -> Nat: ...
def xpU(i: Nat, j: Nat) -> Nat: ...
def xnU(i: Nat) -> Nat: ...
def xidU(i: Nat, j: Nat) -> Nat: ...
def xmaxU() -> Nat: ...
def yaU(i: Nat, j: Nat) -> Nat: ...
def ybU(i: Nat, j: Nat) -> Nat: ...
def ynU(i: Nat) -> Nat: ...
def yidU(i: Nat, j: Nat) -> Nat: ...
def ymaxU() -> Nat: ...
def zaU(i: Nat) -> Nat: ...
def zbU(i: Nat) -> Nat: ...
def zkU(i: Nat) -> Nat: ...
def zidU(i: Nat, j: Nat) -> Nat: ...
def nzU() -> Nat: ...
def dCU(i: Nat, j: Nat) -> Real: ...

# Radial inequalities, on a grid with a head and a tail.
@table(70001)
def rr(k: Nat) -> Real:
    return 0.0000004 * exp(k / 2500)
def lg(w: Real, a: Real, k: Nat, e: Nat) -> Real:
    u = rr(k - 1) ** 2
    z = a * (rr(min(k, 70000)) ** 2 - u)
    return w - abs(w) * a * u if k == 0 else ((w if a == 0 else -abs(w) * exp(-a * u)) if k > 70000 else exp(-a * u) * (w * (1 - z * e) - abs(w) * z ** 2))
def lp1(k: Nat, e: Nat) -> Real:
    return 1 / rr(0) if k == 0 else (0 if k > 70000 else 1 / rr(k - 1) - (rr(k - 1 + e) ** 2 - rr(k - 1) ** 2) / (2 * rr(k - 1) ** 3))
def ln1(k: Nat, e: Nat) -> Real:
    return 0 if k == 0 else (-(1 / rr(k - 1)) if k > 70000 else 0.0000005 * (2 / rr(k - 1) ** 2 - rr(k - 1 + e) ** 2 / rr(k - 1) ** 4) - 1 / rr(k - 1 + e))
def lu(k: Nat, e: Nat) -> Real:
    return 0 if k == 0 else (rr(k - 1) ** 2 if k > 70000 else rr(k - 1 + e) ** 2)
@table(4, kmax())
def kw(s: Nat, j: Nat) -> Real:
    return dkw(s, j) ** 3
def ka(s: Nat, j: Nat) -> Real:
    return abs(dka(s, j))
def lk(s: Nat, c: Real, k: Nat, e: Nat) -> Real:
    return sum(lg(c * kw(s, j), ka(s, j), k, e) for j in range(kn(s)))
def zc(c: Nat) -> Real:
    return 0 if c == 0 else (-2.507 if c == 1 else 2.507)
def zn(c: Nat) -> Real:
    return 4 if c == 0 else 1
def oa(o: Nat) -> Real:
    return 0 if o < 2 else abs(doa(o))
def ra(t: Nat) -> Real:
    return abs(dra(t)) + 1 / 1024
def rw1(t: Nat) -> Real:
    return 1 if t == 0 else sqrt(pi / ra(t)) ** 3
def re1(t: Nat) -> Real:
    return 0 if t == 0 else 1 / (4 * ra(t))
NA = 6
NB = 10
assert all(0.001 <= lk(0, 1, k, e) for k in range(70002) for e in range(2)) #m0
assert all(1 <= lk(0, 1, k, e) * (lp1(k, e) + 0.001 + lk(2, -1, k, e)) for k in range(70002) for e in range(2)) #m1
assert all(0 <= lk(1, 1, k, e) + ln1(k, e) for k in range(70002) for e in range(2)) #ee
assert all(0 <= lk(3, -1, k, e) + lp1(k, e) for k in range(70002) for e in range(2)) #mi
assert all(0 <= sum(lg(-vw(s, j), oa(j + 1), k, e) if opc(j + 1) == c else 0 for j in range(nv())) + lk(2, qc(s, c), k, e) + (lg(lam(s), 0.1, k, e) if c == 1 else 0) + (sft(s) if c == 0 else 0) + zn(c) * ln1(k, e) for k in range(70002) for s in range(2) for c in range(3) for e in range(2)) #nu
assert all(0 < (0.499987 - kz(s)) * lu(k, e) + sone(s) and 1 <= ((0.499987 - kz(s)) * lu(k, e) + sone(s)) * sum(lg(rb(s, t) * rw1(t), re1(t), k, e) for t in range(NB)) for k in range(70002) for s in range(2) for e in range(2)) #rb
assert all(0 <= sum(lg(((rd(s, t) if t < NA else 0) - rb(s, t)) * rw1(t), re1(t), k, e) for t in range(NB)) for k in range(70002) for s in range(2) for e in range(2)) #rd
assert all(0 <= kz(s) and kz(s) <= 0.4 and 0 <= sone(s) and 0 <= pen(s) and 0 <= nmu(s) for s in range(2)) #sg
assert all(0 < ka(2, j) and 0 <= kw(2, j) for j in range(kn(2))) #wl
# One-dimensional integrals of x^l exp(-a x^2 + b x + c).
twopi = 2 * pi
def mo(u: Real, v: Real, n: Nat, k: Nat, p: Real, q: Real) -> Real:
    return p if n == 0 else (q if n == 1 else mo(u, v, n - 1, k + 1, q, u * q + (k + 1) * v * p))
def gi(a: Real, b: Real, c: Real, l: Nat) -> Real:
    v = 1 / (2 * a)
    u = b * v
    return sqrt(pi / a) * exp(c + b * u / 2) * mo(u, v, l, 0, 1, u)
@table(30, 30)
def cho(m: Nat, k: Nat) -> Real:
    return choose(m, k)
def jg0(t: Real, a: Real, b: Real, c: Real, l: Nat, a2: Real, b2: Real, c2: Real, m: Nat) -> Real:
    v = 0.5 / (a2 + t)
    u = b2 * v
    z = t * (v + v)
    w = 0.5 / (a + a2 * z)
    b3 = b + b2 * z
    x = b3 * w
    return twopi * sqrt(v * w) * exp(c + c2 + (b2 * u + b3 * x) * 0.5) * (mo(x, w, l, 0, 1, x) if m == 0 else sum(cho(m, k) * z ** k * mo(u, v, m - k, 0, 1, u) * mo(x, w, l + k, 0, 1, x) for k in range(m + 1)))
def jg(t: Real, a: Real, b: Real, c: Real, l: Nat, a2: Real, b2: Real, c2: Real, m: Nat) -> Real:
    return jg0(t, a, b, c, l, a2, b2, c2, m) if m <= l else jg0(t, a2, b2, c2, m, a, b, c, l)
def am(a: Real, b: Real, x: Real, z: Real, e: Real, n: Nat) -> Real:
    return z if n == 0 else (b * am(a, b, x, z, e, n - 1) + (0 if n == 1 else (n - 1) * am(a, b, x, z, e, n - 2)) - x ** (n - 1) * e) / (2 * a)
def az(a: Real, b: Real, c: Real, x: Real) -> Real:
    return sqrt(pi) / (2 * sqrt(a)) * exp(c + b ** 2 / (4 * a)) * erf(sqrt(a) * (x - b / (2 * a)))
def ag(t: Real, a: Real, b: Real, c: Real, l: Nat, x: Real) -> Real:
    a2 = a * t / (a + t)
    b2 = b * t / (a + t)
    c2 = c + b ** 2 / (4 * (a + t))
    z = az(a2, b2, c2, x)
    e = exp(-a2 * x ** 2 + b2 * x + c2)
    u = b / (2 * (a + t))
    return sum(sqrt(pi / (a + t)) * (choose(l, k) * (t / (a + t)) ** k * mo(u, 1 / (2 * (a + t)), l - k, 0, 1, u)) * am(a2, b2, x, z, e, k) for k in range(l + 1))
def bb(t: Real, x: Real) -> Real:
    return x * az(t, 0, 0, x) + exp(-t * x ** 2) / (2 * t)
def al(s: Nat) -> Real:
    return abs(dal(s)) + 1 / 1024
def be(s: Nat) -> Real:
    return 2 * al(s) * zc(shc(s))
def ga(s: Nat) -> Real:
    return -al(s) * zc(shc(s)) ** 2
# Operator 0 is the second derivative, and the others multiply by a Gaussian.
nop = nv() + 1
@table(nf(), nop)
def fa(f: Nat, o: Nat) -> Real:
    return al(sh(f)) + oa(o)
@table(nf(), nop)
def fb(f: Nat, o: Nat) -> Real:
    return be(sh(f)) + 2 * oa(o) * zc(opc(o))
@table(nf(), nop)
def fc(f: Nat, o: Nat) -> Real:
    return ga(sh(f)) - oa(o) * zc(opc(o)) ** 2
@table(nf(), 5)
def dco(f: Nat, k: Nat) -> Real:
    a = al(sh(f))
    b = be(sh(f))
    l = real(dg(f))
    return l * (l - 1) if k == 0 else (2 * l * b if k == 1 else (b ** 2 - 2 * a * (2 * l + 1) if k == 2 else (-4 * a * b if k == 3 else 4 * a ** 2)))
@table(NB)
def rat(t: Nat) -> Real:
    return ra(t)
def qq0(t: Nat, f: Nat, o: Nat, l: Nat, g: Nat, p: Nat, m: Nat) -> Real:
    return gi(fa(f, o) + fa(g, p), fb(f, o) + fb(g, p), fc(f, o) + fc(g, p), l + m) if t == 0 else jg(rat(t), fa(f, o), fb(f, o), fc(f, o), l, fa(g, p), fb(g, p), fc(g, p), m)
def qq1(t: Nat, f: Nat, o: Nat, l: Nat, g: Nat, p: Nat) -> Real:
    return sum(dco(g, k) * qq0(t, f, o, l, g, p, dg(g) + k - 2) for k in range(5)) if p == 0 else qq0(t, f, o, l, g, p, dg(g))
def qq(t: Nat, f: Nat, o: Nat, g: Nat, p: Nat) -> Real:
    return sum(dco(f, k) * qq1(t, f, o, dg(f) + k - 2, g, p) for k in range(5)) if o == 0 else qq1(t, f, o, dg(f), g, p)
@table(nf(), nf(), NA, nop)
def TK(f: Nat, g: Nat, t: Nat, o: Nat) -> Real:
    return qq(t, f, o, g, 1)
@table(npr(), npr())
def Sp(a: Nat, b: Nat) -> Real:
    return (TK(fx(a, 0), fx(b, 0), 0, 1) * TK(fx(a, 1), fx(b, 1), 0, 1) * TK(fx(a, 2), fx(b, 2), 0, 1))
nJ = 3 + nv()
@table(nJ, 3)
def tp(j: Nat, d: Nat) -> Nat:
    return (0 if d == j else 1) if j < 3 else (j - 2 if d == 2 else xo(j - 3))
@table(2, nJ)
def tw(s: Nat, j: Nat) -> Real:
    return -0.499987 if j < 3 else vw(s, j - 3)
@table(nG() + 1)
def gst(g: Nat) -> Nat:
    return sum(gn(b) for b in range(g))
@table(nG(), 2)
def ox(g: Nat, d: Nat) -> Nat:
    return tp(gst(g), d)
assert gst(nG()) == nJ and all(tp(gst(g) + i, 0) == ox(g, 0) and tp(gst(g) + i, 1) == ox(g, 1) for g in range(nG()) for i in range(gn(g))) #grp
assert all(oa(xo(j)) == oa(j + 1) and opc(xo(j)) == 0 and 0 < xo(j) and opc(j + 1) < 3 for j in range(nv())) #xo

# Gram-Schmidt.
@table(MoL(), MoL())
def OvL(p: Nat, q: Nat) -> Real:
    return sum(dCL(p, i) * sum(dCL(q, j) * Sp(cp(ocL(p), i), cp(ocL(q), j)) for j in range(cn(ocL(q)))) for i in range(cn(ocL(p))))
@table(MoL(), MoL())
def TgL(p: Nat, i: Nat) -> Real:
    return (1 if i == p else 0) - sum(sum(TgL(q, j) * OvL(p, j) for j in range(MoL())) / sum(TgL(q, j) * OvL(q, j) for j in range(MoL())) * TgL(q, i) for q in range(p))
def NgL(p: Nat) -> Real:
    return sum(TgL(p, j) * OvL(p, j) for j in range(MoL()))
@table(MoL(), cmax())
def CoL(p: Nat, i: Nat) -> Real:
    return 1 / sqrt(NgL(p)) * sum(TgL(p, j) * dCL(j, i) for j in range(MoL()))
assert all(0 < NgL(p) and all(ocL(j) == ocL(p) or TgL(p, j) == 0 for j in range(MoL())) for p in range(MoL())) #gsL

# Gram-Schmidt.
@table(MoU(), MoU())
def OvU(p: Nat, q: Nat) -> Real:
    return sum(dCU(p, i) * sum(dCU(q, j) * Sp(cp(ocU(p), i), cp(ocU(q), j)) for j in range(cn(ocU(q)))) for i in range(cn(ocU(p))))
@table(MoU(), MoU())
def TgU(p: Nat, i: Nat) -> Real:
    return (1 if i == p else 0) - sum(sum(TgU(q, j) * OvU(p, j) for j in range(MoU())) / sum(TgU(q, j) * OvU(q, j) for j in range(MoU())) * TgU(q, i) for q in range(p))
def NgU(p: Nat) -> Real:
    return sum(TgU(p, j) * OvU(p, j) for j in range(MoU()))
@table(MoU(), cmax())
def CoU(p: Nat, i: Nat) -> Real:
    return 1 / sqrt(NgU(p)) * sum(TgU(p, j) * dCU(j, i) for j in range(MoU()))
assert all(0 < NgU(p) and all(ocU(j) == ocU(p) or TgU(p, j) == 0 for j in range(MoU())) for p in range(MoU())) #gsU

# Upper bound on the ground energy, from a sum of determinants.
@table(nf(), nf(), 3, kn(3))
def V1(f: Nat, g: Nat, c: Nat, j: Nat) -> Real:
    return gi(al(sh(f)) + al(sh(g)) + ka(3, j), be(sh(f)) + be(sh(g)) + 2 * ka(3, j) * zc(c), ga(sh(f)) + ga(sh(g)) - ka(3, j) * zc(c) ** 2, dg(f) + dg(g))
@table(npr(), npr())
def Hp(a: Nat, b: Nat) -> Real:
    return -0.50001 * sum((TK(fx(a, 0), fx(b, 0), 0, tp(j, 0)) * TK(fx(a, 1), fx(b, 1), 0, tp(j, 1)) * TK(fx(a, 2), fx(b, 2), 0, tp(j, 2))) for j in range(3)) + sum(-zn(c) * sum(kw(3, j) * (V1(fx(a, 0), fx(b, 0), c if 0 == 2 else 0, j) * V1(fx(a, 1), fx(b, 1), c if 1 == 2 else 0, j) * V1(fx(a, 2), fx(b, 2), c if 2 == 2 else 0, j)) for j in range(kn(3))) for c in range(3))
@table(MoU(), MoU())
def Hu(p: Nat, q: Nat) -> Real:
    return sum(CoU(p, i) * sum(CoU(q, j) * Hp(cp(ocU(p), i), cp(ocU(q), j)) for j in range(cn(ocU(q)))) for i in range(cn(ocU(p))))
@table(ns(), 5)
def st(a: Nat, i: Nat) -> Nat:
    return dst(a, i % 3) % MoU()
def de(p: Nat, q: Nat) -> Real:
    return 1 if p == q else 0
@table(ns(), ns(), 3, 3)
def cof(a: Nat, b: Nat, i: Nat, j: Nat) -> Real:
    return de(st(a, i + 1), st(b, j + 1)) * de(st(a, i + 2), st(b, j + 2)) - de(st(a, i + 1), st(b, j + 2)) * de(st(a, i + 2), st(b, j + 1))
@table(ns(), ns())
def s3(a: Nat, b: Nat) -> Real:
    return sum(de(st(a, 0), st(b, j)) * cof(a, b, 0, j) for j in range(3))
@table(ns(), ns())
def ab(a: Nat, b: Nat) -> Real:
    return sum(abs(cof(a, b, i, j)) for i in range(3) for j in range(3))
def JJU(t: Nat, a: Nat, b: Nat, l: Nat, c: Nat, d: Nat, m: Nat) -> Real:
    return jg(ka(1, t), al(a) + al(b), be(a) + be(b), ga(a) + ga(b), l, al(c) + al(d), be(c) + be(d), ga(c) + ga(d), m)
def PaU(p: Nat) -> Real:
    return al(psU(p)) + al(ptU(p))
def PbU(p: Nat) -> Real:
    return be(psU(p)) + be(ptU(p))
def PcU(p: Nat) -> Real:
    return ga(psU(p)) + ga(ptU(p))
def k1U(k: Nat) -> Nat:
    return k // (npfU() // 2 + 1)
def k2U(k: Nat) -> Nat:
    return (k1U(k) + k % (npfU() // 2 + 1)) % npfU()
def JTU(k: Nat, t: Nat) -> Real:
    p = k1U(k)
    q = k2U(k)
    return dkw(1, t) * jg(ka(1, t), PaU(p), PbU(p), PcU(p), plU(p), PaU(q), PbU(q), PcU(q), plU(q))
def okU(f: Nat, g: Nat) -> Nat:
    return 1 if ((psU(pfU(f, g)) == sh(f) and ptU(pfU(f, g)) == sh(g)) or (psU(pfU(f, g)) == sh(g) and ptU(pfU(f, g)) == sh(f))) and plU(pfU(f, g)) == dg(f) + dg(g) else 0
def keyU(p: Nat, q: Nat) -> Nat:
    h = npfU() // 2 + 1
    d = (q + npfU() - p) % npfU()
    return p * h + d if d < h else q * h + npfU() - d
def id4U(a: Nat, b: Nat, c: Nat, d: Nat, x: Nat) -> Nat:
    f = fx(a, x)
    g = fx(b, x)
    h = fx(c, x)
    j = fx(d, x)
    p = pfU(f, g)
    q = pfU(h, j)
    k = keyU(p, q)
    return k + 1 if okU(f, g) == 1 and okU(h, j) == 1 and ((k1U(k) == p and k2U(k) == q) or (k1U(k) == q and k2U(k) == p)) else 0
def J4U(t: Nat, f: Nat, g: Nat, h: Nat, j: Nat) -> Real:
    return JJU(t, sh(f), sh(g), dg(f) + dg(g), sh(h), sh(j), dg(h) + dg(j))
def EEU(a: Nat, b: Nat, c: Nat, d: Nat) -> Real:
    i0 = id4U(a, b, c, d, 0)
    i1 = id4U(a, b, c, d, 1)
    i2 = id4U(a, b, c, d, 2)
    return sum((JTU(i0 - 1, t) * JTU(i1 - 1, t) * JTU(i2 - 1, t)) for t in range(kn(1))) if 0 < i0 and 0 < i1 and 0 < i2 else sum(kw(1, t) * (J4U(t, fx(a, 0), fx(b, 0), fx(c, 0), fx(d, 0)) * J4U(t, fx(a, 1), fx(b, 1), fx(c, 1), fx(d, 1)) * J4U(t, fx(a, 2), fx(b, 2), fx(c, 2), fx(d, 2))) for t in range(kn(1)))
def nxU(k: Nat, d: Nat) -> Nat:
    return k + d if k + d < poU(k) + pnU(k) else k + d - pnU(k)
def dfU(k: Nat, l: Nat) -> Nat:
    return l - k if k <= l else l + pnU(k) - k
def t0U(k: Nat, d: Nat) -> Real:
    return EEU(paU(k), pbU(k), paU(nxU(k, d)), pbU(nxU(k, d))) if d <= pnU(k) // 2 else 0
def g0U(k: Nat, l: Nat) -> Real:
    return t0U(k, dfU(k, l)) if dfU(k, l) <= pnU(k) // 2 and nxU(k, dfU(k, l)) == l else (t0U(l, dfU(l, k)) if dfU(l, k) <= pnU(l) // 2 and nxU(l, dfU(l, k)) == k else EEU(paU(k), pbU(k), paU(l), pbU(l)))
def RaU(k: Nat, a: Nat, b: Nat) -> Real:
    l = pidU(a, b)
    return g0U(k, l) if ((paU(l) == a and pbU(l) == b) or (paU(l) == b and pbU(l) == a)) else EEU(paU(k), pbU(k), a, b)
def f1aU(k: Nat, a: Nat, p: Nat) -> Real:
    c = ocU(p)
    return sum(CoU(p, i) * RaU(k, a, cp(c, i)) for i in range(cn(c)))
def t1aU(k: Nat, x: Nat) -> Real:
    return f1aU(k, xaU(pkU(k), x), xpU(pkU(k), x)) if x < xnU(pkU(k)) else 0
def g1aU(k: Nat, a: Nat, p: Nat) -> Real:
    x = xidU(a, p)
    return t1aU(k, x) if x < xnU(pkU(k)) and xaU(pkU(k), x) == a and xpU(pkU(k), x) == p else f1aU(k, a, p)
def f2aU(k: Nat, p: Nat, q: Nat) -> Real:
    c = ocU(p)
    return sum(CoU(p, i) * g1aU(k, cp(c, i), q) for i in range(cn(c)))
def t2aU(k: Nat, y: Nat) -> Real:
    return f2aU(k, yaU(pkU(k), y), ybU(pkU(k), y)) if y < ynU(pkU(k)) else 0
def g2aU(k: Nat, p: Nat, q: Nat) -> Real:
    y = yidU(p, q)
    return t2aU(k, y) if y < ynU(pkU(k)) and ((yaU(pkU(k), y) == p and ybU(pkU(k), y) == q) or (yaU(pkU(k), y) == q and ybU(pkU(k), y) == p)) else f2aU(k, p, q)
def EOU(p: Nat, q: Nat, a: Nat, b: Nat) -> Real:
    return sum(CoU(p, i) * sum(CoU(q, j) * EEU(a, b, cp(ocU(p), i), cp(ocU(q), j)) for j in range(cn(ocU(q)))) for i in range(cn(ocU(p))))
def RbU(k: Nat, a: Nat, b: Nat) -> Real:
    l = pidU(a, b)
    return g2aU(l, zaU(k), zbU(k)) if ((paU(l) == a and pbU(l) == b) or (paU(l) == b and pbU(l) == a)) else EOU(zaU(k), zbU(k), a, b)
def f1bU(k: Nat, a: Nat, p: Nat) -> Real:
    c = ocU(p)
    return sum(CoU(p, i) * RbU(k, a, cp(c, i)) for i in range(cn(c)))
def t1bU(k: Nat, x: Nat) -> Real:
    return f1bU(k, xaU(zkU(k), x), xpU(zkU(k), x)) if x < xnU(zkU(k)) else 0
def g1bU(k: Nat, a: Nat, p: Nat) -> Real:
    x = xidU(a, p)
    return t1bU(k, x) if x < xnU(zkU(k)) and xaU(zkU(k), x) == a and xpU(zkU(k), x) == p else f1bU(k, a, p)
def f2bU(k: Nat, p: Nat, q: Nat) -> Real:
    c = ocU(p)
    return sum(CoU(p, i) * g1bU(k, cp(c, i), q) for i in range(cn(c)))
def t2bU(k: Nat, y: Nat) -> Real:
    return f2bU(k, yaU(zkU(k), y), ybU(zkU(k), y)) if y < ynU(zkU(k)) else 0
def g2bU(k: Nat, p: Nat, q: Nat) -> Real:
    y = yidU(p, q)
    return t2bU(k, y) if y < ynU(zkU(k)) and ((yaU(zkU(k), y) == p and ybU(zkU(k), y) == q) or (yaU(zkU(k), y) == q and ybU(zkU(k), y) == p)) else f2bU(k, p, q)
def eriU(p: Nat, q: Nat, r: Nat, s: Nat) -> Real:
    k = zidU(p, q)
    return g2bU(k, r, s) if ((zaU(k) == p and zbU(k) == q) or (zaU(k) == q and zbU(k) == p)) else sum(CoU(r, i) * sum(CoU(s, j) * EOU(p, q, cp(ocU(r), i), cp(ocU(s), j)) for j in range(cn(ocU(s)))) for i in range(cn(ocU(r))))
def en3(a: Nat, b: Nat) -> Real:
    return sum(cof(a, b, i, j) * Hu(st(a, i), st(b, j)) + (eriU(st(a, i + 1), st(b, j + 1), st(a, i + 2), st(b, j + 2)) - eriU(st(a, i + 1), st(b, j + 2), st(a, i + 2), st(b, j + 1)) if st(a, i) == st(b, j) else 0) for i in range(3) for j in range(3))
def eld(a: Nat, b: Nat, c: Nat, d: Nat) -> Real:
    return (0 if s3(c, d) == 0 else s3(c, d) * en3(a, b)) + (0 if s3(a, b) == 0 else s3(a, b) * en3(c, d)) + (0 if ab(a, b) == 0 or ab(c, d) == 0 else sum(0 if cof(a, b, i, j) == 0 else cof(a, b, i, j) * sum(0 if cof(c, d, k, l) == 0 else cof(c, d, k, l) * eriU(st(a, i), st(b, j), st(c, k), st(d, l)) for k in range(3) for l in range(3)) for i in range(3) for j in range(3)))
# The same functions again, with tables that are freed on return.
def Etr() -> Real:
    def JJU_(t: Nat, a: Nat, b: Nat, l: Nat, c: Nat, d: Nat, m: Nat) -> Real:
        return jg(ka(1, t), al(a) + al(b), be(a) + be(b), ga(a) + ga(b), l, al(c) + al(d), be(c) + be(d), ga(c) + ga(d), m)
    @table(npfU())
    def PaU_(p: Nat) -> Real:
        return al(psU(p)) + al(ptU(p))
    @table(npfU())
    def PbU_(p: Nat) -> Real:
        return be(psU(p)) + be(ptU(p))
    @table(npfU())
    def PcU_(p: Nat) -> Real:
        return ga(psU(p)) + ga(ptU(p))
    def k1U_(k: Nat) -> Nat:
        return k // (npfU() // 2 + 1)
    def k2U_(k: Nat) -> Nat:
        return (k1U_(k) + k % (npfU() // 2 + 1)) % npfU()
    @table(npfU() * (npfU() // 2 + 1), kn(1))
    def JTU_(k: Nat, t: Nat) -> Real:
        p = k1U_(k)
        q = k2U_(k)
        return dkw(1, t) * jg(ka(1, t), PaU_(p), PbU_(p), PcU_(p), plU(p), PaU_(q), PbU_(q), PcU_(q), plU(q))
    @table(nf(), nf())
    def okU_(f: Nat, g: Nat) -> Nat:
        return 1 if ((psU(pfU(f, g)) == sh(f) and ptU(pfU(f, g)) == sh(g)) or (psU(pfU(f, g)) == sh(g) and ptU(pfU(f, g)) == sh(f))) and plU(pfU(f, g)) == dg(f) + dg(g) else 0
    def keyU_(p: Nat, q: Nat) -> Nat:
        h = npfU() // 2 + 1
        d = (q + npfU() - p) % npfU()
        return p * h + d if d < h else q * h + npfU() - d
    def id4U_(a: Nat, b: Nat, c: Nat, d: Nat, x: Nat) -> Nat:
        f = fx(a, x)
        g = fx(b, x)
        h = fx(c, x)
        j = fx(d, x)
        p = pfU(f, g)
        q = pfU(h, j)
        k = keyU_(p, q)
        return k + 1 if okU_(f, g) == 1 and okU_(h, j) == 1 and ((k1U_(k) == p and k2U_(k) == q) or (k1U_(k) == q and k2U_(k) == p)) else 0
    def J4U_(t: Nat, f: Nat, g: Nat, h: Nat, j: Nat) -> Real:
        return JJU_(t, sh(f), sh(g), dg(f) + dg(g), sh(h), sh(j), dg(h) + dg(j))
    def EEU_(a: Nat, b: Nat, c: Nat, d: Nat) -> Real:
        i0 = id4U_(a, b, c, d, 0)
        i1 = id4U_(a, b, c, d, 1)
        i2 = id4U_(a, b, c, d, 2)
        return sum((JTU_(i0 - 1, t) * JTU_(i1 - 1, t) * JTU_(i2 - 1, t)) for t in range(kn(1))) if 0 < i0 and 0 < i1 and 0 < i2 else sum(kw(1, t) * (J4U_(t, fx(a, 0), fx(b, 0), fx(c, 0), fx(d, 0)) * J4U_(t, fx(a, 1), fx(b, 1), fx(c, 1), fx(d, 1)) * J4U_(t, fx(a, 2), fx(b, 2), fx(c, 2), fx(d, 2))) for t in range(kn(1)))
    def nxU_(k: Nat, d: Nat) -> Nat:
        return k + d if k + d < poU(k) + pnU(k) else k + d - pnU(k)
    def dfU_(k: Nat, l: Nat) -> Nat:
        return l - k if k <= l else l + pnU(k) - k
    @table(npU(), pmaxU())
    def t0U_(k: Nat, d: Nat) -> Real:
        return EEU_(paU(k), pbU(k), paU(nxU_(k, d)), pbU(nxU_(k, d))) if d <= pnU(k) // 2 else 0
    def g0U_(k: Nat, l: Nat) -> Real:
        return t0U_(k, dfU_(k, l)) if dfU_(k, l) <= pnU(k) // 2 and nxU_(k, dfU_(k, l)) == l else (t0U_(l, dfU_(l, k)) if dfU_(l, k) <= pnU(l) // 2 and nxU_(l, dfU_(l, k)) == k else EEU_(paU(k), pbU(k), paU(l), pbU(l)))
    def RaU_(k: Nat, a: Nat, b: Nat) -> Real:
        l = pidU(a, b)
        return g0U_(k, l) if ((paU(l) == a and pbU(l) == b) or (paU(l) == b and pbU(l) == a)) else EEU_(paU(k), pbU(k), a, b)
    def f1aU_(k: Nat, a: Nat, p: Nat) -> Real:
        c = ocU(p)
        return sum(CoU(p, i) * RaU_(k, a, cp(c, i)) for i in range(cn(c)))
    @table(npU(), xmaxU())
    def t1aU_(k: Nat, x: Nat) -> Real:
        return f1aU_(k, xaU(pkU(k), x), xpU(pkU(k), x)) if x < xnU(pkU(k)) else 0
    def g1aU_(k: Nat, a: Nat, p: Nat) -> Real:
        x = xidU(a, p)
        return t1aU_(k, x) if x < xnU(pkU(k)) and xaU(pkU(k), x) == a and xpU(pkU(k), x) == p else f1aU_(k, a, p)
    def f2aU_(k: Nat, p: Nat, q: Nat) -> Real:
        c = ocU(p)
        return sum(CoU(p, i) * g1aU_(k, cp(c, i), q) for i in range(cn(c)))
    @table(npU(), ymaxU())
    def t2aU_(k: Nat, y: Nat) -> Real:
        return f2aU_(k, yaU(pkU(k), y), ybU(pkU(k), y)) if y < ynU(pkU(k)) else 0
    def g2aU_(k: Nat, p: Nat, q: Nat) -> Real:
        y = yidU(p, q)
        return t2aU_(k, y) if y < ynU(pkU(k)) and ((yaU(pkU(k), y) == p and ybU(pkU(k), y) == q) or (yaU(pkU(k), y) == q and ybU(pkU(k), y) == p)) else f2aU_(k, p, q)
    def EOU_(p: Nat, q: Nat, a: Nat, b: Nat) -> Real:
        return sum(CoU(p, i) * sum(CoU(q, j) * EEU_(a, b, cp(ocU(p), i), cp(ocU(q), j)) for j in range(cn(ocU(q)))) for i in range(cn(ocU(p))))
    def RbU_(k: Nat, a: Nat, b: Nat) -> Real:
        l = pidU(a, b)
        return g2aU_(l, zaU(k), zbU(k)) if ((paU(l) == a and pbU(l) == b) or (paU(l) == b and pbU(l) == a)) else EOU_(zaU(k), zbU(k), a, b)
    def f1bU_(k: Nat, a: Nat, p: Nat) -> Real:
        c = ocU(p)
        return sum(CoU(p, i) * RbU_(k, a, cp(c, i)) for i in range(cn(c)))
    @table(nzU(), xmaxU())
    def t1bU_(k: Nat, x: Nat) -> Real:
        return f1bU_(k, xaU(zkU(k), x), xpU(zkU(k), x)) if x < xnU(zkU(k)) else 0
    def g1bU_(k: Nat, a: Nat, p: Nat) -> Real:
        x = xidU(a, p)
        return t1bU_(k, x) if x < xnU(zkU(k)) and xaU(zkU(k), x) == a and xpU(zkU(k), x) == p else f1bU_(k, a, p)
    def f2bU_(k: Nat, p: Nat, q: Nat) -> Real:
        c = ocU(p)
        return sum(CoU(p, i) * g1bU_(k, cp(c, i), q) for i in range(cn(c)))
    @table(nzU(), ymaxU())
    def t2bU_(k: Nat, y: Nat) -> Real:
        return f2bU_(k, yaU(zkU(k), y), ybU(zkU(k), y)) if y < ynU(zkU(k)) else 0
    def g2bU_(k: Nat, p: Nat, q: Nat) -> Real:
        y = yidU(p, q)
        return t2bU_(k, y) if y < ynU(zkU(k)) and ((yaU(zkU(k), y) == p and ybU(zkU(k), y) == q) or (yaU(zkU(k), y) == q and ybU(zkU(k), y) == p)) else f2bU_(k, p, q)
    def eriU_(p: Nat, q: Nat, r: Nat, s: Nat) -> Real:
        k = zidU(p, q)
        return g2bU_(k, r, s) if ((zaU(k) == p and zbU(k) == q) or (zaU(k) == q and zbU(k) == p)) else sum(CoU(r, i) * sum(CoU(s, j) * EOU_(p, q, cp(ocU(r), i), cp(ocU(s), j)) for j in range(cn(ocU(s)))) for i in range(cn(ocU(r))))
    def en3_(a: Nat, b: Nat) -> Real:
        return sum(cof(a, b, i, j) * Hu(st(a, i), st(b, j)) + (eriU_(st(a, i + 1), st(b, j + 1), st(a, i + 2), st(b, j + 2)) - eriU_(st(a, i + 1), st(b, j + 2), st(a, i + 2), st(b, j + 1)) if st(a, i) == st(b, j) else 0) for i in range(3) for j in range(3))
    def eld_(a: Nat, b: Nat, c: Nat, d: Nat) -> Real:
        return (0 if s3(c, d) == 0 else s3(c, d) * en3_(a, b)) + (0 if s3(a, b) == 0 else s3(a, b) * en3_(c, d)) + (0 if ab(a, b) == 0 or ab(c, d) == 0 else sum(0 if cof(a, b, i, j) == 0 else cof(a, b, i, j) * sum(0 if cof(c, d, k, l) == 0 else cof(c, d, k, l) * eriU_(st(a, i), st(b, j), st(c, k), st(d, l)) for k in range(3) for l in range(3)) for i in range(3) for j in range(3)))
    return sum(dc(x) * sum(dc(y) * eld_(du(x), du(y), dd(x), dd(y)) for y in range(nd())) for x in range(nd()))

Ntr = sum(dc(x) * sum(dc(y) * (s3(du(x), du(y)) * s3(dd(x), dd(y))) for y in range(nd())) for x in range(nd()))
def Eup() -> Real: ...
assert 0 < MoU() and 0 < Ntr and show(Etr() / Ntr + 8.5 / 2.507) < Eup() #up
# The one-electron operator: a tree of boxes, then a Schur complement.
def dlo(a: Real, b: Real, z: Real) -> Real:
    return max(0, max(a - z, z - b)) ** 2
def dhi(a: Real, b: Real, z: Real) -> Real:
    return max(b - z, z - a) ** 2
def vlo(s: Nat, n: Nat) -> Real:
    return sum(min(vw(s, j) * exp(-oa(j + 1) * sum(dlo(xl(s, n, d), xh(s, n, d), zc(opc(j + 1) if d == 2 else 0)) for d in range(3))), vw(s, j) * exp(-oa(j + 1) * sum(dhi(xl(s, n, d), xh(s, n, d), zc(opc(j + 1) if d == 2 else 0)) for d in range(3)))) for j in range(nv()))
assert all(nlo(s, n) <= nhi(s, n) and ((sone(s) <= vlo(s, n) and nlo(s, n) == nhi(s, n)) if nty(s, n) == 3 else ((nhi(s, n) == nlo(s, n) + 1 and nlo(s, n) < nbx(s) and sone(s) <= vlo(s, n) + bv(s, nlo(s, n)) and all(xl(s, n, d) == ep(il(bi(s, nlo(s, n), d))) and xh(s, n, d) == ep(ih(bi(s, nlo(s, n), d))) for d in range(3))) if nty(s, n) > 3 else (nl(s, n) < n and nr(s, n) < n and nlo(s, nl(s, n)) == nlo(s, n) and nhi(s, nl(s, n)) == nlo(s, nr(s, n)) and nhi(s, nr(s, n)) == nhi(s, n) and all(xl(s, nl(s, n), d) == xl(s, n, d) and xh(s, nr(s, n), d) == xh(s, n, d) and ((xh(s, nl(s, n), d) == xl(s, nr(s, n), d) and xl(s, n, d) <= xh(s, nl(s, n), d) and xh(s, nl(s, n), d) <= xh(s, n, d)) if d == nty(s, n) else (xh(s, nl(s, n), d) == xh(s, n, d) and xl(s, nr(s, n), d) == xl(s, n, d))) for d in range(3))))) for s in range(2) for n in range(nn(s) + 1)) #tree
assert all(nlo(s, nn(s)) == 0 and nhi(s, nn(s)) == nbx(s) and all(xl(s, nn(s), d) <= -2003 and 2003 <= xh(s, nn(s), d) for d in range(3)) and sone(s) <= sum(vw(s, j) if oa(j + 1) == 0 else -abs(vw(s, j)) * exp(-oa(j + 1) * 2000 ** 2) for j in range(nv())) for s in range(2)) #root
def wid(i: Nat) -> Real:
    return ep(ih(i)) - ep(il(i))
assert all(0 < bv(s, b) and all(0 < wid(bi(s, b, d)) and wid(bi(s, b, d)) ** 2 * bv(s, b) <= 9.61 * kz(s) for d in range(3)) for s in range(2) for b in range(nbx(s))) #box
def an0(t: Nat, f: Nat, o: Nat, l: Nat, x: Real) -> Real:
    return am(fa(f, o), fb(f, o), x, az(fa(f, o), fb(f, o), fc(f, o), x), exp(-fa(f, o) * x ** 2 + fb(f, o) * x + fc(f, o)), l) if t == 0 else ag(rat(t), fa(f, o), fb(f, o), fc(f, o), l, x)
@table(nk(), cmax())
def kco(a: Nat, i: Nat) -> Real:
    return CoL(a, i) if a < MoL() else dU(a - MoL(), i)
def mu(s: Nat, p: Nat) -> Real:
    return abs(dmu(s, p)) if p < MoL() else 0
@table(npr(), nk())
def Sk(a: Nat, k: Nat) -> Real:
    return sum(kco(k, i) * Sp(a, cp(ks(k), i)) for i in range(cn(ks(k))))
@table(2, nyy(), nk())
def Sy(s: Nat, y: Nat, k: Nat) -> Real:
    return sum(dY(s, y, i) * Sk(cp(ys(s, y), i), k) for i in range(cn(ys(s, y))))
@table(2, nyy(), MoL())
def Zy(s: Nat, y: Nat, p: Nat) -> Real:
    return mu(s, p) * Sy(s, y, p)
@table(2, npr(), npr())
def Ap(s: Nat, a: Nat, b: Nat) -> Real:
    return sum(tw(s, j) * (TK(fx(a, 0), fx(b, 0), 0, tp(j, 0)) * TK(fx(a, 1), fx(b, 1), 0, tp(j, 1)) * TK(fx(a, 2), fx(b, 2), 0, tp(j, 2))) for j in range(nJ))
@table(2, nyy(), npr())
def Ay(s: Nat, y: Nat, a: Nat) -> Real:
    return sum(dY(s, y, i) * Ap(s, a, cp(ys(s, y), i)) for i in range(cn(ys(s, y))))
@table(2, nyy(), nyy())
def Af(s: Nat, x: Nat, y: Nat) -> Real:
    return sum(dY(s, x, i) * Ay(s, y, cp(ys(s, x), i)) for i in range(cn(ys(s, x)))) + sum(Zy(s, x, p) * Sy(s, y, p) for p in range(MoL()))
@table(2, npr(), npr())
def Gpp(s: Nat, a: Nat, b: Nat) -> Real:
    return sum(rd(s, t) * (TK(fx(a, 0), fx(b, 0), t, 1) * TK(fx(a, 1), fx(b, 1), t, 1) * TK(fx(a, 2), fx(b, 2), t, 1)) for t in range(NA))
@table(2, npr(), npr())
def Gap(s: Nat, a: Nat, b: Nat) -> Real:
    return sum(rd(s, t) * sum(tw(s, j) * (TK(fx(a, 0), fx(b, 0), t, tp(j, 0)) * TK(fx(a, 1), fx(b, 1), t, tp(j, 1)) * TK(fx(a, 2), fx(b, 2), t, tp(j, 2))) for j in range(nJ)) for t in range(NA))
@table(nep(), nf(), NB, nop)
def TE(x: Nat, f: Nat, t: Nat, o: Nat) -> Real:
    return sum(dco(f, k) * an0(t, f, o, dg(f) + k - 2, ep(x)) for k in range(5)) if o == 0 else an0(t, f, o, dg(f), ep(x))
@table(niv(), nf(), NB, nop)
def TB(i: Nat, f: Nat, t: Nat, o: Nat) -> Real:
    return TE(ih(i), f, t, o) - TE(il(i), f, t, o)
@table(niv(), niv(), NB)
def BB(i: Nat, j: Nat, t: Nat) -> Real:
    a = ep(il(i))
    b = ep(ih(i))
    c = ep(il(j))
    d = ep(ih(j))
    return max(min(b, d) - max(a, c), 0) if t == 0 else bb(ra(t), b - c) - bb(ra(t), b - d) - (bb(ra(t), a - c) - bb(ra(t), a - d))
@table(2, nxx(), npr())
def Xp(s: Nat, x: Nat, a: Nat) -> Real:
    return sum(kco(x, i) * Gpp(s, a, cp(ks(x), i)) for i in range(cn(ks(x)))) if x < nk() else (sum(rb(s, t) * (TB(bi(s, x - nk(), 0), fx(a, 0), t, 1) * TB(bi(s, x - nk(), 1), fx(a, 1), t, 1) * TB(bi(s, x - nk(), 2), fx(a, 2), t, 1)) for t in range(NB)) if x < nk() + nbx(s) else 0)
@table(2, niv(), nf(), NB, nG())
def TC(s: Nat, v: Nat, f: Nat, t: Nat, g: Nat) -> Real:
    return sum(tw(s, gst(g) + i) * TB(v, f, t, tp(gst(g) + i, 2)) for i in range(gn(g)))
@table(2, niv(), nf(), NB, nG())
def TD(d: Nat, v: Nat, f: Nat, t: Nat, g: Nat) -> Real:
    return TB(v, f, t, ox(g, d))
def Xb(s: Nat, u: Nat, v: Nat, w: Nat, f: Nat, g: Nat, h: Nat) -> Real:
    return sum(rb(s, t) * sum(TD(0, u, f, t, j) * TD(1, v, g, t, j) * TC(s, w, h, t, j) for j in range(nG())) for t in range(NB))
@table(2, nxx(), npr())
def Xa(s: Nat, x: Nat, a: Nat) -> Real:
    return sum(kco(x, i) * Gap(s, a, cp(ks(x), i)) for i in range(cn(ks(x)))) if x < nk() else (Xb(s, bi(s, x - nk(), 0), bi(s, x - nk(), 1), bi(s, x - nk(), 2), fx(a, 0), fx(a, 1), fx(a, 2)) if x < nk() + nbx(s) else 0)
@table(2, nxx(), nk())
def Xk(s: Nat, x: Nat, k: Nat) -> Real:
    return sum(kco(k, i) * Xp(s, x, cp(ks(k), i)) for i in range(cn(ks(k))))
def Xy(s: Nat, x: Nat, y: Nat) -> Real:
    return sum(dY(s, y, i) * Xa(s, x, cp(ys(s, y), i)) for i in range(cn(ys(s, y))))
@table(2, MoL(), nyy())
def Xm(s: Nat, p: Nat, y: Nat) -> Real:
    return Xy(s, p, y)
@table(2, nxx(), nyy())
def Xr(s: Nat, x: Nat, y: Nat) -> Real:
    return Xy(s, x, y) + sum(Zy(s, y, p) * Xk(s, x, p) for p in range(MoL()))
def XX1(s: Nat, x: Nat, y: Nat) -> Real:
    return Xk(s, x, y) if y < nk() else sum(rb(s, t) * (BB(bi(s, x - nk(), 0), bi(s, y - nk(), 0), t) * BB(bi(s, x - nk(), 1), bi(s, y - nk(), 1), t) * BB(bi(s, x - nk(), 2), bi(s, y - nk(), 2), t)) for t in range(NB))
def Dk(s: Nat, a: Nat, b: Nat) -> Real:
    return dD(s, max(a, b), min(a, b))
def bw(s: Nat, b: Nat) -> Real:
    return bv(s, b) / (wid(bi(s, b, 0)) * wid(bi(s, b, 1)) * wid(bi(s, b, 2)))
def DD(s: Nat, x: Nat, y: Nat) -> Real:
    return Dk(s, x, y) if x < nk() and y < nk() else (1 / bw(s, x - nk()) if x == y else 0)
def TQ(k: Nat, t: Nat, o: Nat, p: Nat) -> Real:
    return qq(t, qa(k), o, qb(k), p)
def qo(f: Nat, g: Nat) -> Nat:
    return 1 if qa(qid(f, g)) == f and qb(qid(f, g)) == g else (2 if qa(qid(f, g)) == g and qb(qid(f, g)) == f else 0)
def tq(t: Nat, f: Nat, o: Nat, g: Nat, p: Nat) -> Real:
    return TQ(qid(f, g), t, o, p) if qo(f, g) == 1 else (TQ(qid(f, g), t, p, o) if qo(f, g) == 2 else qq(t, f, o, g, p))
def zq(f: Nat, g: Nat, d: Nat) -> Real:
    return sum(abs(tq(t, f, tp(j, d), g, tp(k, d))) for t in range(NA) for j in range(nJ) for k in range(nJ)) if (dg(f) + dg(g)) % 2 == 1 and shc(sh(f)) + shc(sh(g)) == 0 else 1
def tz0(s: Nat, t: Nat, f: Nat, j: Nat, g: Nat, k: Nat) -> Real:
    return sum(tw(s, gst(j) + i) * sum(tw(s, gst(k) + l) * tq(t, f, tp(gst(j) + i, 2), g, tp(gst(k) + l, 2)) for l in range(gn(k))) for i in range(gn(j)))
def TZ(q: Nat, s: Nat, t: Nat, j: Nat, k: Nat) -> Real:
    return tz0(s, t, qa(q), j, qb(q), k)
def tz(s: Nat, t: Nat, f: Nat, j: Nat, g: Nat, k: Nat) -> Real:
    return TZ(qid(f, g), s, t, j, k) if qo(f, g) == 1 else (TZ(qid(f, g), s, t, k, j) if qo(f, g) == 2 else tz0(s, t, f, j, g, k))
def Ga0(s: Nat, a: Nat, b: Nat) -> Real:
    return 0 if zq(fx(a, 0), fx(b, 0), 0) == 0 or zq(fx(a, 1), fx(b, 1), 1) == 0 else sum(rd(s, t) * sum(tq(t, fx(a, 0), ox(j, 0), fx(b, 0), ox(k, 0)) * tq(t, fx(a, 1), ox(j, 1), fx(b, 1), ox(k, 1)) * tz(s, t, fx(a, 2), j, fx(b, 2), k) for j in range(nG()) for k in range(nG())) for t in range(NA))
def Ga1(s: Nat, a: Nat, b: Nat) -> Real:
    return Ga0(s, a, b) if b <= a else 0
def Ga2(s: Nat, y: Nat, a: Nat) -> Real:
    return sum(dY(s, y, i) * Ga1(s, max(a, cp(ys(s, y), i)), min(a, cp(ys(s, y), i))) for i in range(cn(ys(s, y))))
def Grr(s: Nat, x: Nat, y: Nat) -> Real:
    return sum(dY(s, x, i) * Ga2(s, y, cp(ys(s, x), i)) for i in range(cn(ys(s, x)))) + sum(Zy(s, y, p) * Xm(s, p, x) for p in range(MoL())) + sum(Zy(s, x, p) * Xr(s, p, y) for p in range(MoL()))
# The same functions again, with tables that are freed on return.
def Frob() -> Real:
    @table(nq(), NA, nop, nop)
    def TQ_(k: Nat, t: Nat, o: Nat, p: Nat) -> Real:
        return qq(t, qa(k), o, qb(k), p)
    @table(nf(), nf())
    def qo_(f: Nat, g: Nat) -> Nat:
        return 1 if qa(qid(f, g)) == f and qb(qid(f, g)) == g else (2 if qa(qid(f, g)) == g and qb(qid(f, g)) == f else 0)
    def tq_(t: Nat, f: Nat, o: Nat, g: Nat, p: Nat) -> Real:
        return TQ_(qid(f, g), t, o, p) if qo_(f, g) == 1 else (TQ_(qid(f, g), t, p, o) if qo_(f, g) == 2 else qq(t, f, o, g, p))
    @table(nf(), nf(), 2)
    def zq_(f: Nat, g: Nat, d: Nat) -> Real:
        return sum(abs(tq_(t, f, tp(j, d), g, tp(k, d))) for t in range(NA) for j in range(nJ) for k in range(nJ)) if (dg(f) + dg(g)) % 2 == 1 and shc(sh(f)) + shc(sh(g)) == 0 else 1
    def tz0_(s: Nat, t: Nat, f: Nat, j: Nat, g: Nat, k: Nat) -> Real:
        return sum(tw(s, gst(j) + i) * sum(tw(s, gst(k) + l) * tq_(t, f, tp(gst(j) + i, 2), g, tp(gst(k) + l, 2)) for l in range(gn(k))) for i in range(gn(j)))
    @table(nq(), 2, NA, nG(), nG())
    def TZ_(q: Nat, s: Nat, t: Nat, j: Nat, k: Nat) -> Real:
        return tz0_(s, t, qa(q), j, qb(q), k)
    def tz_(s: Nat, t: Nat, f: Nat, j: Nat, g: Nat, k: Nat) -> Real:
        return TZ_(qid(f, g), s, t, j, k) if qo_(f, g) == 1 else (TZ_(qid(f, g), s, t, k, j) if qo_(f, g) == 2 else tz0_(s, t, f, j, g, k))
    def Ga0_(s: Nat, a: Nat, b: Nat) -> Real:
        return 0 if zq_(fx(a, 0), fx(b, 0), 0) == 0 or zq_(fx(a, 1), fx(b, 1), 1) == 0 else sum(rd(s, t) * sum(tq_(t, fx(a, 0), ox(j, 0), fx(b, 0), ox(k, 0)) * tq_(t, fx(a, 1), ox(j, 1), fx(b, 1), ox(k, 1)) * tz_(s, t, fx(a, 2), j, fx(b, 2), k) for j in range(nG()) for k in range(nG())) for t in range(NA))
    @table(2, npr(), npr())
    def Ga1_(s: Nat, a: Nat, b: Nat) -> Real:
        return Ga0_(s, a, b) if b <= a else 0
    @table(2, nyy(), npr())
    def Ga2_(s: Nat, y: Nat, a: Nat) -> Real:
        return sum(dY(s, y, i) * Ga1_(s, max(a, cp(ys(s, y), i)), min(a, cp(ys(s, y), i))) for i in range(cn(ys(s, y))))
    def Grr_(s: Nat, x: Nat, y: Nat) -> Real:
        return sum(dY(s, x, i) * Ga2_(s, y, cp(ys(s, x), i)) for i in range(cn(ys(s, x)))) + sum(Zy(s, y, p) * Xm(s, p, x) for p in range(MoL())) + sum(Zy(s, x, p) * Xr(s, p, y) for p in range(MoL()))
    return sum((Grr_(s, x, y) - de(x, y)) ** 2 for s in range(2) for x in range(ny(s)) for y in range(ny(s)))

assert show(Frob()) <= 0.0000005 ** 2 #frob
assert all(psd(nk() + nbx(s), lambda i, j: ((2 if j < i else 1) * (DD(s, i, j) - XX1(s, i, j) + 0.9999995 * sum(Xr(s, i, y) * Xr(s, j, y) for y in range(ny(s) if i + 1 <= nk() or j + 1 <= nk() else min(400, ny(s))))) if j <= i else 0)) for s in range(2)) #big
assert all(psd(nk(), lambda i, j: Dk(s, i, j) - 0.000000000001 * de(i, j)) and psd(ny(s), lambda i, j: Af(s, i, j) - 0.000000000001 * de(i, j)) for s in range(2)) #inv
# The sum-of-squares certificate.
def pcl(p: Nat, q: Nat) -> Nat:
    return (ocL(p) + ocL(q)) % 2 + 2 * ((ocL(p) // 2 + ocL(q) // 2) % 2)
def Ym(s: Nat, t: Nat, p: Nat, q: Nat, a: Nat, b: Nat) -> Real:
    return sum(gy(gpos(s, t, p, q) + k) * gy(gpos(s, t, a, b) + k) for k in range(grk(s, t, pcl(p, q)))) if gu(s, t, p, q) == 1 and gu(s, t, a, b) == 1 and pcl(p, q) == pcl(a, b) else 0
def Z0(s: Nat) -> Real:
    return Ym(s, 0, MoL(), 0, MoL(), 0) + sum(4 * Ym(s, 2, p, q, p, q) - 2 * Ym(s, 2, p, q, q, p) for p in range(MoL()) for q in range(MoL())) + 12 * sum(Ym(s, 4, p, 0, p, 0) for p in range(MoL())) + 30 * nmu(s) + 2 * pen(s)
@table(2, MoL(), MoL())
def Z1(s: Nat, p: Nat, q: Nat) -> Real:
    c = pen(s)
    return Ym(s, 0, MoL(), 0, p, q) + Ym(s, 0, p, q, MoL(), 0) + sum(Ym(s, 0, r, p, r, q) + 3 * Ym(s, 1, r, p, r, q) - 2 * Ym(s, 2, r, p, r, q) - 2 * Ym(s, 2, p, r, q, r) + Ym(s, 2, r, p, q, r) + Ym(s, 2, p, r, r, q) for r in range(MoL())) + 5 * (Ym(s, 3, p, 0, q, 0) - Ym(s, 4, p, 0, q, 0)) + ((-c if p == 0 else 0) + (c / 2 if p == 1 else 0) + (c / 2 if p == 2 else 0) - 10 * nmu(s) - 2 * sum(Ym(s, 4, r, 0, r, 0) for r in range(MoL())) if p == q else 0)
def Z2(s: Nat, p: Nat, q: Nat, r: Nat, u: Nat) -> Real:
    c = pen(s)
    return Ym(s, 0, r, p, q, u) - Ym(s, 1, r, p, q, u) - 2 * Ym(s, 1, u, p, q, r) + Ym(s, 2, p, q, r, u) + (Ym(s, 4, p, 0, r, 0) - Ym(s, 3, p, 0, r, 0) + (nmu(s) - ((c / 2 if q == 1 else 0) + (c / 4 if q == 2 else 0) if p == 1 else 0) - ((c / 2 if q == 2 else 0) if p == 2 else 0) if p == r else 0) if q == u else 0)
def Kone(s: Nat, a: Nat, b: Nat) -> Real:
    return Z1(s, a, b) if a < MoL() and b < MoL() else de(a, b)
@table(2, nk(), nk())
def Ks(s: Nat, a: Nat, b: Nat) -> Real:
    return (Kone(s, a, b) + Kone(s, b, a)) / 2 + mu(s, a) * de(a, b)
@table(2, nyy() + nk(), nk())
def Ww(s: Nat, x: Nat, a: Nat) -> Real:
    return Sy(s, x, a) if x < ny(s) else (Dk(s, a, x - ny(s)) if x < ny(s) + nk() else 0)
@table(2, nyy() + nk(), nk())
def Kw(s: Nat, x: Nat, a: Nat) -> Real:
    return sum(Ks(s, a, b) * Ww(s, x, b) for b in range(nk()))
assert all(psd(ny(s) + nk(), lambda i, j: ((2 if j < i else 1) * ((Af(s, i, j) if i < ny(s) else (0 if j < ny(s) else Dk(s, i - ny(s), j - ny(s)))) - sum(Ww(s, i, a) * Kw(s, j, a) for a in range(nk()))) if j <= i else 0)) for s in range(2)) #one
# The repulsion, bounded below by an operator of finite rank.
def JJL(t: Nat, a: Nat, b: Nat, l: Nat, c: Nat, d: Nat, m: Nat) -> Real:
    return jg(ka(0, t), al(a) + al(b), be(a) + be(b), ga(a) + ga(b), l, al(c) + al(d), be(c) + be(d), ga(c) + ga(d), m)
@table(npfL())
def PaL(p: Nat) -> Real:
    return al(psL(p)) + al(ptL(p))
@table(npfL())
def PbL(p: Nat) -> Real:
    return be(psL(p)) + be(ptL(p))
@table(npfL())
def PcL(p: Nat) -> Real:
    return ga(psL(p)) + ga(ptL(p))
def k1L(k: Nat) -> Nat:
    return k // (npfL() // 2 + 1)
def k2L(k: Nat) -> Nat:
    return (k1L(k) + k % (npfL() // 2 + 1)) % npfL()
@table(npfL() * (npfL() // 2 + 1), kn(0))
def JTL(k: Nat, t: Nat) -> Real:
    p = k1L(k)
    q = k2L(k)
    return dkw(0, t) * jg(ka(0, t), PaL(p), PbL(p), PcL(p), plL(p), PaL(q), PbL(q), PcL(q), plL(q))
@table(nf(), nf())
def okL(f: Nat, g: Nat) -> Nat:
    return 1 if ((psL(pfL(f, g)) == sh(f) and ptL(pfL(f, g)) == sh(g)) or (psL(pfL(f, g)) == sh(g) and ptL(pfL(f, g)) == sh(f))) and plL(pfL(f, g)) == dg(f) + dg(g) else 0
def keyL(p: Nat, q: Nat) -> Nat:
    h = npfL() // 2 + 1
    d = (q + npfL() - p) % npfL()
    return p * h + d if d < h else q * h + npfL() - d
def id4L(a: Nat, b: Nat, c: Nat, d: Nat, x: Nat) -> Nat:
    f = fx(a, x)
    g = fx(b, x)
    h = fx(c, x)
    j = fx(d, x)
    p = pfL(f, g)
    q = pfL(h, j)
    k = keyL(p, q)
    return k + 1 if okL(f, g) == 1 and okL(h, j) == 1 and ((k1L(k) == p and k2L(k) == q) or (k1L(k) == q and k2L(k) == p)) else 0
def J4L(t: Nat, f: Nat, g: Nat, h: Nat, j: Nat) -> Real:
    return JJL(t, sh(f), sh(g), dg(f) + dg(g), sh(h), sh(j), dg(h) + dg(j))
def EEL(a: Nat, b: Nat, c: Nat, d: Nat) -> Real:
    i0 = id4L(a, b, c, d, 0)
    i1 = id4L(a, b, c, d, 1)
    i2 = id4L(a, b, c, d, 2)
    return sum((JTL(i0 - 1, t) * JTL(i1 - 1, t) * JTL(i2 - 1, t)) for t in range(kn(0))) if 0 < i0 and 0 < i1 and 0 < i2 else sum(kw(0, t) * (J4L(t, fx(a, 0), fx(b, 0), fx(c, 0), fx(d, 0)) * J4L(t, fx(a, 1), fx(b, 1), fx(c, 1), fx(d, 1)) * J4L(t, fx(a, 2), fx(b, 2), fx(c, 2), fx(d, 2))) for t in range(kn(0)))
def nxL(k: Nat, d: Nat) -> Nat:
    return k + d if k + d < poL(k) + pnL(k) else k + d - pnL(k)
def dfL(k: Nat, l: Nat) -> Nat:
    return l - k if k <= l else l + pnL(k) - k
@table(npL(), pmaxL())
def t0L(k: Nat, d: Nat) -> Real:
    return EEL(paL(k), pbL(k), paL(nxL(k, d)), pbL(nxL(k, d))) if d <= pnL(k) // 2 else 0
def g0L(k: Nat, l: Nat) -> Real:
    return t0L(k, dfL(k, l)) if dfL(k, l) <= pnL(k) // 2 and nxL(k, dfL(k, l)) == l else (t0L(l, dfL(l, k)) if dfL(l, k) <= pnL(l) // 2 and nxL(l, dfL(l, k)) == k else EEL(paL(k), pbL(k), paL(l), pbL(l)))
def RaL(k: Nat, a: Nat, b: Nat) -> Real:
    l = pidL(a, b)
    return g0L(k, l) if ((paL(l) == a and pbL(l) == b) or (paL(l) == b and pbL(l) == a)) else EEL(paL(k), pbL(k), a, b)
def f1aL(k: Nat, a: Nat, p: Nat) -> Real:
    c = ocL(p)
    return sum(CoL(p, i) * RaL(k, a, cp(c, i)) for i in range(cn(c)))
@table(npL(), xmaxL())
def t1aL(k: Nat, x: Nat) -> Real:
    return f1aL(k, xaL(pkL(k), x), xpL(pkL(k), x)) if x < xnL(pkL(k)) else 0
def g1aL(k: Nat, a: Nat, p: Nat) -> Real:
    x = xidL(a, p)
    return t1aL(k, x) if x < xnL(pkL(k)) and xaL(pkL(k), x) == a and xpL(pkL(k), x) == p else f1aL(k, a, p)
def f2aL(k: Nat, p: Nat, q: Nat) -> Real:
    c = ocL(p)
    return sum(CoL(p, i) * g1aL(k, cp(c, i), q) for i in range(cn(c)))
@table(npL(), ymaxL())
def t2aL(k: Nat, y: Nat) -> Real:
    return f2aL(k, yaL(pkL(k), y), ybL(pkL(k), y)) if y < ynL(pkL(k)) else 0
def g2aL(k: Nat, p: Nat, q: Nat) -> Real:
    y = yidL(p, q)
    return t2aL(k, y) if y < ynL(pkL(k)) and ((yaL(pkL(k), y) == p and ybL(pkL(k), y) == q) or (yaL(pkL(k), y) == q and ybL(pkL(k), y) == p)) else f2aL(k, p, q)
def EOL(p: Nat, q: Nat, a: Nat, b: Nat) -> Real:
    return sum(CoL(p, i) * sum(CoL(q, j) * EEL(a, b, cp(ocL(p), i), cp(ocL(q), j)) for j in range(cn(ocL(q)))) for i in range(cn(ocL(p))))
def RbL(k: Nat, a: Nat, b: Nat) -> Real:
    l = pidL(a, b)
    return g2aL(l, zaL(k), zbL(k)) if ((paL(l) == a and pbL(l) == b) or (paL(l) == b and pbL(l) == a)) else EOL(zaL(k), zbL(k), a, b)
def f1bL(k: Nat, a: Nat, p: Nat) -> Real:
    c = ocL(p)
    return sum(CoL(p, i) * RbL(k, a, cp(c, i)) for i in range(cn(c)))
@table(nzL(), xmaxL())
def t1bL(k: Nat, x: Nat) -> Real:
    return f1bL(k, xaL(zkL(k), x), xpL(zkL(k), x)) if x < xnL(zkL(k)) else 0
def g1bL(k: Nat, a: Nat, p: Nat) -> Real:
    x = xidL(a, p)
    return t1bL(k, x) if x < xnL(zkL(k)) and xaL(zkL(k), x) == a and xpL(zkL(k), x) == p else f1bL(k, a, p)
def f2bL(k: Nat, p: Nat, q: Nat) -> Real:
    c = ocL(p)
    return sum(CoL(p, i) * g1bL(k, cp(c, i), q) for i in range(cn(c)))
@table(nzL(), ymaxL())
def t2bL(k: Nat, y: Nat) -> Real:
    return f2bL(k, yaL(zkL(k), y), ybL(zkL(k), y)) if y < ynL(zkL(k)) else 0
def g2bL(k: Nat, p: Nat, q: Nat) -> Real:
    y = yidL(p, q)
    return t2bL(k, y) if y < ynL(zkL(k)) and ((yaL(zkL(k), y) == p and ybL(zkL(k), y) == q) or (yaL(zkL(k), y) == q and ybL(zkL(k), y) == p)) else f2bL(k, p, q)
def eriL(p: Nat, q: Nat, r: Nat, s: Nat) -> Real:
    k = zidL(p, q)
    return g2bL(k, r, s) if ((zaL(k) == p and zbL(k) == q) or (zaL(k) == q and zbL(k) == p)) else sum(CoL(r, i) * sum(CoL(s, j) * EOL(p, q, cp(ocL(r), i), cp(ocL(s), j)) for j in range(cn(ocL(s)))) for i in range(cn(ocL(r))))
def tof(a: Nat) -> Nat:
    return sum(nt(b) for b in range(a))
def tl(a: Nat) -> Nat:
    return ks(MoL() + tof(a))
@table(3, cmax(), cmax())
def Gh(a: Nat, i: Nat, j: Nat) -> Real:
    return sum(dU(tof(a) + k, i) * dV(tof(a) + k, j) for k in range(nt(a)))
@table(3, cmax(), cmax())
def Gt(a: Nat, i: Nat, j: Nat) -> Real:
    return Gh(a, i, j) + Gh(a, j, i)
assert nk() == MoL() + tof(3) and 2 < MoL() and all(ks(p) == ocL(p) for p in range(MoL())) and all(ks(MoL() + tof(a) + k) == tl(a) for a in range(3) for k in range(nt(a))) #ks
assert all(0 < tco(a) and sum(sum(dV(tof(a) + k, i) * sum(dV(tof(a) + k, j) * Sp(cp(tl(a), i), cp(tl(a), j)) for j in range(cn(tl(a)))) for i in range(cn(tl(a)))) for k in range(nt(a))) <= tco(a) for a in range(3)) #tco
assert all(shc(sh(fx(cp(ocL(p), i), d))) == 0 and dg(fx(cp(ocL(p), i), d)) % 2 == ocL(p) // 2 ** d % 2 for p in range(MoL()) for i in range(cn(ocL(p))) for d in range(2)) #par
assert all(shc(sh(fx(cp(tl(a), i), d))) == 0 and all(Gt(a, i, j) == 0 or dg(fx(cp(tl(a), i), d)) % 2 == dg(fx(cp(tl(a), j), d)) % 2 for j in range(cn(tl(a)))) for a in range(3) for i in range(cn(tl(a))) for d in range(2)) #part
assert all(yidL(p, q) < ynL(pcl(p, q)) and ((yaL(pcl(p, q), yidL(p, q)) == p and ybL(pcl(p, q), yidL(p, q)) == q) or (yaL(pcl(p, q), yidL(p, q)) == q and ybL(pcl(p, q), yidL(p, q)) == p)) for p in range(MoL()) for q in range(MoL())) #y1
assert all(yaL(c, y) < MoL() and ybL(c, y) < MoL() and pcl(yaL(c, y), ybL(c, y)) == c and yidL(yaL(c, y), ybL(c, y)) == y and yidL(ybL(c, y), yaL(c, y)) == y for c in range(4) for y in range(ynL(c))) #y2
def kt0(a: Nat, x: Nat, y: Nat) -> Real:
    c = tl(a)
    return sum(0 if Gt(a, i, j) == 0 else Gt(a, i, j) * EEL(cp(c, i), x, cp(c, j), y) for i in range(cn(c)) for j in range(cn(c)))
@table(3, tmax())
def kt1(a: Nat, k: Nat) -> Real:
    return kt0(a, ta(a, k), tb(a, k)) if k < tnn(a) else 0
def kt(a: Nat, x: Nat, y: Nat) -> Real:
    k = tid(a, x, y)
    return kt1(a, k) if k < tnn(a) and ((ta(a, k) == x and tb(a, k) == y) or (ta(a, k) == y and tb(a, k) == x)) else kt0(a, x, y)
def mtt(a: Nat, b: Nat) -> Real:
    c = tl(b)
    return sum(0 if Gt(b, i, j) == 0 else Gt(b, i, j) * kt(a, cp(c, i), cp(c, j)) for i in range(cn(c)) for j in range(cn(c)))
def mtp(a: Nat, p: Nat, q: Nat) -> Real:
    return sum(CoL(p, i) * sum(CoL(q, j) * kt(a, cp(ocL(p), i), cp(ocL(q), j)) for j in range(cn(ocL(q)))) for i in range(cn(ocL(p))))
def nbl(c: Nat, e: Nat) -> Nat:
    return ynL(c) + (3 if c == 0 and e == 0 else 0)
def pm1(e: Nat) -> Real:
    return 1 if e == 0 else -1
def mm0(c: Nat, e: Nat, i: Nat, j: Nat) -> Real:
    return 2 * (eriL(yaL(c, i), yaL(c, j), ybL(c, i), ybL(c, j)) + pm1(e) * eriL(yaL(c, i), ybL(c, j), ybL(c, i), yaL(c, j))) if i < ynL(c) else (2 * mtp(i - ynL(c), yaL(c, j), ybL(c, j)) if j < ynL(c) else mtt(j - ynL(c), i - ynL(c)))
@table(4, 2, bmax(), bmax())
def mm(c: Nat, e: Nat, i: Nat, j: Nat) -> Real:
    return mm0(c, e, max(i, j), min(i, j)) if i < nbl(c, e) and j < nbl(c, e) else 0
def Lo(c: Nat, e: Nat, k: Nat) -> Nat:
    return lof(c, e) + k * (k + 1) // 2
@table(4, 2, bmax(), bmax())
def mL(c: Nat, e: Nat, k: Nat, i: Nat) -> Real:
    o = Lo(c, e, k)
    return sum(dL(o + j) * mm(c, e, i, j) for j in range(k + 1)) if k < nbl(c, e) and i <= k else 0
def LmL(c: Nat, e: Nat, k: Nat, l: Nat) -> Real:
    o = Lo(c, e, l)
    return sum(dL(o + i) * mL(c, e, k, i) for i in range(l + 1))
assert all(psd(nbl(c, e), lambda i, j: ((2 if j < i else 1) * (de(i, j) - LmL(c, e, i, j)) if j <= i else 0)) for c in range(4) for e in range(2)) #baz
@table(4, 2, bmax(), bmax())
def K2(c: Nat, e: Nat, i: Nat, j: Nat) -> Real:
    return sum(dL(Lo(c, e, i + k) + i) * dL(Lo(c, e, i + k) + j) for k in range(nbl(c, e) - i)) if j <= i else 0
def pw(c: Nat, i: Nat) -> Real:
    return 0.5 if yaL(c, i) == ybL(c, i) else 1
def Zb(s: Nat, c: Nat, e: Nat, i: Nat, j: Nat) -> Real:
    p = yaL(c, i)
    q = ybL(c, i)
    r = yaL(c, j)
    u = ybL(c, j)
    return pw(c, i) * pw(c, j) / 4 * (Z2(s, p, q, r, u) + Z2(s, q, p, u, r) + pm1(e) * (Z2(s, p, q, u, r) + Z2(s, q, p, r, u)))
assert all(psd(nbl(c, e), lambda i, j: K2(c, e, max(i, j), min(i, j)) / 2 - (Zb(s, c, e, i, j) if i < ynL(c) and j < ynL(c) else (-(1 / (4 * tco(i - ynL(c)))) if i == j else 0))) for s in range(2) for c in range(4) for e in range(2)) #two
# The conclusion.
def wlf(r: Real) -> Real:
    return sum(kw(2, j) * exp(-ka(2, j) * r ** 2) for j in range(kn(2)))
def Cst(s: Nat) -> Real:
    return 8.5 / 2.507 - 0.015 - 6 * sft(s) - 3 * wlf(0) - sum(qc(s, c) * qc(s, d) * wlf(abs(zc(c) - zc(d))) for c in range(3) for d in range(3)) / 2
def Elo(s: Nat) -> Real:
    return Cst(s) - Z0(s)
def gam() -> Real: ...
asum = 1 / lam(0) + 1 / -lam(1)
Lm = show(Elo(0) / lam(0) + Elo(1) / -lam(1) - asum * Eup())
assert 0 < lam(0) and 0 < -lam(1) and pen(0) / lam(0) <= gam() and pen(1) / -lam(1) <= gam() and 0 < Lm and Lm <= 2 * gam() and gam() <= 3 * Lm and show(asum * (2 * gam() - Lm) / 2) <= 2.408817 #fin
```

The certificate's arrays, by value or by size: kmax = 64; kn = [15, 18, 4, 64]; dkw: 4 × 64; dka: 4 × 64; nf = 129; npr = 920; sh: 129; dg: 129; shc: 45; dal: 45; fx: 920 × 3; cn = [96, 42, 42, 20, 253, 145, 145, 85, 38, 38, 14, 357, 213, 213, 137]; cp: 15 × 357; cmax = 357; MoL = 93; ocL: 94; dCL: 93 × 357; psL: 2418; ptL: 2418; plL: 2418; pfL: 129 × 129; npfL = 2418; paL: 20100; pbL: 20100; pkL: 20100; pidL: 920 × 920; poL: 20100; pnL: 20100; npL = 20100; pmaxL = 3337; xaL: 4 × 6128; xpL: 4 × 6128; xnL = [6128, 2310, 2310, 1554]; xidL: 920 × 93; xmaxL = 6128; yaL: 4 × 1480; ybL: 4 × 1480; ynL = [1480, 1071, 1071, 749]; yidL: 93 × 93; ymaxL = 1480; zaL: 4371; zbL: 4371; zkL: 4371; zidL: 93 × 93; nzL = 4371; MoU = 82; ocU: 83; dCU: 82 × 357; psU: 1365; ptU: 1365; plU: 1365; pfU: 129 × 129; npfU = 1365; paU: 15400; pbU: 15400; pkU: 15400; pidU: 920 × 920; poU: 15400; pnU: 15400; npU = 15400; pmaxU = 2622; xaU: 4 × 4569; xpU: 4 × 4569; xnU = [4569, 1919, 2004, 1440]; xidU: 920 × 82; xmaxU = 4569; yaU: 4 × 1066; ybU: 4 × 1066; ynU = [1066, 825, 852, 660]; yidU: 82 × 82; ymaxU = 1066; zaU: 3403; zbU: 3403; zkU: 3403; zidU: 82 × 82; nzU = 3403; ns = 1493; dst: 1493 × 3; nd = 12000; du: 12000; ….

The calls to `show` printed:

```text
[-15.89523211734932727624305 +/- 8.20e-24]
[1.632395094107374331215525e-14 +/- 4.76e-29]
[0.1645394917656857020857759 +/- 1.46e-26]
[2.408816587244188440580993 +/- 3.48e-25]
```

## Proof

Comments that start with `-->` or `/->` are Lean's own output: what is new in the first goal and its hypotheses before the next tactic, apart from very long entries. In them, … is a subterm that hasn't changed since that goal or hypothesis was last shown.

```lean
set_option maxHeartbeats 1000000
section
open MeasureTheory Finset Real
noncomputable section
section
variable {A B : Type} [MeasureSpace A] [MeasureSpace B]
structure Bd (f : A → ℝ) : Prop where
  m : Measurable f
  b : ∃ C, ∀ x, ‖f x‖ ≤ C
structure Nice (f : A → ℝ) : Prop where
  b : Bd f
  i : Integrable f
section
variable {f g : A → ℝ}
lemma Bd.const (c : ℝ) : Bd fun _ : A => c := ⟨measurable_const, _, fun _ => le_rfl⟩
lemma Bd.add (h : Bd f) (k : Bd g) : Bd fun x => f x + g x := …  -- left out, as it's much like another proof
lemma Bd.mul (h : Bd f) (k : Bd g) : Bd fun x => f x * g x := …  -- left out, as it's much like another proof
lemma Bd.comp (h : Bd f) {e : B → A} (k : Measurable e) : Bd fun x => f (e x) :=
  ⟨h.m.comp k, h.b.imp fun _ h _ => h _⟩
lemma Bd.sum {ι} (s : Finset ι) {f : ι → A → ℝ} (h : ∀ i, Bd (f i)) : Bd fun x => ∑ i ∈ s, f i x := by
  classical
  induction s using Finset.induction with
  --> ⊢ Bd fun x => ∑ i ∈ ∅, f i x
  | empty => simpa using Bd.const 0
  --> a : ι;  n : a ∉ s;  k : Bd fun x => ∑ i ∈ s, f i x  ⊢ Bd fun x => ∑ i ∈ insert a s, f i x
  | insert a s n k => simpa only [sum_insert n] using (h a).add k
lemma Bd.prod {ι} (s : Finset ι) {f : ι → A → ℝ} (h : ∀ i, Bd (f i)) : Bd fun x => ∏ i ∈ s, f i x := …  -- left out, as it's much like another proof
lemma Bd.int (h : Bd f) (k : Integrable g) : Integrable fun x => f x * g x :=
  k.bdd_mul h.m.aestronglyMeasurable (.of_forall h.b.choose_spec)
lemma Bd.nice (h : Bd f) (k : Nice g) : Nice fun x => f x * g x := ⟨h.mul k.b, h.int k.i⟩
lemma Nice.cg (h : Nice f) (e : ∀ x, f x = g x) : Nice g := funext e ▸ h
lemma Nice.bd (h : Nice f) (k : Bd g) : Nice fun x => f x * g x := (k.nice h).cg fun _ => mul_comm _ _
lemma Nice.mul (h : Nice f) (k : Nice g) : Nice fun x => f x * g x := h.bd k.b
lemma Nice.sq (h : Nice f) : Nice fun x => f x ^ 2 := (h.mul h).cg fun _ => by ring
lemma Nice.add (h : Nice f) (k : Nice g) : Nice fun x => f x + g x := ⟨h.b.add k.b, h.i.add k.i⟩
lemma Nice.cm (h : Nice f) (c : ℝ) : Nice fun x => c * f x := (Bd.const c).nice h
lemma Nice.zero : Nice fun _ : A => 0 := ⟨.const 0, integrable_zero _ _ _⟩
lemma Nice.sum {ι} (s : Finset ι) {f : ι → A → ℝ} (h : ∀ i, Nice (f i)) : Nice fun x => ∑ i ∈ s, f i x :=
  ⟨.sum s fun i => (h i).b, integrable_finset_sum _ fun i _ => (h i).i⟩
lemma Nice.comp (h : Nice f) {e : B → A} (k : MeasurePreserving e) : Nice fun x => f (e x) :=
  ⟨h.b.comp k.measurable, k.integrable_comp_of_integrable h.i⟩
end
variable (A) in
def NS' : Submodule ℝ (A → ℝ) where
  carrier := {f | Nice f}
  add_mem' := Nice.add
  zero_mem' := Nice.zero
  smul_mem' c _ h := Nice.cm h c
variable (A) in
def NS : Type := NS' A
instance : AddCommGroup (NS A) := inferInstanceAs (AddCommGroup (NS' A))
instance : Module ℝ (NS A) := inferInstanceAs (Module ℝ (NS' A))
def NS.f (f : NS A) : A → ℝ := Subtype.val f
lemma NS.n (f : NS A) : Nice f.f := Subtype.property f
variable {f : A → ℝ}
def NS.mk (f : A → ℝ) (h : Nice f) : NS A := ⟨f, h⟩
@[simp] lemma NS.mk_f (h : Nice f) : (NS.mk f h).f = f := rfl
@[ext] lemma NS.ext {f g : NS A} (h : ∀ x, f.f x = g.f x) : f = g := Subtype.ext (funext h)
@[simp] lemma NS.add_f (f g : NS A) (x) : (f+g).f x = f.f x + g.f x := rfl
@[simp] lemma NS.sub_f (f g : NS A) (x) : (f-g).f x = f.f x - g.f x := rfl
@[simp] lemma NS.neg_f (f : NS A) (x) : (-f).f x = -f.f x := rfl
@[simp] lemma NS.zero_f (x) : (0 : NS A).f x = 0 := rfl
@[simp] lemma NS.smul_f (c : ℝ) (f : NS A) (x) : (c • f).f x = c * f.f x := rfl
@[simp] lemma NS.sum_f {ι} (s : Finset ι) (f : ι → NS A) (x) : (∑ i ∈ s, f i).f x = ∑ i ∈ s, (f i).f x := by
  classical
  induction s using Finset.induction <;> simp_all
abbrev BF (V : Type) [AddCommGroup V] [Module ℝ V] := V →ₗ[ℝ] V →ₗ[ℝ] ℝ
def WL {w : A → ℝ} (h : Bd w) : NS A →ₗ[ℝ] ℝ where
  toFun f := ∫ x, w x * f.f x
  map_add' f g := by simp only [NS.add_f, mul_add]; /-> ⊢ ∫ (x : A), w x * f.f x + w x * g.f x = (∫ (x : A), w x * f.f x) + ∫ (x : A), w x * g.f x -/ exact integral_add (h.int f.n.i) (h.int g.n.i)
  map_smul' c f := by simp [mul_left_comm _ c, integral_const_mul]
def ml : NS A →ₗ[ℝ] NS A →ₗ[ℝ] NS A := LinearMap.mk₂ ℝ (fun f g => .mk _ (f.n.mul g.n))
  (by intros; ext; simp; ring) (by intros; ext; simp; ring) (by intros; ext; simp; ring) (by intros; ext; simp; /-> c✝ : ℝ;  m✝ n✝ : NS A;  x✝ : A  ⊢ m✝.f x✝ * (c✝ * n✝.f x✝) = c✝ * (m✝.f x✝ * n✝.f x✝) -/ ring)
@[simp] lemma ml_f (f g : NS A) (x) : (ml f g).f x = f.f x * g.f x := rfl
def WI {w : A → ℝ} (h : Bd w) : BF (NS A) := ml.compr₂ (WL h)
lemma WI_eq {w : A → ℝ} (h : Bd w) (f g) : WI h f g = ∫ x, w x * (f.f x * g.f x) := rfl
lemma WI_comm {w : A → ℝ} (h : Bd w) (f g) : WI h f g = WI h g f := by simp [WI_eq, mul_comm]
def ip : BF (NS A) := WI (Bd.const 1)
lemma ip_eq (f g : NS A) : ip f g = ∫ x, f.f x * g.f x := by simp [ip, WI_eq]
lemma ip_sq (f : NS A) : ip f f = ∫ x, f.f x ^ 2 := by simp [ip_eq, sq]
lemma ip_comm (f g : NS A) : ip f g = ip g f := WI_comm _ _ _
lemma ip_nn (f : NS A) : 0 ≤ ip f f := by rw [ip_sq]; /-> ⊢ 0 ≤ ∫ (x : A), f.f x ^ 2 -/ positivity
def pull {e : B → A} (k : MeasurePreserving e) : NS A →ₗ[ℝ] NS B where
  toFun f := .mk _ (f.n.comp k)
  map_add' _ _ := rfl
  map_smul' _ _ := rfl
@[simp] lemma pull_f {e : B → A} (k : MeasurePreserving e) (f x) : (pull k f).f x = f.f (e x) := rfl
lemma mp_int {e : B → A} (k : MeasurePreserving e) (h : Measurable f) : ∫ x, f (e x) = ∫ x, f x := by
  rw [← k.map_eq, integral_map k.measurable.aemeasurable h.aestronglyMeasurable]
variable [SigmaFinite (volume : Measure A)] [SigmaFinite (volume : Measure B)]
lemma Nice.tens {g : B → ℝ} (h : Nice f) (k : Nice g) : Nice fun p : A × B => f p.1 * g p.2 :=
  ⟨(h.b.comp measurable_fst).mul (k.b.comp measurable_snd), h.i.mul_prod k.i⟩
def tn : NS A →ₗ[ℝ] NS B →ₗ[ℝ] NS (A × B) := LinearMap.mk₂ ℝ (fun f g => .mk _ (f.n.tens g.n))
  (by intros; ext; simp; ring) (by intros; ext; simp; ring) (by intros; ext; simp; ring) (by intros; ext; simp; /-> c✝ : ℝ;  m✝ : NS A;  n✝ : NS B;  x✝ : A × B  ⊢ m✝.f x✝.1 * (c✝ * n✝.f x✝.2) = c✝ * (m✝.f x✝.1 * n✝.f x✝.2) -/ ring)
@[simp] lemma tn_f (f : NS A) (g : NS B) (x) : (tn f g).f x = f.f x.1 * g.f x.2 := rfl
lemma Nice.con {F : A × B → ℝ} (h : Nice f) (k : Nice F) : Nice fun b => ∫ a, f a * F (a,b) := by
  have n := (h.b.comp measurable_fst).nice k
  --> n : Nice fun x => f x.1 * F x
  obtain ⟨C, hC⟩ := k.b.b
  --> C : ℝ;  hC : ∀ (x : A × B), ‖F x‖ ≤ C
  refine ⟨⟨n.b.m.stronglyMeasurable.integral_prod_left'.measurable, ∫ a, ‖f a‖ * C, fun b => ?_⟩, Integrable.integral_prod_right n.i⟩
  --> b : B  ⊢ ‖∫ (a : A), f a * F (a, b)‖ ≤ ∫ (a : A), ‖f a‖ * C
  exact norm_integral_le_of_norm_le (h.i.norm.mul_const C) (.of_forall fun a => norm_mul_le_of_le le_rfl (hC _))
def con : NS (A × B) →ₗ[ℝ] NS A →ₗ[ℝ] NS B := LinearMap.mk₂ ℝ (fun F f => .mk _ (f.n.con F.n))
  (by intro F G f; ext b; simp [mul_add]; /-> F G : NS (A × B);  f : NS A;  b : B  ⊢ ∫ (a : A), f.f a * F.f (a, b) + f.f a * G.f (a, b) = (∫ (a : A), f.f a * F.f (a, b)) + ∫ (a : A), f.f a * G.f (a, b) -/ exact integral_add (f.n.bd (F.n.b.comp (by fun_prop))).i (f.n.bd (G.n.b.comp (by fun_prop))).i)
  (by intro c F f; ext; /-> c : ℝ;  F : NS (A × B);  f : NS A;  x✝ : B  ⊢ (NS.mk (fun b => ∫ (a : A), f.f a * (c • F).f (a, b)) ⋯).f x✝ = (c • NS.mk (fun b => ∫ (a : A), f.f a * F.f (a, b)) ⋯).f x✝ -/ simp [mul_left_comm _ c, integral_const_mul])
  (by intro F f g; ext b; simp [add_mul]; /-> F : NS (A × B);  f g : NS A;  b : B  ⊢ ∫ (a : A), f.f a * F.f (a, b) + g.f a * F.f (a, b) = (∫ (a : A), f.f a * F.f (a, b)) + ∫ (a : A), g.f a * F.f (a, b) -/ exact integral_add (f.n.bd (F.n.b.comp (by fun_prop))).i (g.n.bd (F.n.b.comp (by fun_prop))).i)
  (by intros; ext; /-> c✝ : ℝ;  m✝ : NS (A × B);  n✝ : NS A;  x✝ : B  ⊢ (NS.mk (fun b => ∫ (a : A), (c✝ • n✝).f a * m✝.f (a, b)) ⋯).f x✝ = (c✝ • NS.mk (fun b => ∫ (a : A), n✝.f a * m✝.f (a, b)) ⋯).f x✝ -/ simp [mul_assoc, integral_const_mul])
lemma con_f (F : NS (A × B)) (f b) : (con F f).f b = ∫ a, f.f a * F.f (a,b) := rfl
lemma fub {F : A × B → ℝ} (h : Integrable F) : ∫ p, F p = ∫ b, ∫ a, F (a,b) := integral_prod_symm _ h
lemma fub' {F : A × B → ℝ} (h : Integrable F) : ∫ p, F p = ∫ a, ∫ b, F (a,b) := integral_prod _ h
lemma con_adj (F : NS (A × B)) (f g) : ip (tn f g) F = ip g (con F f) := by
  rw [ip_eq, ip_eq, fub ((NS.n _).mul F.n).i]
  --> ⊢ ∫ (b : B) (a : A), ((tn f) g).f (a, b) * F.f (a, b) = ∫ (x : B), g.f x * ((con F) f).f x
  simp only [con_f, tn_f, ← integral_const_mul]; congr! 4; /-> x✝¹ : B;  x✝ : A  ⊢ f.f x✝ * g.f x✝¹ * F.f (x✝, x✝¹) = g.f x✝¹ * (f.f x✝ * F.f (x✝, x✝¹)) -/ ring
lemma ip_tn (f h : NS A) (g k : NS B) : ip (tn f g) (tn h k) = ip f h * ip g k := by
  simp only [ip_eq, tn_f]; rw [← integral_prod_mul]; congr 1; ext; /-> x✝ : A × B  ⊢ f.f x✝.1 * g.f x✝.2 * (h.f x✝.1 * k.f x✝.2) = f.f x✝.1 * h.f x✝.1 * (g.f x✝.2 * k.f x✝.2) -/ ring
lemma mp_cons (n) : MeasurePreserving (fun p : A × (Fin n → A) => (Fin.cons p.1 p.2 : Fin (n+1) → A)) := by
  convert (volume_preserving_piFinSuccAbove (fun _ : Fin (n+1) => A) 0).symm using 1
  ext1 p; simp [MeasurableEquiv.piFinSuccAbove, Fin.consEquiv]
lemma mp_rem {n} (i : Fin (n+1)) : MeasurePreserving (fun x : Fin (n+1) → A => (x i, fun j => x (i.succAbove j))) :=
  volume_preserving_piFinSuccAbove (fun _ => A) i
lemma mp_perm {n} (σ : Equiv.Perm (Fin n)) : MeasurePreserving (fun x : Fin n → A => x ∘ σ) :=
  (volume_measurePreserving_piCongrLeft (fun _ => A) σ).symm
lemma mp_cons2 (n) : MeasurePreserving (fun p : (A × A) × (Fin n → A) => (Fin.cons p.1.1 (Fin.cons p.1.2 p.2) : Fin (n+2) → A)) :=
  (mp_cons (n+1)).comp (((MeasurePreserving.id volume).prod (mp_cons n)).comp volume_preserving_prodAssoc)
lemma Nice.pi {n} {f : Fin n → A → ℝ} (h : ∀ i, Nice (f i)) : Nice fun x : Fin n → A => ∏ i, f i (x i) :=
  ⟨.prod _ fun i => (h i).b.comp (measurable_pi_apply i), Integrable.fintype_prod fun i => (h i).i⟩
end
section
variable {V : Type} [AddCommGroup V] [Module ℝ V] {ι κ : Type}
lemma bf_l (B : BF V) (s : Finset ι) (x : ι → ℝ) (f : ι → V) (g) : B (∑ i ∈ s, x i • f i) g = ∑ i ∈ s, x i * B (f i) g := by simp
lemma bf_r (B : BF V) (s : Finset ι) (x : ι → ℝ) (f : ι → V) (g) : B g (∑ i ∈ s, x i • f i) = ∑ i ∈ s, x i * B g (f i) := by simp
lemma bf_ss (B : BF V) (s : Finset ι) (t : Finset κ) (x : ι → ℝ) (y : κ → ℝ) (f : ι → V) (g : κ → V) :
    B (∑ i ∈ s, x i • f i) (∑ j ∈ t, y j • g j) = ∑ i ∈ s, ∑ j ∈ t, x i * B (f i) (g j) * y j := by
  rw [bf_l]; simp only [bf_r, mul_sum]; congr! 2; ring
lemma bf_cs (B : BF V) (h : ∀ x, 0 ≤ B x x) (x y) (t : ℝ) : t * (B x y + B y x) ≤ t^2 * B x x + B y y := by
  have := h (t • x - y); simp at this; /-> this : t * (B y) x ≤ t * (t * (B x) x - (B x) y) + (B y) y -/ linarith
end
section
variable {E : Type} [NormedAddCommGroup E] [NormedSpace ℝ E] [MeasureSpace E] [BorelSpace E] [FiniteDimensional ℝ E] [(volume : Measure E).IsAddHaarMeasure]
lemma nice_cc {f : E → ℝ} (h : Continuous f) (k : HasCompactSupport f) : Nice f :=
  ⟨⟨h.measurable, k.exists_bound_of_continuous h⟩, h.integrable_of_hasCompactSupport k⟩
lemma ibp {F : Type} [RCLike F] {f g f' g' : E → F} {v : E} (hf : ∀ x, HasLineDerivAt ℝ f (f' x) x v) (hg : ∀ x, HasLineDerivAt ℝ g (g' x) x v)
    (a : Integrable fun x => f' x * g x) (b : Integrable fun x => f x * g' x) (c : Integrable fun x => f x * g x) :
    ∫ x, f x * g' x = - ∫ x, f' x * g x :=
  integral_bilinear_hasLineDerivAt_right_eq_neg_left_of_integrable (B := ContinuousLinearMap.mul ℝ F) a b c (fun x _ => hf x) (fun x _ => hg x)
def ee (k : Fin 3) : Space := EuclideanSpace.single k 1
@[simp] lemma ee_ap (k l) : ee k l = if l = k then 1 else 0 := by simp [ee]
lemma nsq (x : Space) : ‖x‖^2 = x 0^2 + x 1^2 + x 2^2 := by simp [EuclideanSpace.norm_sq_eq, Fin.sum_univ_three]
structure Tst (ψ : E → ℝ) : Prop where
  d : ContDiff ℝ (⊤ : ℕ∞) ψ
  s : HasCompactSupport ψ
variable {ψ : E → ℝ}
lemma Tst.c (h : Tst ψ) : Continuous ψ := h.d.continuous
lemma Tst.n (h : Tst ψ) : Nice ψ := nice_cc h.c h.s
lemma Tst.df (h : Tst ψ) : Differentiable ℝ ψ := h.d.differentiable (by simp)
lemma Tst.D (h : Tst ψ) (v) : Tst fun x => fderiv ℝ ψ x v :=
  ⟨(h.d.fderiv_right (by simp)).clm_apply contDiff_const, h.s.fderiv_apply ℝ v⟩
lemma Tst.l (h : Tst ψ) (x v) : HasLineDerivAt ℝ ψ (fderiv ℝ ψ x v) x v := (h.df x).hasFDerivAt.hasLineDerivAt v
lemma Tst.int (h : Tst ψ) {f : E → ℝ} (c : Continuous f) (z : ∀ x, ψ x = 0 → f x = 0) : Integrable f :=
  c.integrable_of_hasCompactSupport (h.s.mono fun x a b => a (z x b))
lemma hardy0 (h : Tst ψ) (r : E → Space) (c : Continuous r) (v : Fin 3 → E) (hr : ∀ x k (t : ℝ), r (x + t • v k) = r x + t • ee k) {d : ℝ} (hd : 0 < d) :
    ∫ x, ψ x^2 / (‖r x‖^2+d) ≤ 4 * ∑ k, ∫ x, fderiv ℝ ψ x (v k)^2 := by
  have hc := h.c
  --> hc : Continuous ψ
  have p : ∀ x, ‖r x‖^2+d ≠ 0 := fun x => by positivity
  set u := fun x => (‖r x‖^2+d)⁻¹ with hu
  have cu : Continuous u := Continuous.inv₀ (by fun_prop) p
  have I : ∀ k, Integrable fun x => (2*u x - 5 * (r x k * u x)^2) * ψ x^2 := fun k => h.int (by fun_prop) (by simp +contextual)
  have K : ∀ k, ∫ x, (2*u x - 5 * (r x k * u x)^2) * ψ x^2 ≤ 4 * ∫ x, fderiv ℝ ψ x (v k)^2 := by
    intro k
    --> k : Fin 3
    set D := fun x => fderiv ℝ ψ x (v k)
    have cD : Continuous D := (h.D _).c
    have a : Integrable fun x => (u x - 2*(r x k * u x)^2) * ψ x^2 := h.int (by fun_prop) (by simp +contextual)
    have b : Integrable fun x => (r x k * u x) * (2 * ψ x * D x) := h.int (by fun_prop) (by simp +contextual)
    have e := ibp (v := v k) (fun x => ?_) (fun x => ?_) a b (h.int (by fun_prop) (by simp +contextual))
    --> e : ∫ (x : E), (r x).ofLp k * u x * (2 * ψ x * D x) = -∫ (x : E), (u x - 2 * ((r x).ofLp k * u x) ^ 2) * ψ x ^ 2
    · have i := (h.D (v k)).n.sq.i.const_mul 4
      --> i : Integrable (fun x => 4 * (fderiv ℝ ψ x) (v k) ^ 2) volume
      have j := (a.add b).const_mul 2
      --> j : Integrable (fun x => 2 * ((fun x => (u x - 2 * ((r x).ofLp k * u x) ^ 2) * ψ x ^ 2) + fun x => (r x).ofLp k * u x * (2 * ψ x * D x)) x) volume
      have := integral_mono (I k) (i.add j) (fun x => by
        --> x : E
        --> ⊢ … ≤ ((fun x => 4 * (fderiv ℝ ψ x) (v k) ^ 2) + fun x => 2 * ((fun x => (u x - 2 * ((r x).ofLp k * u x) ^ 2) * ψ x ^ 2) + fun x => (r x).ofLp k * u x * (2 * ψ x * D x)) x) x
        simp only [Pi.add_apply]; have := sq_nonneg (2*D x + r x k * u x * ψ x); simp only [D] at *; linarith)
      --> this : ∫ (x : E), (2 * u x - 5 * ((r x).ofLp k * u x) ^ 2) * ψ x ^ 2 ≤ ∫ (x : E), ((fun x => 4 * (fderiv ℝ ψ x) (v k) ^ 2) + fun x => 2 * ((fun x => (u x - 2 * ((r x).ofLp k * u x) ^ 2) * ψ x ^ 2) + fun x => (r x).ofLp k * u x * (2 * ψ x * D x)) x) x
      rw [integral_add' i j, integral_const_mul, integral_const_mul, integral_add' a b] at this; /-> this : … ≤ (4 * ∫ (a : E), (fderiv ℝ ψ a) (v k) ^ 2) + 2 * ((∫ (a : E), (u a - 2 * ((r a).ofLp k * u a) ^ 2) * ψ a ^ 2) + ∫ (a : E), (r a).ofLp k * u a * (2 * ψ a * D a)) -/ linarith
    --> x : E  ⊢ HasLineDerivAt ℝ (fun x => (r x).ofLp k * u x) (u x - 2 * ((r x).ofLp k * u x) ^ 2) x (v k)
    · have e : ∀ t : ℝ, ‖r x + t • ee k‖^2 = ‖r x‖^2 + t*(2*r x k+t) := fun t => by
        --> t : ℝ  ⊢ ‖r x + t • ee k‖ ^ 2 = ‖r x‖ ^ 2 + t * (2 * (r x).ofLp k + t)
        simp only [nsq]; /-> ⊢ (r x + t • ee k).ofLp 0 ^ 2 + (r x + t • ee k).ofLp 1 ^ 2 + (r x + t • ee k).ofLp 2 ^ 2 = (r x).ofLp 0 ^ 2 + (r x).ofLp 1 ^ 2 + (r x).ofLp 2 ^ 2 + t * (2 * (r x).ofLp k + t) -/ fin_cases k <;> simp <;> ring
      have i := hasDerivAt_id' (0:ℝ)
      --> i : HasDerivAt (fun x => x) 1 0
      have := (i.const_add (r x k)).fun_mul ((((i.fun_mul (i.const_add (2*r x k))).const_add (‖r x‖^2)).add_const d).fun_inv (by simpa using p x))
      --> this : HasDerivAt (fun i => ((r x).ofLp k + i) * (‖r x‖ ^ 2 + i * (2 * (r x).ofLp k + i) + d)⁻¹) (1 * (‖r x‖ ^ 2 + 0 * (2 * (r x).ofLp k + 0) + d)⁻¹ + ((r x).ofLp k + 0) * (-(1 * (2 * (r x).ofLp k + 0) + 0 * 1) / (‖r x‖ ^ 2 + 0 * (2 * (r x).ofLp k + 0) + d) ^ 2)) 0
      simp only [HasLineDerivAt, hu, hr, e]
      --> ⊢ HasDerivAt (fun t => (r x + t • ee k).ofLp k * (‖r x‖ ^ 2 + t * (2 * (r x).ofLp k + t) + d)⁻¹) ((‖r x‖ ^ 2 + d)⁻¹ - 2 * ((r x).ofLp k * (‖r x‖ ^ 2 + d)⁻¹) ^ 2) 0
      simp only [PiLp.add_apply, PiLp.smul_apply, ee_ap, if_true, smul_eq_mul, mul_one]
      --> ⊢ HasDerivAt (fun t => ((r x).ofLp k + t) * …) … 0
      refine this.congr_deriv ?_
      --> ⊢ 1 * (‖r x‖ ^ 2 + 0 * (2 * (r x).ofLp k + 0) + d)⁻¹ + ((r x).ofLp k + 0) * (-(1 * (2 * (r x).ofLp k + 0) + 0 * 1) / (‖r x‖ ^ 2 + 0 * (2 * (r x).ofLp k + 0) + d) ^ 2) = (‖r x‖ ^ 2 + d)⁻¹ - …
      simp; field_simp; /-> ⊢ ‖r x‖ ^ 2 + d + -((r x).ofLp k ^ 2 * 2) = ‖r x‖ ^ 2 + d - (r x).ofLp k ^ 2 * 2 -/ ring
    --> x : E  ⊢ HasLineDerivAt ℝ (fun x => ψ x ^ 2) (2 * ψ x * D x) x (v k)
    · exact (HasDerivAt.fun_pow (h.l x (v k)) 2).congr_deriv (by simp [D])
  rw [mul_sum]; refine le_trans ?_ (sum_le_sum fun k _ => K k)
  --> ⊢ ∫ (x : E), ψ x ^ 2 / (‖r x‖ ^ 2 + d) ≤ ∑ i, ∫ (x : E), (2 * u x - 5 * ((r x).ofLp i * u x) ^ 2) * ψ x ^ 2
  rw [← integral_finset_sum _ fun k _ => I k]
  --> ⊢ ∫ (x : E), ψ x ^ 2 / (‖r x‖ ^ 2 + d) ≤ ∫ (a : E), ∑ i, (2 * u a - 5 * ((r a).ofLp i * u a) ^ 2) * ψ a ^ 2
  refine integral_mono_of_nonneg (.of_forall fun x => by positivity) (integrable_finset_sum _ fun k _ => I k) (.of_forall fun x => ?_)
  --> x : E
  --> ⊢ (fun x => ψ x ^ 2 / (‖r x‖ ^ 2 + d)) x ≤ (fun a => ∑ i, (2 * u a - 5 * ((r a).ofLp i * u a) ^ 2) * ψ a ^ 2) x
  have e : u x * (‖r x‖^2+d) = 1 := inv_mul_cancel₀ (p x)
  have : 0 ≤ d * u x^2 * ψ x^2 := by positivity
  show ψ x^2 * u x ≤ _
  --> ⊢ ψ x ^ 2 * u x ≤ (fun a => ∑ i, (2 * u a - 5 * ((r a).ofLp i * u a) ^ 2) * ψ a ^ 2) x
  simp only [Fin.sum_univ_three]; rw [nsq] at e
  --> e : u x * ((r x).ofLp 0 ^ 2 + (r x).ofLp 1 ^ 2 + (r x).ofLp 2 ^ 2 + d) = 1
  --> ⊢ ψ x ^ 2 * u x ≤ (2 * u x - 5 * ((r x).ofLp 0 * u x) ^ 2) * ψ x ^ 2 + (2 * u x - 5 * ((r x).ofLp 1 * u x) ^ 2) * ψ x ^ 2 + (2 * u x - 5 * ((r x).ofLp 2 * u x) ^ 2) * ψ x ^ 2
  linear_combination 5*u x*ψ x^2*e + 5*this
lemma hardy (h : Tst ψ) (r : E → Space) (c : Continuous r) (v : Fin 3 → E) (hr : ∀ x k (t : ℝ), r (x + t • v k) = r x + t • ee k) (z : ∀ᵐ x, r x ≠ 0) :
    Integrable (fun x => 1/‖r x‖^2 * ψ x^2) ∧ ∫ x, 1/‖r x‖^2 * ψ x^2 ≤ 4 * ∑ k, ∫ x, fderiv ℝ ψ x (v k)^2 := by
  have hc := h.c
  --> hc : Continuous ψ
  have n : 0 ≤ᵐ[volume] fun x => 1/‖r x‖^2 * ψ x^2 := .of_forall fun x => by positivity
  have m : AEStronglyMeasurable (fun x => 1/‖r x‖^2 * ψ x^2) volume := (((c.norm.pow 2).measurable.const_div 1).mul h.n.sq.b.m).aestronglyMeasurable
  have I : ∀ n : ℕ, Integrable fun x => ψ x^2 / (‖r x‖^2+1/(n+1)) := fun n => h.int (.div (by fun_prop) (by fun_prop) fun x => by positivity) (by simp +contextual)
  have : ∫⁻ x, .ofReal (1/‖r x‖^2 * ψ x^2) ≤ .ofReal (4 * ∑ k, ∫ x, fderiv ℝ ψ x (v k)^2) := by
    refine le_of_tendsto' (lintegral_tendsto_of_tendsto_of_monotone (fun n => (I n).aemeasurable.ennreal_ofReal) (.of_forall fun x a b l => ?_) (z.mono fun x z => ?_)) fun n => ?_
    --> x : E;  a b : ℕ;  l : a ≤ b
    --> ⊢ (fun n => ENNReal.ofReal (ψ x ^ 2 / (‖r x‖ ^ 2 + 1 / (↑n + 1)))) a ≤ (fun n => ENNReal.ofReal (ψ x ^ 2 / (‖r x‖ ^ 2 + 1 / (↑n + 1)))) b
    · dsimp only; /-> ⊢ ENNReal.ofReal (ψ x ^ 2 / (‖r x‖ ^ 2 + 1 / (↑a + 1))) ≤ ENNReal.ofReal (ψ x ^ 2 / (‖r x‖ ^ 2 + 1 / (↑b + 1))) -/ gcongr
    --> x : E;  z : r x ≠ 0
    --> ⊢ Filter.Tendsto (fun n => ENNReal.ofReal (ψ x ^ 2 / (‖r x‖ ^ 2 + 1 / (↑n + 1)))) Filter.atTop (nhds (ENNReal.ofReal (1 / ‖r x‖ ^ 2 * ψ x ^ 2)))
    · apply ENNReal.tendsto_ofReal
      --> ⊢ Filter.Tendsto (fun a => ψ x ^ 2 / (‖r x‖ ^ 2 + 1 / (↑a + 1))) Filter.atTop (nhds (1 / ‖r x‖ ^ 2 * ψ x ^ 2))
      rw [one_div_mul_eq_div]
      --> ⊢ Filter.Tendsto (fun a => ψ x ^ 2 / (‖r x‖ ^ 2 + 1 / (↑a + 1))) Filter.atTop (nhds (ψ x ^ 2 / ‖r x‖ ^ 2))
      exact tendsto_const_nhds.div (by simpa using (tendsto_one_div_add_atTop_nhds_zero_nat (𝕜 := ℝ)).const_add (‖r x‖^2)) (by simpa)
    --> n : ℕ  ⊢ ∫⁻ (x : E), ENNReal.ofReal (ψ x ^ 2 / (‖r x‖ ^ 2 + 1 / (↑n + 1))) ≤ …
    · rw [← ofReal_integral_eq_lintegral_ofReal (I n) (.of_forall fun x => by positivity)]
      --> ⊢ ENNReal.ofReal (∫ (x : E), ψ x ^ 2 / (‖r x‖ ^ 2 + 1 / (↑n + 1))) ≤ …
      exact ENNReal.ofReal_le_ofReal (hardy0 h r c v hr (by positivity))
  refine ⟨⟨m, (hasFiniteIntegral_iff_ofReal n).2 (this.trans_lt ENNReal.ofReal_lt_top)⟩, ?_⟩
  --> ⊢ ∫ (x : E), 1 / ‖r x‖ ^ 2 * ψ x ^ 2 ≤ 4 * ∑ k, ∫ (x : E), (fderiv ℝ ψ x) (v k) ^ 2
  rw [integral_eq_lintegral_of_nonneg_ae n m]; /-> ⊢ (∫⁻ (a : E), ENNReal.ofReal (1 / ‖r a‖ ^ 2 * ψ a ^ 2)).toReal ≤ 4 * ∑ k, ∫ (x : E), (fderiv ℝ ψ x) (v k) ^ 2 -/ exact ENNReal.toReal_le_of_le_ofReal (by positivity) this
lemma ae_ne (L : E →ₗ[ℝ] Space) (s : Function.Surjective L) (a : Space) : ∀ᵐ x, L x - a ≠ 0 := by
  simp only [sub_ne_zero]
  exact (ae_comp_linearMap_mem_iff L volume volume s (measurableSet_singleton a).compl).2 (Measure.ae_ne _ a)
end
structure Jet (f : NS Space) (d : Fin 3 → NS Space) : Prop where
  c : Continuous f.f
  e : ∀ k, Continuous (d k).f
  l : ∀ k x, HasLineDerivAt ℝ f.f ((d k).f x) x (ee k)
lemma Jet.add {f g d e} (h : Jet f d) (k : Jet g e) : Jet (f+g) fun k => d k + e k :=
  ⟨h.c.add k.c, fun i => (h.e i).add (k.e i), fun i x => HasDerivAt.add (h.l i x) (k.l i x)⟩
lemma Jet.smul {f d} (h : Jet f d) (c : ℝ) : Jet (c • f) fun k => c • d k :=
  ⟨continuous_const.mul h.c, fun i => continuous_const.mul (h.e i), fun i x => HasDerivAt.const_mul c (h.l i x)⟩
lemma Jet.sum {ι} (s : Finset ι) {f : ι → NS Space} {d : ι → _} (h : ∀ i, Jet (f i) (d i)) (c : ι → ℝ) : Jet (∑ i ∈ s, c i • f i) fun k => ∑ i ∈ s, c i • d i k := by
  classical
  induction s using Finset.induction with
  --> ⊢ Jet (∑ i ∈ ∅, c i • f i) fun k => ∑ i ∈ ∅, c i • d i k
  | empty => exact ⟨continuous_const, fun _ => continuous_const, fun _ _ => hasDerivAt_const _ (0:ℝ)⟩
  --> a : ι;  n : a ∉ s;  k : Jet (∑ i ∈ s, c i • f i) fun k => ∑ i ∈ s, c i • d i k
  --> ⊢ Jet (∑ i ∈ insert a s, c i • f i) fun k => ∑ i ∈ insert a s, c i • d i k
  | insert a s n k => simpa only [sum_insert n] using ((h a).smul _).add k
lemma bd_gauss {A : Type} [MeasureSpace A] {a : ℝ} (h : 0 ≤ a) {r : A → ℝ} (m : Measurable r) : Bd fun x => exp (-a * r x^2) :=
  ⟨by fun_prop, 1, fun x => by simp; /-> ⊢ 0 ≤ a * r x ^ 2 -/ positivity⟩
end
end
section
open MeasureTheory Finset Real
noncomputable section
section
variable {X : Type} [MeasureSpace X] [SigmaFinite (volume : Measure X)]
def Anti (F : List X → ℝ) := ∀ l x y m, F (l ++ x :: y :: m) = - F (l ++ y :: x :: m)
lemma Anti.t {F : List X → ℝ} (h : Anti F) (x) : Anti fun l => F (x :: l) := fun l => h (x :: l)
lemma Anti.h {F : List X → ℝ} (h : Anti F) (x y m) : F (x :: y :: m) = - F (y :: x :: m) := h [] x y m
def cr0 (f : X → ℝ) : (List X → ℝ) → List X → ℝ
  | _, [] => 0
  | F, x :: l => f x * F l - cr0 f (fun m => F (x :: m)) l
lemma cr0_lin (f : X → ℝ) (l) : ∀ (F G : List X → ℝ), cr0 f (fun m => F m + G m) l = cr0 f F l + cr0 f G l := by
  induction l <;> intros <;> simp [cr0, *]; /-> head✝ : X;  tail_ih✝ : ∀ (F G : List X → ℝ), cr0 f (fun m => F m + G m) tail✝ = cr0 f F tail✝ + cr0 f G tail✝;  F✝ G✝ : List X → ℝ  ⊢ f head✝ * (F✝ tail✝ + G✝ tail✝) - (cr0 f (fun m => F✝ (head✝ :: m)) tail✝ + cr0 f (fun m => G✝ (head✝ :: m)) tail✝) = f head✝ * F✝ tail✝ - cr0 f (fun m => F✝ (head✝ :: m)) tail✝ + (f head✝ * G✝ tail✝ - cr0 f (fun m => G✝ (head✝ :: m)) tail✝) -/ ring
lemma cr0_mul (f : X → ℝ) (c : ℝ) (l) : ∀ (F : List X → ℝ), cr0 f (fun m => c * F m) l = c * cr0 f F l := by
  induction l <;> intros <;> simp [cr0, *]; /-> head✝ : X;  tail_ih✝ : ∀ (F : List X → ℝ), cr0 f (fun m => c * F m) tail✝ = c * cr0 f F tail✝;  F✝ : List X → ℝ  ⊢ f head✝ * (c * F✝ tail✝) - c * cr0 f (fun m => F✝ (head✝ :: m)) tail✝ = c * (f head✝ * F✝ tail✝ - cr0 f (fun m => F✝ (head✝ :: m)) tail✝) -/ ring
lemma cr0_neg (f : X → ℝ) (l) (F : List X → ℝ) : cr0 f (fun m => - F m) l = - cr0 f F l := by
  simpa using cr0_mul f (-1) l F
lemma cr0_fn (f : X → ℝ) (n) : ∀ (F) (x : Fin (n+1) → X), cr0 f F (.ofFn x) = ∑ i : Fin (n+1), (-1)^i.1 * (f (x i) * F (.ofFn fun j => x (i.succAbove j))) := by
  induction n with
  --> ⊢ ∀ (F : List X → ℝ) (x : Fin (0 + 1) → X), …
  | zero => simp [cr0]
  --> h : ∀ (F : List X → ℝ) (x : Fin (n + 1) → X), cr0 f F (List.ofFn x) = ∑ i, (-1) ^ ↑i * (f (x i) * F (List.ofFn fun j => x (i.succAbove j)))
  --> ⊢ ∀ (F : List X → ℝ) (x : Fin (n + 1 + 1) → X), …
  | succ n h => intro F x; rw [List.ofFn_succ, cr0, h, Fin.sum_univ_succ (n := n+1)]; /-> F : List X → ℝ;  x : Fin (n + 1 + 1) → X  ⊢ f (x 0) * F (List.ofFn fun i => x i.succ) - ∑ i, (-1) ^ ↑i * (f (x i.succ) * F (x 0 :: List.ofFn fun j => x (i.succAbove j).succ)) = (-1) ^ ↑0 * (f (x 0) * F (List.ofFn fun j => x (Fin.succAbove 0 j))) + ∑ i, (-1) ^ ↑i.succ * (f (x i.succ) * F (List.ofFn fun j => x (i.succ.succAbove j))) -/ simp [pow_succ, sub_eq_add_neg]
lemma Anti.fn (n) : ∀ {F : List X → ℝ} (h : Anti F) (x : Fin (n+1) → X) (i : Fin (n+1)), F (x i :: .ofFn fun j => x (i.succAbove j)) = (-1)^i.1 * F (.ofFn x) := by
  induction n with
  | zero => simp
  | succ n k =>
    intro F h x i
    cases i using Fin.cases with
    | zero => simp
    | succ i => have := k (h.t (x 0)) (fun j => x j.succ) i; rw [List.ofFn_succ, h.h]; simp [pow_succ, this]
lemma Anti.cr (f : X → ℝ) {F : List X → ℝ} (h : Anti F) : Anti (cr0 f F) := by
  intro l x y m
  --> l : List X;  x y : X;  m : List X  ⊢ cr0 f F (l ++ x :: y :: m) = -cr0 f F (l ++ y :: x :: m)
  induction l generalizing F with
  --> ⊢ cr0 f F ([] ++ x :: y :: m) = -cr0 f F ([] ++ y :: x :: m)
  | nil => simp only [List.nil_append, cr0, h.h x y, cr0_neg]; /-> ⊢ f x * F (y :: m) - (f y * F (x :: m) - -cr0 f (fun m => F (y :: x :: m)) m) = -(f y * F (x :: m) - (f x * F (y :: m) - cr0 f (fun m => F (y :: x :: m)) m)) -/ ring
  --> z : X;  k : ∀ {F : List X → ℝ}, Anti F → cr0 f F (l ++ x :: y :: m) = -cr0 f F (l ++ y :: x :: m)
  --> ⊢ cr0 f F (z :: l ++ x :: y :: m) = -cr0 f F (z :: l ++ y :: x :: m)
  | cons z l k => simp only [List.cons_append, cr0]; rw [k (h.t z), h]; /-> ⊢ f z * -F (l ++ y :: x :: m) - -cr0 f (fun l => F (z :: l)) (l ++ y :: x :: m) = -(f z * F (l ++ y :: x :: m) - cr0 f (fun m => F (z :: m)) (l ++ y :: x :: m)) -/ ring
variable (X) in
def FK' : Submodule ℝ (List X → ℝ) where
  carrier := {F | Anti F ∧ ∀ n, Nice fun x : Fin n → X => F (.ofFn x)}
  add_mem' h k := ⟨fun l x y m => by simp [h.1 l x y, k.1 l x y, add_comm], fun n => (h.2 n).add (k.2 n)⟩
  zero_mem' := ⟨by simp [Anti], fun _ => Nice.zero⟩
  smul_mem' c _ h := ⟨fun l x y m => by simp [h.1 l x y], fun n => (h.2 n).cm c⟩
variable (X) in
def FK : Type := FK' X
instance : AddCommGroup (FK X) := inferInstanceAs (AddCommGroup (FK' X))
instance : Module ℝ (FK X) := inferInstanceAs (Module ℝ (FK' X))
def FK.f (F : FK X) : List X → ℝ := Subtype.val F
def FK.mk (F : List X → ℝ) (a : Anti F) (n : ∀ n, Nice fun x : Fin n → X => F (.ofFn x)) : FK X := ⟨F, a, n⟩
@[simp] lemma FK.mk_f (F : List X → ℝ) (a n) : (FK.mk F a n).f = F := rfl
lemma FK.a (F : FK X) : Anti F.f := (Subtype.property F).1
lemma FK.n (F : FK X) (n) : Nice fun x : Fin n → X => F.f (.ofFn x) := (Subtype.property F).2 n
@[simp] lemma FK.add_f (F G : FK X) : (F+G).f = fun l => F.f l + G.f l := rfl
@[simp] lemma FK.smul_f (c : ℝ) (F : FK X) : (c • F).f = fun l => c * F.f l := rfl
@[ext] lemma FK.ext {F G : FK X} (h : ∀ x, F.f x = G.f x) : F = G := Subtype.ext (funext h)
def lv (n) : FK X →ₗ[ℝ] NS (Fin n → X) := ⟨⟨fun F => .mk _ (F.n n), fun _ _ => rfl⟩, fun _ _ => rfl⟩
@[simp] lemma lv_f (n) (F : FK X) (x) : (lv n F).f x = F.f (.ofFn x) := rfl
lemma FK.b1 (F : FK X) (l) : Bd fun x => F.f (x :: l) := by
  simpa using ((F.n _).comp (mp_cons l.length)).b.comp (e := fun x : X => (x, l.get)) (by fun_prop)
lemma FK.b2 (F : FK X) (l) : Bd fun x : X × X => F.f (x.1 :: x.2 :: l) := by
  simpa using ((F.n _).comp (mp_cons2 l.length)).b.comp (e := fun x : X × X => (x, l.get)) (by fun_prop)
def an (f : NS X) : FK X →ₗ[ℝ] FK X where
  toFun F := .mk (fun l => ∫ x, f.f x * F.f (x :: l))
    (fun l x y m => by rw [← integral_neg]; dsimp only; congr 1; ext z; have := F.a.t z l x y m; simp only at this; rw [this]; /-> z : X;  this : F.f (z :: (l ++ x :: y :: m)) = -F.f (z :: (l ++ y :: x :: m))  ⊢ f.f z * -F.f (z :: (l ++ y :: x :: m)) = -(f.f z * F.f (z :: (l ++ y :: x :: m))) -/ ring)
    (fun n => by simpa using f.n.con ((F.n _).comp (mp_cons n)))
  map_add' F G := by ext l; simp [mul_add]; /-> l : List X  ⊢ ∫ (x : X), f.f x * F.f (x :: l) + f.f x * G.f (x :: l) = (FK.mk (fun l => ∫ (x : X), f.f x * F.f (x :: l)) ⋯ ⋯).f l + (FK.mk (fun l => ∫ (x : X), f.f x * G.f (x :: l)) ⋯ ⋯).f l -/ exact integral_add (f.n.bd (F.b1 l)).i (f.n.bd (G.b1 l)).i
  map_smul' c F := by ext l; simp [mul_left_comm _ c, integral_const_mul]; /-> l : List X  ⊢ ∫ (a : X), f.f a * F.f (a :: l) = (FK.mk (fun l => ∫ (x : X), f.f x * F.f (x :: l)) ⋯ ⋯).f l ∨ c = 0 -/ exact .inl rfl
lemma an_f (f : NS X) (F) : (an f F).f = fun l => ∫ x, f.f x * F.f (x :: l) := rfl
def cr (f : NS X) : FK X →ₗ[ℝ] FK X where
  toFun F := .mk (cr0 f.f F.f) (F.a.cr _) (fun n => by
    --> ⊢ Nice fun x => cr0 f.f F.f (List.ofFn x)
    cases n with
    | zero => simpa [cr0] using Nice.zero
    | succ n => simp only [cr0_fn]; /-> ⊢ Nice fun x => ∑ i, (-1) ^ ↑i * (f.f (x i) * F.f (List.ofFn fun j => x (i.succAbove j))) -/ exact .sum _ fun i => ((f.n.tens (F.n n)).comp (mp_rem i)).cm _)
  map_add' F G := by ext l; /-> l : List X  ⊢ (FK.mk (cr0 f.f (F + G).f) ⋯ ⋯).f l = (FK.mk (cr0 f.f F.f) ⋯ ⋯ + FK.mk (cr0 f.f G.f) ⋯ ⋯).f l -/ simp [cr0_lin]
  map_smul' c F := by ext l; /-> l : List X  ⊢ (FK.mk (cr0 f.f (c • F).f) ⋯ ⋯).f l = ((RingHom.id ℝ) c • FK.mk (cr0 f.f F.f) ⋯ ⋯).f l -/ simp [cr0_mul]
lemma cr_f (f : NS X) (F) : (cr f F).f = cr0 f.f F.f := rfl
lemma an_an (f g : NS X) (F) : an f (an g F) = - an g (an f F) := by
  ext l; show _ = - FK.f _ l
  --> l : List X  ⊢ ((an f) ((an g) F)).f l = -((an g) ((an f) F)).f l
  simp only [an_f, ← integral_const_mul, ← integral_neg]
  --> ⊢ ∫ (x : X) (a : X), f.f x * (g.f a * F.f (a :: x :: l)) = ∫ (a : X) (a_1 : X), -(g.f a * (f.f a_1 * F.f (a_1 :: a :: l)))
  rw [integral_integral_swap]
  --> ⊢ ∫ (y : X) (x : X), f.f x * (g.f y * F.f (y :: x :: l)) = …
  · congr! 4; rw [F.a.h]; /-> x✝¹ x✝ : X  ⊢ f.f x✝ * (g.f x✝¹ * -F.f (x✝ :: x✝¹ :: l)) = -(g.f x✝¹ * (f.f x✝ * F.f (x✝ :: x✝¹ :: l))) -/ ring
  --> ⊢ Integrable (Function.uncurry fun x a => f.f x * (g.f a * F.f (a :: x :: l))) (volume.prod volume)
  · exact (((f.n.tens g.n).bd ((F.b2 l).comp measurable_swap)).cg fun x => mul_assoc _ _ _).i
lemma cr0_int (g : X → ℝ) (l) : ∀ (F : X → List X → ℝ), (∀ m, Integrable fun x => F x m) →
    Integrable (fun x => cr0 g (F x) l) ∧ ∫ x, cr0 g (F x) l = cr0 g (fun m => ∫ x, F x m) l := by
  induction l with
  --> ⊢ ∀ (F : X → List X → ℝ), … → Integrable (fun x => cr0 g (F x) []) volume ∧ ∫ (x : X), cr0 g (F x) [] = cr0 g (fun m => ∫ (x : X), F x m) []
  | nil => simp [cr0]
  | cons y l k =>
    --> y : X
    --> k : ∀ (F : X → List X → ℝ), (∀ (m : List X), Integrable (fun x => F x m) volume) → Integrable (fun x => cr0 g (F x) l) volume ∧ ∫ (x : X), cr0 g (F x) l = cr0 g (fun m => ∫ (x : X), F x m) l
    --> ⊢ ∀ (F : X → List X → ℝ), … → Integrable (fun x => cr0 g (F x) (y :: l)) volume ∧ ∫ (x : X), cr0 g (F x) (y :: l) = cr0 g (fun m => ∫ (x : X), F x m) (y :: l)
    intro F h; obtain ⟨a, b⟩ := k (fun x m => F x (y :: m)) fun m => h _
    --> F : X → List X → ℝ;  h : ∀ (m : List X), Integrable (fun x => F x m) volume
    --> a : Integrable (fun x => cr0 g (fun m => F x (y :: m)) l) volume
    --> b : ∫ (x : X), cr0 g (fun m => F x (y :: m)) l = cr0 g (fun m => ∫ (x : X), F x (y :: m)) l
    simp only [cr0]; /-> ⊢ Integrable (fun x => g y * F x l - cr0 g (fun m => F x (y :: m)) l) volume ∧ ∫ (x : X), g y * F x l - cr0 g (fun m => F x (y :: m)) l = (g y * ∫ (x : X), F x l) - cr0 g (fun m => ∫ (x : X), F x (y :: m)) l -/ exact ⟨((h l).const_mul _).sub a, by rw [integral_sub ((h l).const_mul _) a, b, integral_const_mul]⟩
lemma an_cr (f g : NS X) (F) : an f (cr g F) = ip f g • F - cr g (an f F) := by
  ext l; show _ = _ * F.f l - FK.f _ l
  --> l : List X  ⊢ ((an f) ((cr g) F)).f l = (ip f) g * F.f l - ((cr g) ((an f) F)).f l
  obtain ⟨a, b⟩ := cr0_int g.f l (fun x m => f.f x * F.f (x :: m)) fun m => (f.n.bd (F.b1 m)).i
  --> a : Integrable (fun x => cr0 g.f (fun m => f.f x * F.f (x :: m)) l) volume
  --> b : ∫ (x : X), cr0 g.f (fun m => f.f x * F.f (x :: m)) l = cr0 g.f (fun m => ∫ (x : X), f.f x * F.f (x :: m)) l
  simp only [cr0_mul] at a b
  --> a : Integrable (fun x => f.f x * cr0 g.f (fun m => F.f (x :: m)) l) volume
  --> b : ∫ (x : X), f.f x * cr0 g.f (fun m => F.f (x :: m)) l = cr0 g.f (fun m => ∫ (x : X), f.f x * F.f (x :: m)) l
  simp only [an_f, cr_f, cr0, mul_sub, ← mul_assoc]
  --> ⊢ ∫ (x : X), f.f x * g.f x * F.f l - f.f x * cr0 g.f (fun m => F.f (x :: m)) l = (ip f) g * F.f l - cr0 g.f (fun l => ∫ (x : X), f.f x * F.f (x :: l)) l
  rw [integral_sub ((f.n.mul g.n).i.mul_const _) a, b, integral_mul_const, ip_eq]
def fp (n : ℕ) : BF (FK X) := (n.factorial : ℝ)⁻¹ • ip.compl₁₂ (lv n) (lv n)
lemma fp_eq (n) (F G : FK X) : fp n F G = (n.factorial : ℝ)⁻¹ * ip (lv n F) (lv n G) := rfl
lemma fp_comm (n) (F G : FK X) : fp n F G = fp n G F := by simp [fp_eq, ip_comm]
lemma fp_nn (n) (F : FK X) : 0 ≤ fp n F F := mul_nonneg (by positivity) (ip_nn _)
lemma lv_an (n) (f : NS X) (F) : lv n (an f F) = con (pull (mp_cons n) (lv (n+1) F)) f := by
  ext; /-> x✝ : Fin n → X  ⊢ ((lv n) ((an f) F)).f x✝ = ((con ((pull ⋯) ((lv (n + 1)) F))) f).f x✝ -/ simp [an_f, con_f]
lemma cr_l (n) (f : NS X) (F G) : fp (n+1) (cr f F) G = fp n F (an f G) := by
  have : ip (lv (n+1) (cr f F)) (lv (n+1) G) = ∑ i : Fin (n+1), ip (lv n F) (lv n (an f G)) := by
    rw [lv_an, ← con_adj, ip_eq, ip_eq]
    --> ⊢ ∫ (x : Fin (n + 1) → X), ((lv (n + 1)) ((cr f) F)).f x * ((lv (n + 1)) G).f x = ∑ i, ∫ (x : X × (Fin n → X)), ((tn f) ((lv n) F)).f x * ((pull ⋯) ((lv (n + 1)) G)).f x
    have N := (tn f (lv n F)).n.mul (pull (mp_cons n) (lv (n+1) G)).n
    --> N : Nice fun x => ((tn f) ((lv n) F)).f x * ((pull ⋯) ((lv (n + 1)) G)).f x
    rw [← sum_congr rfl fun i _ => mp_int (mp_rem i) N.b.m, ← integral_finset_sum _ fun i _ => (N.comp (mp_rem i)).i]
    --> ⊢ … = ∫ (a : Fin (n + 1) → X), ∑ i, ((tn f) ((lv n) F)).f (a i, fun j => a (i.succAbove j)) * ((pull ⋯) ((lv (n + 1)) G)).f (a i, fun j => a (i.succAbove j))
    simp only [lv_f, cr_f, cr0_fn, sum_mul, tn_f, pull_f, List.ofFn_cons, G.a.fn]; congr! 3; /-> x✝¹ : Fin (n + 1) → X;  x✝ : Fin (n + 1);  a✝ : x✝ ∈ univ  ⊢ (-1) ^ ↑x✝ * (f.f (x✝¹ x✝) * F.f (List.ofFn fun j => x✝¹ (x✝.succAbove j))) * G.f (List.ofFn x✝¹) = f.f (x✝¹ x✝) * F.f (List.ofFn fun j => x✝¹ (x✝.succAbove j)) * ((-1) ^ ↑x✝ * G.f (List.ofFn x✝¹)) -/ ring
  simp [fp_eq, this, Nat.factorial_succ]; /-> ⊢ (↑n.factorial)⁻¹ * (↑n + 1)⁻¹ * ((↑n + 1) * (ip ((lv n) F)) ((lv n) ((an f) G))) = (↑n.factorial)⁻¹ * (ip ((lv n) F)) ((lv n) ((an f) G)) -/ field_simp
lemma cr_r (n) (f : NS X) (F G) : fp (n+1) G (cr f F) = fp n (an f G) F := by rw [fp_comm, cr_l, fp_comm]
lemma cr_cr (n) (f g : NS X) (F G) : fp (n+2) (cr f F) (cr g G) = ip f g * fp (n+1) F G - fp n (an g F) (an f G) := by
  rw [cr_l, an_cr]; /-> ⊢ ((fp (n + 1)) F) ((ip f) g • G - (cr g) ((an f) G)) = … -/ simp [cr_r]
lemma bessel {ι : Type} [Fintype ι] [DecidableEq ι] (o : ι → NS X) (ho : ∀ i j, ip (o i) (o j) = if i = j then 1 else 0) (n) (F) :
    ∑ i, fp n (an (o i) F) (an (o i) F) ≤ (n+1) * fp (n+1) F F := by
  simp only [fp_eq, lv_an, ← mul_sum]
  --> ⊢ (↑n.factorial)⁻¹ * ∑ i, (ip ((con ((pull ⋯) ((lv (n + 1)) F))) (o i))) ((con ((pull ⋯) ((lv (n + 1)) F))) (o i)) ≤ (↑n + 1) * ((↑(n + 1).factorial)⁻¹ * (ip ((lv (n + 1)) F)) ((lv (n + 1)) F))
  have e : ip (lv (n+1) F) (lv (n+1) F) = ip (pull (mp_cons n) (lv (n+1) F)) (pull (mp_cons n) (lv (n+1) F)) := by
    rw [ip_sq, ip_sq]; /-> ⊢ ∫ (x : Fin (n + 1) → X), ((lv (n + 1)) F).f x ^ 2 = ∫ (x : X × (Fin n → X)), ((pull ⋯) ((lv (n + 1)) F)).f x ^ 2 -/ exact (mp_int (mp_cons n) (NS.n _).sq.b.m).symm
  rw [e]; generalize pull (mp_cons n) (lv (n+1) F) = G
  --> G : NS (X × (Fin n → X))
  --> ⊢ (↑n.factorial)⁻¹ * ∑ i, (ip ((con G) (o i))) ((con G) (o i)) ≤ (↑n + 1) * ((↑(n + 1).factorial)⁻¹ * (ip G) G)
  have := ip_nn (G - ∑ i, tn (o i) (con G (o i)))
  --> this : 0 ≤ (ip (G - ∑ i, (tn (o i)) ((con G) (o i)))) (G - ∑ i, (tn (o i)) ((con G) (o i)))
  simp [ip_comm G (tn _ _), con_adj G, ip_tn, ho] at this
  --> this : ∑ x, (ip ((con G) (o x))) ((con G) (o x)) ≤ (ip G) G
  simp only [Nat.factorial_succ]; push_cast; field_simp; /-> ⊢ ∑ i, (ip ((con G) (o i))) ((con G) (o i)) ≤ (ip G) G -/ exact this
lemma fp_zero (F : FK X) : fp 0 F F = F.f [] ^ 2 := by
  simp [fp_eq, ip_sq, Measure.real, volume_pi]
lemma an_le (n) (f : NS X) (F) : fp n (an f F) (an f F) ≤ ip f f * fp (n+1) F F := by
  have := fp_nn (n+2) (cr f F); rw [cr_cr] at this; /-> this : 0 ≤ (ip f) f * ((fp (n + 1)) F) F - ((fp n) ((an f) F)) ((an f) F) -/ linarith
lemma an_self (f : NS X) (F) : an f (an f F) = 0 := by
  have := an_an f f F
  --> this : (an f) ((an f) F) = -(an f) ((an f) F)
  linear_combination (norm := module) (1/2:ℝ) • this
section
variable {ι : Type} [DecidableEq ι] (o : ι → NS X) (ho : ∀ i j, ip (o i) (o j) = if i = j then 1 else 0)
def nu (i : ι) : FK X →ₗ[ℝ] FK X := cr (o i) ∘ₗ an (o i)
lemma cr0_cr0 (f g : X → ℝ) (l) : ∀ F, cr0 f (cr0 g F) l = - cr0 g (cr0 f F) l := by
  induction l with
  --> ⊢ ∀ (F : List X → ℝ), cr0 f (cr0 g F) [] = -cr0 g (cr0 f F) []
  | nil => simp [cr0]
  --> x : X;  h : ∀ (F : List X → ℝ), cr0 f (cr0 g F) l = -cr0 g (cr0 f F) l
  --> ⊢ ∀ (F : List X → ℝ), cr0 f (cr0 g F) (x :: l) = -cr0 g (cr0 f F) (x :: l)
  | cons x l h => intro F; simp only [cr0, sub_eq_add_neg, cr0_lin, cr0_mul, cr0_neg]; /-> F : List X → ℝ  ⊢ f x * cr0 g F l + -(g x * cr0 f F l + -cr0 f (cr0 g fun m => F (x :: m)) l) = -(g x * cr0 f F l + -(f x * cr0 g F l + -cr0 g (cr0 f fun m => F (x :: m)) l)) -/ linear_combination h fun m => F (x :: m)
lemma nu_r (n i F G) : fp (n+1) F (nu o i G) = fp n (an (o i) F) (an (o i) G) := cr_r _ _ _ _
lemma nu_s (n i F G) : fp (n+1) (nu o i F) G = fp (n+1) F (nu o i G) := by simp [nu, cr_l, cr_r]
include ho
lemma an_nu {i j} (h : i ≠ j) (F) : an (o i) (nu o j F) = nu o j (an (o i) F) := by
  simp [nu, an_cr, ho, h, an_an (o i) (o j)]
lemma nu_i (i F) : nu o i (nu o i F) = nu o i F := by simp [nu, an_cr, ho, an_self]
lemma nu_c (i j F) : nu o i (nu o j F) = nu o j (nu o i F) := by
  by_cases h : i = j; /-> h : i = j -/ · rw [h]
  --> h : ¬i = j
  have : ∀ G, cr (o i) (cr (o j) G) = - cr (o j) (cr (o i) G) := fun G => FK.ext fun l => cr0_cr0 _ _ _ _
  simp [nu, an_cr, ho, h, Ne.symm h, this, an_an (o i) (o j)]
lemma nu_int (s : Finset ι) : ∀ (F) (k : ℤ), 0 ≤ k*(k+1) * fp 6 F F - (2*k+1) * ∑ i ∈ s, fp 6 F (nu o i F) + ∑ i ∈ s, ∑ j ∈ s, fp 6 F (nu o i (nu o j F)) := by
  induction s using Finset.induction with
  | empty =>
    --> ⊢ ∀ (F : FK X) (k : ℤ), 0 ≤ ↑k * (↑k + 1) * ((fp 6) F) F - (2 * ↑k + 1) * ∑ i ∈ ∅, ((fp 6) F) ((nu o i) F) + ∑ i ∈ ∅, ∑ j ∈ ∅, ((fp 6) F) ((nu o i) ((nu o j) F))
    intro F k; simp; refine mul_nonneg ?_ (fp_nn _ _); norm_cast
    --> F : FK X;  k : ℤ  ⊢ 0 ≤ k * (k + 1)
    rcases le_or_gt 0 k with h | h <;> nlinarith
  | insert a s n h =>
    --> a : ι;  n : a ∉ s
    --> h : ∀ (F : FK X) (k : ℤ), 0 ≤ ↑k * (↑k + 1) * ((fp 6) F) F - (2 * ↑k + 1) * ∑ i ∈ s, ((fp 6) F) ((nu o i) F) + ∑ i ∈ s, ∑ j ∈ s, ((fp 6) F) ((nu o i) ((nu o j) F))
    --> ⊢ ∀ (F : FK X) (k : ℤ), 0 ≤ ↑k * (↑k + 1) * ((fp 6) F) F - (2 * ↑k + 1) * ∑ i ∈ insert a s, ((fp 6) F) ((nu o i) F) + ∑ i ∈ insert a s, ∑ j ∈ insert a s, ((fp 6) F) ((nu o i) ((nu o j) F))
    intro F k
    --> F : FK X;  k : ℤ
    have x := h (nu o a F) (k-1); have y := h (F - nu o a F) k
    --> x : 0 ≤ ↑(k - 1) * (↑(k - 1) + 1) * ((fp 6) ((nu o a) F)) ((nu o a) F) - (2 * ↑(k - 1) + 1) * ∑ i ∈ s, ((fp 6) ((nu o a) F)) ((nu o i) ((nu o a) F)) + ∑ i ∈ s, ∑ j ∈ s, ((fp 6) ((nu o a) F)) ((nu o i) ((nu o j) ((nu o a) F)))
    --> y : 0 ≤ ↑k * (↑k + 1) * ((fp 6) (F - (nu o a) F)) (F - (nu o a) F) - (2 * ↑k + 1) * ∑ i ∈ s, ((fp 6) (F - (nu o a) F)) ((nu o i) (F - (nu o a) F)) + ∑ i ∈ s, ∑ j ∈ s, ((fp 6) (F - (nu o a) F)) ((nu o i) ((nu o j) (F - (nu o a) F)))
    have c := fun j => nu_c o ho a j
    --> c : ∀ (j : ι) (F : FK X), (nu o a) ((nu o j) F) = (nu o j) ((nu o a) F)
    have d : ∀ i j G, nu o a (nu o i (nu o j G)) = nu o i (nu o j (nu o a G)) := by intros; /-> ⊢ (nu o a) ((nu o i✝) ((nu o j✝) G✝)) = (nu o i✝) ((nu o j✝) ((nu o a) G✝)) -/ rw [c, c]
    have e : ∀ i G, fp 6 F (nu o a (nu o i G)) = fp 6 F (nu o i (nu o a G)) := by intros; /-> ⊢ ((fp 6) F) ((nu o a) ((nu o i✝) G✝)) = ((fp 6) F) ((nu o i✝) ((nu o a) G✝)) -/ rw [c]
    have e1 : ∀ i, nu o a (nu o i (nu o a F)) = nu o i (nu o a F) := by intro i; /-> i : ι -/ rw [c, nu_i o ho]
    simp only [sum_insert n, sum_add_distrib, map_sub, LinearMap.sub_apply, nu_s, nu_i o ho, sum_sub_distrib] at x y ⊢
    --> x : 0 ≤ ↑(k - 1) * (↑(k - 1) + 1) * ((fp (5 + 1)) F) ((nu o a) F) - (2 * ↑(k - 1) + 1) * ∑ x ∈ s, ((fp (5 + 1)) F) ((nu o a) ((nu o x) ((nu o a) F))) + ∑ x ∈ s, ∑ x_1 ∈ s, ((fp (5 + 1)) F) ((nu o a) ((nu o x) ((nu o x_1) ((nu o a) F))))
    --> ⊢ 0 ≤ ↑k * (↑k + 1) * ((fp 6) F) F - (2 * ↑k + 1) * (((fp 6) F) ((nu o a) F) + ∑ i ∈ s, ((fp 6) F) ((nu o i) F)) + (((fp 6) F) ((nu o a) F) + ∑ j ∈ s, ((fp 6) F) ((nu o a) ((nu o j) F)) + (∑ x ∈ s, ((fp 6) F) ((nu o x) ((nu o a) F)) + ∑ x ∈ s, ∑ j ∈ s, ((fp 6) F) ((nu o x) ((nu o j) F))))
    simp only [nu_c o ho a, nu_i o ho, sum_sub_distrib] at x y ⊢
    --> x : 0 ≤ … - (2 * ↑(k - 1) + 1) * ∑ x ∈ s, ((fp (5 + 1)) F) ((nu o x) ((nu o a) F)) + ∑ x ∈ s, ∑ x_1 ∈ s, ((fp (5 + 1)) F) …
    --> ⊢ 0 ≤ … + (((fp 6) F) ((nu o a) F) + … + (∑ x ∈ s, ((fp 6) F) ((nu o x) ((nu o a) F)) + …))
    push_cast at x; /-> x : 0 ≤ (↑k - 1) * (↑k - 1 + 1) * ((fp 6) F) ((nu o a) F) - (2 * (↑k - 1) + 1) * ∑ x ∈ s, ((fp 6) F) ((nu o x) ((nu o a) F)) + ∑ x ∈ s, ∑ x_1 ∈ s, ((fp 6) F) … -/ linarith
lemma nu_2 (i j F) : fp 6 F (nu o i (nu o j F)) = (if i = j then fp 5 (an (o i) F) (an (o i) F) else 0) + fp 4 (an (o j) (an (o i) F)) (an (o j) (an (o i) F)) := by
  by_cases h : i = j
  --> h : i = j
  · simp [h, nu_i o ho, nu_r, an_self]
  --> h : ¬i = j
  · simp [h, nu_r, an_nu o ho h]
lemma hunter (a b c d e f F) : fp 6 F (nu o a (nu o b F) + nu o b (nu o c F) + nu o c (nu o d F) - nu o b F - nu o c F + nu o e F + nu o f F - F - F)
    ≤ fp 6 F (nu o a (nu o b (nu o c (nu o d (nu o e (nu o f F)))))) := by
  have h1 := fp_nn 6 ((nu o b * (1 - nu o a) * (1 - nu o c)) F)
  --> h1 : 0 ≤ ((fp 6) ((nu o b * (1 - nu o a) * (1 - nu o c)) F)) ((nu o b * (1 - nu o a) * (1 - nu o c)) F)
  have h2 := fp_nn 6 ((nu o c * (1 - nu o a * nu o b) * (1 - nu o d)) F)
  --> h2 : 0 ≤ ((fp 6) ((nu o c * (1 - nu o a * nu o b) * (1 - nu o d)) F)) ((nu o c * (1 - nu o a * nu o b) * (1 - nu o d)) F)
  have h3 := fp_nn 6 (((1 - nu o a * nu o b * nu o c * nu o d) * (1 - nu o e)) F)
  --> h3 : 0 ≤ ((fp 6) (((1 - nu o a * nu o b * nu o c * nu o d) * (1 - nu o e)) F)) (((1 - nu o a * nu o b * nu o c * nu o d) * (1 - nu o e)) F)
  have h4 := fp_nn 6 (((1 - nu o a * nu o b * nu o c * nu o d * nu o e) * (1 - nu o f)) F)
  --> h4 : 0 ≤ ((fp 6) (((1 - nu o a * nu o b * nu o c * nu o d * nu o e) * (1 - nu o f)) F)) (((1 - nu o a * nu o b * nu o c * nu o d * nu o e) * (1 - nu o f)) F)
  simp only [Module.End.mul_apply, Module.End.one_apply, map_sub, map_add, LinearMap.sub_apply, nu_s] at *
  --> ⊢ ((fp 6) F) ((nu o a) ((nu o b) F)) + ((fp 6) F) ((nu o b) ((nu o c) F)) + ((fp 6) F) ((nu o c) ((nu o d) F)) - ((fp 6) F) ((nu o b) F) - ((fp 6) F) ((nu o c) F) + ((fp 6) F) ((nu o e) F) + ((fp 6) F) ((nu o f) F) - ((fp 6) F) F - ((fp 6) F) F ≤ …
  have C := nu_c o ho
  --> C : ∀ (i j : ι) (F : FK X), (nu o i) ((nu o j) F) = (nu o j) ((nu o i) F)
  simp only [nu_i o ho, C b a, C c a, C d a, C e a, C f a, C c b, C d b, C e b, C f b, C d c, C e c, C f c, C e d, C f d, C f e] at h1 h2 h3 h4
  linarith
end
end
end
end
section
open MeasureTheory Finset Real
noncomputable section
def gp (a b c : ℝ) (l : ℕ) (x : ℝ) : ℝ := x^l * exp (-a*x^2+b*x+c)
lemma gp_mul (a b c l a' b' c' l' x) : gp a b c l x * gp a' b' c' l' x = gp (a+a') (b+b') (c+c') (l+l') x := by
  simp only [gp]; rw [mul_mul_mul_comm, ← exp_add, ← pow_add]; congr 2; /-> ⊢ -a * x ^ 2 + b * x + c + (-a' * x ^ 2 + b' * x + c') = -(a + a') * x ^ 2 + (b + b') * x + (c + c') -/ ring
@[fun_prop] lemma gp_c (a b c l) : Continuous (gp a b c l) := by unfold gp; /-> ⊢ Continuous fun x => x ^ l * rexp (-a * x ^ 2 + b * x + c) -/ fun_prop
lemma gp_n {a} (h : 0 < a) (b c l) : Nice (gp a b c l) := by
  obtain ⟨C, k⟩ : ∃ C, ∀ x, ‖gp a b c l x‖ ≤ exp C * exp (-(a/2)*x^2) := by
    refine ⟨c + (l+|b|)^2/(2*a), fun x => ?_⟩
    --> x : ℝ  ⊢ ‖gp a b c l x‖ ≤ rexp (c + (↑l + |b|) ^ 2 / (2 * a)) * rexp (-(a / 2) * x ^ 2)
    have : |x|^l ≤ exp (l*|x|) := by rw [exp_nat_mul]; gcongr; /-> ⊢ |x| ≤ rexp |x| -/ linarith [add_one_le_exp |x|]
    simp only [gp, norm_mul, norm_pow, norm_eq_abs, abs_exp]; grw [this]; rw [← exp_add, ← exp_add, exp_le_exp]
    --> ⊢ ↑l * |x| + (-a * x ^ 2 + b * x + c) ≤ c + (↑l + |b|) ^ 2 / (2 * a) + -(a / 2) * x ^ 2
    have : (l+|b|)*|x| - a/2*|x|^2 ≤ (l+|b|)^2/(2*a) := by rw [le_div_iff₀ (by positivity)]; /-> ⊢ ((↑l + |b|) * |x| - a / 2 * |x| ^ 2) * (2 * a) ≤ (↑l + |b|) ^ 2 -/ nlinarith [sq_nonneg (l+|b| -a*|x|)]
    rw [sq_abs] at this; /-> this : (↑l + |b|) * |x| - a / 2 * x ^ 2 ≤ (↑l + |b|) ^ 2 / (2 * a) -/ linarith [le_abs_self (b*x), abs_mul b x]
  exact ⟨⟨(gp_c ..).measurable, exp C * 1, fun x => (k x).trans (by gcongr; simp; /-> x : ℝ  ⊢ 0 ≤ a / 2 * x ^ 2 -/ positivity)⟩,
    ((integrable_exp_neg_mul_sq (half_pos h)).const_mul _).mono' (gp_c ..).aestronglyMeasurable (.of_forall k)⟩
def gd (a b c : ℝ) (l : ℕ) (x : ℝ) := l * gp a b c (l-1) x + b * gp a b c l x + (-2*a) * gp a b c (l+1) x
lemma gp_d (a b c l x) : HasDerivAt (gp a b c l) (gd a b c l x) x :=
  ((hasDerivAt_pow l x).fun_mul ((((hasDerivAt_pow 2 x).const_mul (-a)).fun_add ((hasDerivAt_id' x).const_mul b)).add_const c).exp).congr_deriv (by simp [gd, gp]; /-> ⊢ ↑l * x ^ (l - 1) * rexp (-(a * x ^ 2) + b * x + c) + x ^ l * (rexp (-(a * x ^ 2) + b * x + c) * (-(a * (2 * x)) + b)) = ↑l * (x ^ (l - 1) * rexp (-(a * x ^ 2) + b * x + c)) + b * (x ^ l * rexp (-(a * x ^ 2) + b * x + c)) + -(2 * a * (x ^ (l + 1) * rexp (-(a * x ^ 2) + b * x + c))) -/ ring)
lemma gd_n {a} (h : 0 < a) (b c l) : Nice (gd a b c l) := (((gp_n h ..).cm _).add ((gp_n h ..).cm _)).add ((gp_n h ..).cm _)
@[fun_prop] lemma gd_c (a b c l) : Continuous (gd a b c l) := by unfold gd; /-> ⊢ Continuous fun x => ↑l * gp a b c (l - 1) x + b * gp a b c l x + -2 * a * gp a b c (l + 1) x -/ fun_prop
def gdd (a b c : ℝ) (l : ℕ) (x : ℝ) := l * gd a b c (l-1) x + b * gd a b c l x + (-2*a) * gd a b c (l+1) x
lemma gd_d (a b c l x) : HasDerivAt (gd a b c l) (gdd a b c l x) x :=
  (((gp_d ..).const_mul _).add ((gp_d ..).const_mul _)).add ((gp_d ..).const_mul _)
lemma gdd_n {a} (h : 0 < a) (b c l) : Nice (gdd a b c l) := (((gd_n h ..).cm _).add ((gd_n h ..).cm _)).add ((gd_n h ..).cm _)
def mom (u v : ℝ) : ℕ → ℝ
  | 0 => 1
  | 1 => u
  | n+2 => u * mom u v (n+1) + (n+1) * v * mom u v n
lemma gp_int {a} (h : 0 < a) (b c l) : ∫ x, gp a b c l x = √(π/a) * exp (c + b^2/(4*a)) * mom (b/(2*a)) (1/(2*a)) l := by
  have R : ∀ l, ∫ x, gp a b c (l+1) x = ((l * ∫ x, gp a b c (l-1) x) + b * ∫ x, gp a b c l x)/(2*a) := fun l => by
    --> ⊢ ∫ (x : ℝ), gp a b c (l + 1) x = ((↑l * ∫ (x : ℝ), gp a b c (l - 1) x) + b * ∫ (x : ℝ), gp a b c l x) / (2 * a)
    have := integral_eq_zero_of_hasDerivAt_of_integrable (gp_d a b c l) (gd_n h ..).i (gp_n h ..).i
    --> this : ∫ (x : ℝ), gd a b c l x = 0
    have N := fun l k => (gp_n h b c l).cm k
    --> N : ∀ (l : ℕ) (k : ℝ), Nice fun x => k * gp a b c l x
    unfold gd at this
    --> this : ∫ (x : ℝ), ↑l * gp a b c (l - 1) x + b * gp a b c l x + -2 * a * gp a b c (l + 1) x = 0
    rw [integral_add ((N ..).add (N ..)).i (N ..).i, integral_add (N ..).i (N ..).i] at this
    --> this : ((∫ (a_1 : ℝ), ↑l * gp a b c (l - 1) a_1) + ∫ (a_1 : ℝ), b * gp a b c l a_1) + ∫ (a_1 : ℝ), -2 * a * gp a b c (l + 1) a_1 = 0
    simp only [integral_const_mul] at this; rw [eq_div_iff (by positivity)]; /-> this : ((↑l * ∫ (a_1 : ℝ), gp a b c (l - 1) a_1) + b * ∫ (a_1 : ℝ), gp a b c l a_1) + -2 * a * ∫ (a_1 : ℝ), gp a b c (l + 1) a_1 = 0  ⊢ (∫ (x : ℝ), gp a b c (l + 1) x) * (2 * a) = (↑l * ∫ (x : ℝ), gp a b c (l - 1) x) + b * ∫ (x : ℝ), gp a b c l x -/ linarith
  have Z : ∫ x, gp a b c 0 x = √(π/a) * exp (c + b^2/(4*a)) := by
    rw [← integral_gaussian, ← integral_mul_const, ← integral_add_right_eq_self _ (b/(2*a))]
    --> ⊢ ∫ (x : ℝ), gp a b c 0 (x + b / (2 * a)) ∂volume = ∫ (a_1 : ℝ), rexp (-a * a_1 ^ 2) * rexp (c + b ^ 2 / (4 * a))
    simp only [gp, pow_zero, one_mul, ← exp_add]; congr! 3; field_simp; /-> ⊢ ((a * x✝ * 2 + b) * (-(a * x✝ * 2 + b) + b * 2) + a * 2 ^ 2 * c) * 4 = 2 ^ 2 * (-(a ^ 2 * x✝ ^ 2 * 4) + (a * c * 4 + b ^ 2)) -/ ring
  induction l using Nat.twoStepInduction with
  --> ⊢ ∫ (x : ℝ), gp a b c 0 x = √(π / a) * rexp (c + b ^ 2 / (4 * a)) * mom (b / (2 * a)) (1 / (2 * a)) 0
  | zero => simp [mom, Z]
  --> ⊢ ∫ (x : ℝ), gp a b c 1 x = √(π / a) * rexp (c + b ^ 2 / (4 * a)) * mom (b / (2 * a)) (1 / (2 * a)) 1
  | one => rw [R, Z]; simp [mom]; /-> ⊢ b * (√(π / a) * rexp (c + b ^ 2 / (4 * a))) / (2 * a) = √(π / a) * rexp (c + b ^ 2 / (4 * a)) * (b / (2 * a)) -/ ring
  --> n : ℕ
  --> x : ∫ (x : ℝ), gp a b c n x = √(π / a) * rexp (c + b ^ 2 / (4 * a)) * mom (b / (2 * a)) (1 / (2 * a)) n
  --> y : ∫ (x : ℝ), gp a b c (n + 1) x = √(π / a) * rexp (c + b ^ 2 / (4 * a)) * mom (b / (2 * a)) (1 / (2 * a)) (n + 1)
  --> ⊢ ∫ (x : ℝ), gp a b c (n + 2) x = … * mom (b / (2 * a)) (1 / (2 * a)) (n + 2)
  | more n x y => rw [R, Nat.add_sub_cancel, x, y]; simp [mom]; /-> ⊢ ((↑n + 1) * (… * mom (b / (2 * a)) (a⁻¹ * 2⁻¹) n) + b * (√(π / a) * rexp (c + b ^ 2 / (4 * a)) * mom (b / (2 * a)) (a⁻¹ * 2⁻¹) (n + 1))) / (2 * a) = √(π / a) * rexp (c + b ^ 2 / (4 * a)) * (b / (2 * a) * mom (b / (2 * a)) (a⁻¹ * 2⁻¹) (n + 1) + (↑n + 1) * (a⁻¹ * 2⁻¹) * mom (b / (2 * a)) (a⁻¹ * 2⁻¹) n) -/ ring
lemma gp_conv {a t} (h : 0 < a) (ht : 0 ≤ t) (b c l x) : ∫ y, gp a b c l y * exp (-t*(x-y)^2) =
    ∑ k ∈ range (l+1), √(π/(a+t)) * (l.choose k * (t/(a+t))^k * mom (b/(2*(a+t))) (1/(2*(a+t))) (l-k)) * gp (a*t/(a+t)) (b*t/(a+t)) (c+b^2/(4*(a+t))) k x := by
  have p : 0 < a+t := by positivity
  rw [← integral_add_left_eq_self _ (t/(a+t)*x)]
  --> ⊢ ∫ (x_1 : ℝ), gp a b c l (t / (a + t) * x + x_1) * rexp (-t * (x - (t / (a + t) * x + x_1)) ^ 2) ∂volume = …
  have : ∀ y, gp a b c l (t/(a+t)*x+y) * exp (-t*(x-(t/(a+t)*x+y))^2) = ∑ k ∈ range (l+1), (l.choose k * (t/(a+t))^k * x^k) * gp (a+t) b (-(a*t/(a+t))*x^2+b*t/(a+t)*x+c) (l-k) y := fun y => by
    --> y : ℝ
    --> ⊢ gp a b c l (t / (a + t) * x + y) * rexp (-t * (x - (t / (a + t) * x + y)) ^ 2) = ∑ k ∈ range (l + 1), ↑(l.choose k) * (t / (a + t)) ^ k * x ^ k * gp (a + t) b (-(a * t / (a + t)) * x ^ 2 + b * t / (a + t) * x + c) (l - k) y
    simp only [gp]; rw [mul_assoc, ← exp_add, add_pow, sum_mul]; congr! 1; rw [← mul_assoc]; congr 1
    --> a✝ : x✝ ∈ range (l + 1)
    --> ⊢ (t / (a + t) * x) ^ x✝ * y ^ (l - x✝) * ↑(l.choose x✝) = ↑(l.choose x✝) * (t / (a + t)) ^ x✝ * x ^ x✝ * y ^ (l - x✝)
    · rw [mul_pow]; /-> ⊢ (t / (a + t)) ^ x✝ * x ^ x✝ * y ^ (l - x✝) * ↑(l.choose x✝) = … -/ ring
    --> a✝ : x✝ ∈ range (l + 1)
    --> ⊢ rexp (-a * (t / (a + t) * x + y) ^ 2 + b * (t / (a + t) * x + y) + c + -t * (x - (t / (a + t) * x + y)) ^ 2) = rexp (-(a + t) * y ^ 2 + b * y + …)
    · congr 1; field_simp; /-> ⊢ (t * x + (a + t) * y) * (-(a * (t * x + (a + t) * y)) + (a + t) * b) + (a + t) ^ 2 * c + -(t * ((a + t) * x - (t * x + (a + t) * y)) ^ 2) = (a + t) * ((a + t) * y * (-((a + t) * y) + b) + (t * x * (-(a * x) + b) + (a + t) * c)) -/ ring
  simp only [this]; rw [integral_finset_sum _ fun _ _ => ((gp_n p ..).cm _).i]
  --> ⊢ ∑ i ∈ range (l + 1), ∫ (a_1 : ℝ), ↑(l.choose i) * (t / (a + t)) ^ i * x ^ i * gp (a + t) b (-(a * t / (a + t)) * x ^ 2 + b * t / (a + t) * x + c) (l - i) a_1 = …
  congr! 1; rw [integral_const_mul, gp_int p, gp, add_assoc _ c]; /-> a✝ : x✝ ∈ range (l + 1)  ⊢ ↑(l.choose x✝) * (t / (a + t)) ^ x✝ * x ^ x✝ * (√(π / (a + t)) * rexp (… + (c + b ^ 2 / (4 * (a + t)))) * mom (b / (2 * (a + t))) (1 / (2 * (a + t))) (l - x✝)) = √(π / (a + t)) * (↑(l.choose x✝) * (t / (a + t)) ^ x✝ * mom (b / (2 * (a + t))) (1 / (2 * (a + t))) (l - x✝)) * (x ^ x✝ * rexp (-(a * t / (a + t)) * x ^ 2 + b * t / (a + t) * x + (c + b ^ 2 / (4 * (a + t))))) -/ ring
def J1 (t : ℝ) (f g : ℝ → ℝ) := ∫ x, f x * ∫ y, g y * exp (-t*(x-y)^2)
lemma J1_i {t} (ht : 0 ≤ t) {f g : ℝ → ℝ} (hf : Nice f) (hg : Nice g) : Integrable fun p : ℝ × ℝ => f p.1 * (g p.2 * exp (-t*(p.1-p.2)^2)) :=
  (((hf.tens hg).bd (bd_gauss ht (by fun_prop))).cg fun _ => mul_assoc _ _ _).i
def JB {t : ℝ} (ht : 0 ≤ t) : BF (NS ℝ) := tn.compr₂ (WL (bd_gauss ht (r := fun p : ℝ × ℝ => p.1-p.2) (by fun_prop)))
lemma JB_eq {t} (ht : 0 ≤ t) (f g) : JB ht f g = J1 t f.f g.f := by
  simp only [J1, ← integral_const_mul]; rw [← fub' (J1_i ht f.n g.n)]
  --> ⊢ ((JB ht) f) g = ∫ (p : ℝ × ℝ), f.f p.1 * (g.f p.2 * rexp (-t * (p.1 - p.2) ^ 2))
  show ∫ x, _ = _; simp only [tn_f]; congr! 2; /-> x✝ : ℝ × ℝ  ⊢ rexp (-t * (x✝.1 - x✝.2) ^ 2) * (f.f x✝.1 * g.f x✝.2) = f.f x✝.1 * (g.f x✝.2 * rexp (-t * (x✝.1 - x✝.2) ^ 2)) -/ ring
lemma J1_comm {t} (ht : 0 ≤ t) {f g : ℝ → ℝ} (hf : Nice f) (hg : Nice g) : J1 t f g = J1 t g f := by
  simp only [J1, ← integral_const_mul]; rw [integral_integral_swap (J1_i ht hf hg)]; congr! 4; rw [sub_sq_comm]; /-> ⊢ f x✝ * (g x✝¹ * rexp (-t * (x✝¹ - x✝) ^ 2)) = g x✝¹ * (f x✝ * rexp (-t * (x✝¹ - x✝) ^ 2)) -/ ring
lemma J1_gp {a t} (h : 0 < a) (ht : 0 ≤ t) (b c l) {f : ℝ → ℝ} (hf : ∀ b c k, Integrable fun x => f x * gp (a*t/(a+t)) b c k x) : J1 t f (gp a b c l) =
    ∑ k ∈ range (l+1), √(π/(a+t)) * (l.choose k * (t/(a+t))^k * mom (b/(2*(a+t))) (1/(2*(a+t))) (l-k)) * ∫ x, f x * gp (a*t/(a+t)) (b*t/(a+t)) (c+b^2/(4*(a+t))) k x := by
  simp only [J1, gp_conv h ht, mul_sum, mul_left_comm (f _)]
  --> ⊢ ∫ (x : ℝ), ∑ x_1 ∈ range (l + 1), √(π / (a + t)) * (↑(l.choose x_1) * (t / (a + t)) ^ x_1 * mom (b / (2 * (a + t))) (1 / (2 * (a + t))) (l - x_1)) * (f x * gp (a * t / (a + t)) (b * t / (a + t)) (c + b ^ 2 / (4 * (a + t))) x_1 x) = …
  rw [integral_finset_sum _ fun _ _ => (hf ..).const_mul _]; /-> ⊢ ∑ i ∈ range (l + 1), ∫ (a_1 : ℝ), √(π / (a + t)) * (↑(l.choose i) * (t / (a + t)) ^ i * mom (b / (2 * (a + t))) (1 / (2 * (a + t))) (l - i)) * (f a_1 * gp (a * t / (a + t)) (b * t / (a + t)) (c + b ^ 2 / (4 * (a + t))) i a_1) ∂volume = … -/ simp only [integral_const_mul]
def ind (a b : ℝ) : NS ℝ := .mk ((Set.Ioc a b).indicator 1) ⟨⟨measurable_const.indicator measurableSet_Ioc, 1, fun x => by
  --> ⊢ ‖(Set.Ioc a b).indicator 1 x‖ ≤ 1
  simpa using norm_indicator_le_norm_self (s := Set.Ioc a b) (1 : ℝ → ℝ) x⟩, (continuous_const.integrableOn_Ioc).integrable_indicator measurableSet_Ioc⟩
lemma ind_f (a b x) : (ind a b).f x = if a < x ∧ x ≤ b then 1 else 0 := by simp [ind, Set.indicator_apply]
lemma ind_int {a b} (h : a ≤ b) (f : ℝ → ℝ) : ∫ x, (ind a b).f x * f x = ∫ x in a..b, f x := by
  rw [intervalIntegral.integral_of_le h, ← integral_indicator measurableSet_Ioc]; /-> ⊢ ∫ (x : ℝ), (ind a b).f x * f x = ∫ (x : ℝ), (Set.Ioc a b).indicator f x ∂volume -/ simp [ind_f, Set.indicator_apply]
lemma ind_ftc {a b} (h : a ≤ b) {F f : ℝ → ℝ} (d : ∀ x, HasDerivAt F (f x) x) (c : Continuous f) : ∫ x, (ind a b).f x * f x = F b - F a := by
  rw [ind_int h, intervalIntegral.integral_eq_sub_of_hasDerivAt (fun x _ => d x) (c.intervalIntegrable _ _)]
lemma int3 (f : Fin 3 → ℝ → ℝ) : ∫ x : Space, ∏ i, f i (x i) = ∏ i, ∫ x, f i x := by
  rw [← integral_fintype_prod_volume_eq_prod]
  exact (EuclideanSpace.volume_preserving_symm_measurableEquiv_toLp (Fin 3)).integral_comp' (fun x => ∏ i, f i (x i))
def t3 (f : Fin 3 → NS ℝ) : NS Space := .mk (fun x => ∏ i, (f i).f (x i)) ((Nice.pi fun i => (f i).n).comp (PiLp.volume_preserving_ofLp (Fin 3)))
lemma t3_f (f x) : (t3 f).f x = ∏ i, (f i).f (x i) := rfl
lemma ip_t3 (f g) : ip (t3 f) (t3 g) = ∏ i, ip (f i) (g i) := by
  simp only [ip_eq, t3_f, ← prod_mul_distrib]; /-> ⊢ ∫ (x : Space), ∏ x_1, (f x_1).f (x.ofLp x_1) * (g x_1).f (x.ofLp x_1) = ∏ x, ∫ (x_1 : ℝ), (f x).f x_1 * (g x).f x_1 -/ exact int3 fun i x => (f i).f x * (g i).f x
lemma ml_t3 (f g) : ml (t3 f) (t3 g) = t3 fun i => ml (f i) (g i) := by ext; /-> x✝ : Space  ⊢ ((ml (t3 f)) (t3 g)).f x✝ = (t3 fun i => (ml (f i)) (g i)).f x✝ -/ simp [t3_f, prod_mul_distrib]
lemma bd_g2 {t : ℝ} (ht : 0 ≤ t) : Bd fun p : Space × Space => exp (-t*‖p.1-p.2‖^2) := bd_gauss ht (by fun_prop)
def QB {t : ℝ} (ht : 0 ≤ t) : BF (NS Space) := tn.compr₂ (WL (bd_g2 ht))
lemma QB_eq {t} (ht : 0 ≤ t) (f g) : QB ht f g = ∫ p : Space × Space, exp (-t*‖p.1-p.2‖^2) * (f.f p.1 * g.f p.2) := rfl
lemma QB_comm {t} (ht : 0 ≤ t) (f g) : QB ht f g = QB ht g f := by
  simp only [QB_eq]; refine (integral_prod_swap _).symm.trans ?_
  --> ⊢ ∫ (z : Space × Space), rexp (-t * ‖z.swap.1 - z.swap.2‖ ^ 2) * (f.f z.swap.1 * g.f z.swap.2) ∂volume.prod volume = ∫ (p : Space × Space), rexp (-t * ‖p.1 - p.2‖ ^ 2) * (g.f p.1 * f.f p.2)
  congr 1; ext p; /-> p : Space × Space  ⊢ rexp (-t * ‖p.swap.1 - p.swap.2‖ ^ 2) * (f.f p.swap.1 * g.f p.swap.2) = … -/ simp [norm_sub_rev p.1, mul_comm]
lemma gauss3 (t : ℝ) (x y : Space) : exp (-t*‖x-y‖^2) = ∏ i, exp (-t*(x i-y i)^2) := by
  simp [nsq, ← exp_add, Fin.prod_univ_three, mul_add]
lemma QB_t3 {t} (ht : 0 ≤ t) (f g) : QB ht (t3 f) (t3 g) = ∏ i, JB ht (f i) (g i) := by
  rw [QB_eq, fub' ((bd_g2 ht).int ((NS.n _).tens (NS.n _)).i)]
  --> ⊢ ∫ (a : Space) (b : Space), rexp (-t * ‖(a, b).1 - (a, b).2‖ ^ 2) * ((t3 f).f (a, b).1 * (t3 g).f (a, b).2) = ∏ i, ((JB ht) (f i)) (g i)
  simp only [JB_eq, J1, ← integral_const_mul, ← int3, gauss3, t3_f, ← prod_mul_distrib]; congr! 5; /-> x✝² x✝¹ : Space;  x✝ : Fin 3;  a✝ : x✝ ∈ univ  ⊢ rexp (-t * (x✝².ofLp x✝ - x✝¹.ofLp x✝) ^ 2) * ((f x✝).f (x✝².ofLp x✝) * (g x✝).f (x✝¹.ofLp x✝)) = (f x✝).f (x✝².ofLp x✝) * ((g x✝).f (x✝¹.ofLp x✝) * rexp (-t * (x✝².ofLp x✝ - x✝¹.ofLp x✝) ^ 2)) -/ ring
lemma prod_line {n} {E : Type} [NormedAddCommGroup E] [NormedSpace ℝ E] (f : Fin n → E → ℝ) (x : Fin n → E) (k) (v : E) (d : ℝ) (h : HasLineDerivAt ℝ (f k) d (x k) v) :
    HasDerivAt (fun t : ℝ => ∏ i, f i (x i + t • if i = k then v else 0)) (∏ i, if i = k then d else f i (x i)) 0 := by
  simp only [← mul_prod_erase univ _ (mem_univ k), if_true]
  --> ⊢ HasDerivAt (fun t => f k (x k + t • v) * ∏ i ∈ univ.erase k, …) (d * ∏ i ∈ univ.erase k, if i = k then d else f i (x i)) 0
  simp +contextual only [prod_congr rfl, mem_erase, if_false, smul_zero, add_zero, ne_eq]
  --> ⊢ HasDerivAt (fun t => f k (x k + t • v) * ∏ x_1 ∈ univ.erase k, f x_1 (x x_1)) (d * ∏ x_1 ∈ univ.erase k, f x_1 (x x_1)) 0
  exact HasDerivAt.mul_const h _
lemma t3_line (f : Fin 3 → NS ℝ) (k) (g : NS ℝ) (h : ∀ x, HasDerivAt (f k).f (g.f x) x) (x) :
    HasLineDerivAt ℝ (t3 f).f ((t3 fun i => if i = k then g else f i).f x) x (ee k) := by
  have := prod_line (fun i => (f i).f) x k 1 (g.f (x k)) (by simpa using (h (x k)).hasFDerivAt.hasLineDerivAt 1)
  --> this : HasDerivAt (fun t => ∏ i, (f i).f (x.ofLp i + t • if i = k then 1 else 0)) (∏ i, if i = k then g.f (x.ofLp k) else (f i).f (x.ofLp i)) 0
  simp only [HasLineDerivAt, t3_f, PiLp.add_apply, PiLp.smul_apply, ee_ap]
  --> ⊢ HasDerivAt (fun t => ∏ x_1, (f x_1).f (x.ofLp x_1 + t • if x_1 = k then 1 else 0)) (∏ x_1, (if x_1 = k then g else f x_1).f (x.ofLp x_1)) 0
  refine this.congr_deriv (prod_congr rfl fun i _ => ?_); /-> i : Fin 3;  x✝ : i ∈ univ  ⊢ (if i = k then g.f (x.ofLp k) else (f i).f (x.ofLp i)) = (if i = k then g else f i).f (x.ofLp i) -/ split_ifs with e <;> simp [*]
lemma t3_c (f : Fin 3 → NS ℝ) (h : ∀ i, Continuous (f i).f) : Continuous (t3 f).f :=
  continuous_finset_prod univ fun i _ => (h i).comp (f := fun x : Space => x i) (by fun_prop)

section
open FourierTransform Complex
def FT (f : NS Space) : Space → ℂ := 𝓕 fun x => (f.f x : ℂ)
def chr (p x : Space) : ℂ := cexp ((-2*π*inner ℝ x p : ℝ) * I)
lemma chr_n (p x) : ‖chr p x‖ = 1 := norm_exp_ofReal_mul_I _
lemma FT_eq (f p) : FT f p = ∫ x, chr p x * f.f x := Real.fourier_eq' _ _
lemma FT_i (f : NS Space) (p) : Integrable fun x => chr p x * f.f x :=
  f.n.i.ofReal.bdd_mul (c := 1) (by unfold chr; fun_prop) (.of_forall fun _ => (chr_n _ _).le)
lemma FT_sub (f g p) : FT (f-g) p = FT f p - FT g p := by simp [FT_eq, mul_sub, integral_sub (FT_i f p) (FT_i g p)]
lemma planch (f : NS Space) : Integrable (fun p => ‖FT f p‖^2) ∧ ∫ p, ‖FT f p‖^2 = ip f f := by
  have i : Integrable fun x => (f.f x : ℂ) := f.n.i.ofReal
  have m : MemLp (fun x => (f.f x : ℂ)) 2 volume := (memLp_two_iff_integrable_sq_norm i.1).2 (by simpa using f.n.sq.i)
  have c : Continuous (FT f) := VectorFourier.fourierIntegral_continuous Real.continuous_fourierChar (by exact continuous_inner) i
  have e : ∀ᵐ p, (𝓕 (m.toLp _) : Lp ℂ 2 (volume : Measure Space)) p = FT f p := by
    refine ae_eq_of_integral_contDiff_smul_eq ((Lp.memLp _).locallyIntegrable (by norm_num)) c.locallyIntegrable fun g d s => ?_
    --> g : Space → ℝ;  d : ContDiff ℝ (↑⊤) g;  s : HasCompactSupport g
    --> ⊢ ∫ (x : Space), g x • ↑↑(𝓕 (MemLp.toLp (fun x => ↑(f.f x)) m)) x = ∫ (x : Space), g x • FT f x
    let G : SchwartzMap Space ℂ := (s.comp_left (g := ofRealCLM) rfl).toSchwartzMap (ofRealCLM.contDiff.comp d)
    have := congrArg (fun T => T G) (Lp.fourier_toTemperedDistribution_eq (m.toLp _))
    --> this : (𝓕 (Lp.toTemperedDistribution (MemLp.toLp (fun x => ↑(f.f x)) m))) G = (Lp.toTemperedDistribution (𝓕 (MemLp.toLp (fun x => ↑(f.f x)) m))) G
    simp only [TemperedDistribution.fourier_apply, Lp.toTemperedDistribution_apply] at this
    --> this : ∫ (x : Space), (𝓕 G) x • ↑↑(MemLp.toLp (fun x => ↑(f.f x)) m) x = ∫ (x : Space), G x • ↑↑… x
    have k := VectorFourier.integral_fourierIntegral_smul_eq_flip (L := innerₗ Space) (μ := volume) (ν := volume) Real.continuous_fourierChar continuous_inner G.integrable i
    --> k : ∫ (ξ : Space), VectorFourier.fourierIntegral 𝐞 volume (innerₗ Space) (⇑G) ξ • ↑(f.f ξ) = ∫ (x : Space), G x • VectorFourier.fourierIntegral 𝐞 volume (innerₗ Space).flip (fun x => ↑(f.f x)) x
    rw [flip_innerₗ] at k
    --> k : … = ∫ (x : Space), G x • VectorFourier.fourierIntegral 𝐞 volume (innerₗ Space) (fun x => ↑(f.f x)) x
    exact this.symm.trans ((integral_congr_ae (m.coeFn_toLp.mono fun x h => by rw [h]; rfl)).trans k)
  --> e : ∀ᵐ (p : Space), ↑↑(𝓕 (MemLp.toLp (fun x => ↑(f.f x)) m)) p = FT f p
  have N : ∀ u : Lp ℂ 2 (volume : Measure Space), ‖u‖^2 = ∫ x, ‖u x‖^2 := fun u => by
    --> u : ↥(Lp ℂ 2 volume)  ⊢ ‖u‖ ^ 2 = ∫ (x : Space), ‖↑↑u x‖ ^ 2
    rw [← real_inner_self_eq_norm_sq, L2.inner_def]; /-> ⊢ ∫ (a : Space), inner ℝ (↑↑u a) (↑↑u a) = ∫ (x : Space), ‖↑↑u x‖ ^ 2 -/ simp only [real_inner_self_eq_norm_sq]
  refine ⟨((Lp.memLp _).ae_eq e).norm.integrable_sq, ?_⟩
  --> ⊢ ∫ (p : Space), ‖FT f p‖ ^ 2 = (ip f) f
  rw [← integral_congr_ae (e.mono fun x h => congrArg (‖·‖^2) h), ← N, Lp.norm_fourier_eq, N, ip_sq]
  --> ⊢ ∫ (x : Space), ‖↑↑(MemLp.toLp (fun x => ↑(f.f x)) m) x‖ ^ 2 = ∫ (x : Space), f.f x ^ 2
  exact integral_congr_ae (m.coeFn_toLp.mono fun x h => by simp [h])
lemma FT_jet {f d} (h : Jet f d) (k p) : ‖FT (d k) p‖^2 = (2*π*p k)^2 * ‖FT f p‖^2 := by
  have := ibp (v := ee k) (f := chr p) (f' := fun x => ((-2*π*p k : ℝ) * I) * chr p x) (g := fun x => (f.f x : ℂ)) (g' := fun x => ((d k).f x : ℂ))
    (fun x => ?_) (fun x => HasDerivAt.ofReal_comp (h.l k x)) (by simpa only [mul_assoc] using ((FT_i f p).const_mul I).const_mul _) (FT_i _ _) (FT_i _ _)
  --> this : ∫ (x : Space), chr p x * ↑((d k).f x) = -∫ (x : Space), ↑(-2 * π * p.ofLp k) * I * chr p x * ↑(f.f x)
  · simp only [mul_assoc _ (chr _ _), integral_const_mul, ← FT_eq] at this; /-> this : FT (d k) p = -(↑(-2 * π * p.ofLp k) * I * FT f p) -/ simp [this, mul_pow]
  --> x : Space  ⊢ HasLineDerivAt ℝ (chr p) (↑(-2 * π * p.ofLp k) * I * chr p x) x (ee k)
  · have e : ∀ t : ℝ, inner ℝ (x + t • ee k) p = inner ℝ x p + t * p k := by simp [inner_add_left, inner_smul_left, ee, EuclideanSpace.inner_single_left]
    simp only [HasLineDerivAt, chr, e]
    --> ⊢ HasDerivAt (fun t => cexp (↑(-2 * π * (inner ℝ x p + t * p.ofLp k)) * I)) (↑(-2 * π * p.ofLp k) * I * cexp (↑(-2 * π * inner ℝ x p) * I)) 0
    exact (((((hasDerivAt_id' (0:ℝ)).mul_const (p k)).const_add _).const_mul (-2*π)).ofReal_comp.mul_const I).cexp.congr_deriv (by simp; /-> ⊢ cexp (-(2 * ↑π * ↑(inner ℝ x p) * I)) * (2 * ↑π * ↑(p.ofLp k) * I) = 2 * ↑π * ↑(p.ofLp k) * I * cexp (-(2 * ↑π * ↑(inner ℝ x p) * I)) -/ ring)
def gh (t r : ℝ) := √(π/t)^3 * rexp (-(1/(4*t))*r^2)
lemma gh_chr {t} (h : 0 < t) (x : Space) : ∫ p : Space, gh t (2*π*‖p‖) * chr p x = (rexp (-t*‖x‖^2) : ℝ) := by
  have := GaussianFourier.integral_cexp_neg_mul_sq_norm_add (b := (π^2/t : ℝ)) (by rw [ofReal_re]; positivity) (-2*π*I) x
  --> this : ∫ (v : Space), cexp (-↑(π ^ 2 / t) * ↑‖v‖ ^ 2 + -2 * ↑π * I * ↑(inner ℝ x v)) = (↑π / ↑(π ^ 2 / t)) ^ (↑(Module.finrank ℝ Space) / 2) * cexp ((-2 * ↑π * I) ^ 2 * ↑‖x‖ ^ 2 / (4 * ↑(π ^ 2 / t)))
  have t0 : (t:ℂ) ≠ 0 := by simpa using h.ne'
  have p0 : (π:ℂ) ≠ 0 := by simp
  have e : ((√(π/t)^3 : ℝ) : ℂ) * (π / ((π^2/t : ℝ) : ℂ)) ^ (Module.finrank ℝ Space / 2 : ℂ) = 1 := by
    rw [show (Module.finrank ℝ Space / 2 : ℂ) = ((1/2*(3:ℕ) : ℝ) : ℂ) by simp; norm_num, ← ofReal_div, ← ofReal_cpow (by positivity), rpow_mul_natCast (by positivity), ← sqrt_eq_rpow, ← ofReal_mul, ← mul_pow, ← sqrt_mul (by positivity), show π/t*(π/(π^2/t)) = 1 by field_simp]; /-> ⊢ ↑(√1 ^ 3) = 1 -/ simp
  have := congrArg (((√(π/t)^3 : ℝ) : ℂ) * ·) this
  --> this : ↑(√(π / t) ^ 3) * … = ↑(√(π / t) ^ 3) * (… * …)
  simp only [← mul_assoc, e, one_mul, ← integral_const_mul] at this
  --> this : ∫ (a : Space), ↑(√(π / t) ^ 3) * cexp (-↑(π ^ 2 / t) * ↑‖a‖ ^ 2 + -2 * ↑π * I * ↑(inner ℝ x a)) = …
  convert this using 1
  --> ⊢ … = ∫ (a : Space), ↑(√(π / t) ^ 3) * cexp (-↑(π ^ 2 / t) * ↑‖a‖ ^ 2 + -2 * ↑π * I * ↑(inner ℝ x a))
  · congr 1; ext p; simp only [gh, chr]; rw [ofReal_mul, mul_assoc, ofReal_exp, ← Complex.exp_add]; congr 2; push_cast; field_simp; /-> p : Space  ⊢ 2 * (-(2 * ↑π * ↑‖p‖ ^ 2) + -(4 * ↑t * ↑(inner ℝ x p) * I)) = 4 * (-(↑π * ↑‖p‖ ^ 2) + -(↑t * 2 * ↑(inner ℝ x p) * I)) -/ ring
  --> ⊢ ↑(rexp (-t * ‖x‖ ^ 2)) = cexp ((-2 * ↑π * I) ^ 2 * ↑‖x‖ ^ 2 / (4 * ↑(π ^ 2 / t)))
  · push_cast; congr 1; simp only [mul_pow, I_sq]; field_simp; /-> ⊢ -(↑‖x‖ ^ 2 * 4) = -(↑‖x‖ ^ 2 * 2 ^ 2) -/ ring
lemma gh_bd {t} (h : 0 < t) : Bd fun p : Space => gh t (2*π*‖p‖) := (Bd.const _).mul (bd_gauss (by positivity) (by fun_prop))
lemma gh_i {t} (h : 0 < t) (x) : Integrable fun p : Space => gh t (2*π*‖p‖) * chr p x :=
  .of_integral_ne_zero (by rw [gh_chr h]; /-> ⊢ ↑(rexp (-t * ‖x‖ ^ 2)) ≠ 0 -/ simp)
lemma chr_sub (p x y) : chr p (x-y) = chr p x * starRingEnd ℂ (chr p y) := by
  simp only [chr, ← exp_conj, ← Complex.exp_add, map_mul, conj_ofReal, conj_I, inner_sub_left]; congr 1; push_cast; /-> ⊢ -2 * ↑π * (↑(inner ℝ x p) - ↑(inner ℝ y p)) * I = -2 * ↑π * ↑(inner ℝ x p) * I + -2 * ↑π * ↑(inner ℝ y p) * -I -/ ring
lemma QB_FT {t} (h : 0 < t) (f) : QB h.le f f = ∫ p, gh t (2*π*‖p‖) * ‖FT f p‖^2 := by
  apply ofReal_injective
  --> ⊢ ↑(((QB ⋯) f) f) = ↑(∫ (p : Space), gh t (2 * π * ‖p‖) * ‖FT f p‖ ^ 2)
  rw [QB_eq, ← integral_complex_ofReal, ← integral_complex_ofReal]
  --> ⊢ ∫ (x : Space × Space), ↑(rexp (-t * ‖x.1 - x.2‖ ^ 2) * (f.f x.1 * f.f x.2)) = ∫ (x : Space), ↑(gh t (2 * π * ‖x‖) * ‖FT f x‖ ^ 2)
  simp only [ofReal_mul, ← gh_chr h, ← integral_mul_const]
  --> ⊢ ∫ (x : Space × Space) (a : Space), ↑(gh t (2 * π * ‖a‖)) * chr a (x.1 - x.2) * (↑(f.f x.1) * ↑(f.f x.2)) = ∫ (x : Space), ↑(gh t (2 * π * ‖x‖)) * ↑(‖FT f x‖ ^ 2)
  rw [integral_integral_swap]
  --> ⊢ ∫ (y : Space) (x : Space × Space), ↑(gh t (2 * π * ‖y‖)) * chr y (x.1 - x.2) * (↑(f.f x.1) * ↑(f.f x.2)) = …
  · congr 1; ext p
    --> p : Space
    --> ⊢ ∫ (x : Space × Space), ↑(gh t (2 * π * ‖p‖)) * chr p (x.1 - x.2) * (↑(f.f x.1) * ↑(f.f x.2)) = ↑(gh t (2 * π * ‖p‖)) * ↑(‖FT f p‖ ^ 2)
    rw [ofReal_pow, ← mul_conj', FT_eq, ← integral_conj, ← integral_prod_mul, ← integral_const_mul]
    --> ⊢ … = ∫ (a : Space × Space), ↑(gh t (2 * π * ‖p‖)) * (chr p a.1 * ↑(f.f a.1) * (starRingEnd ℂ) (chr p a.2 * ↑(f.f a.2))) ∂volume.prod volume
    congr 1; ext x; simp [chr_sub]; /-> x : Space × Space  ⊢ ↑(gh t (2 * π * ‖p‖)) * (chr p x.1 * (starRingEnd ℂ) (chr p x.2)) * (↑(f.f x.1) * ↑(f.f x.2)) = ↑(gh t (2 * π * ‖p‖)) * (chr p x.1 * ↑(f.f x.1) * ((starRingEnd ℂ) (chr p x.2) * ↑(f.f x.2))) -/ ring
  --> ⊢ Integrable (Function.uncurry fun x a => …) (volume.prod volume)
  · have m := f.n.b.m
    --> m : Measurable f.f
    refine ((f.n.tens f.n).i.norm.mul_prod (gh_i h 0).norm).mono' (Measurable.aestronglyMeasurable ?_) (.of_forall fun x => ?_)
    --> ⊢ Measurable (Function.uncurry fun x a => ↑(gh t (2 * π * ‖a‖)) * chr a (x.1 - x.2) * (↑(f.f x.1) * ↑(f.f x.2)))
    · unfold Function.uncurry gh chr; /-> ⊢ Measurable fun a => (fun x a => ↑(√(π / t) ^ 3 * rexp (-(1 / (4 * t)) * (2 * π * ‖a‖) ^ 2)) * cexp (↑(-2 * π * inner ℝ (x.1 - x.2) a) * I) * (↑(f.f x.1) * ↑(f.f x.2))) a.1 a.2 -/ fun_prop
    --> x : (Space × Space) × Space
    --> ⊢ ‖Function.uncurry (fun x a => …) x‖ ≤ ‖f.f x.1.1 * f.f x.1.2‖ * ‖↑(gh t (2 * π * ‖x.2‖)) * chr x.2 0‖
    · simp [Function.uncurry, chr_n, mul_comm]
lemma gauss_pd {t} (h : 0 < t) {ι : Type} [Fintype ι] (q : ι → ℝ) (x : ι → Space) : 0 ≤ ∑ i, ∑ j, q i * q j * rexp (-t*‖x i-x j‖^2) := by
  have : ∑ i, ∑ j, q i * q j * rexp (-t*‖x i-x j‖^2) = ∫ p : Space, gh t (2*π*‖p‖) * ‖∑ i, q i * chr p (x i)‖^2 := by
    apply ofReal_injective
    --> ⊢ ↑(∑ i, …) = ↑(∫ (p : Space), …)
    rw [← integral_complex_ofReal, ← Fintype.sum_prod_type']
    --> ⊢ ↑(∑ x_1, q x_1.1 * q x_1.2 * rexp (-t * ‖x x_1.1 - x x_1.2‖ ^ 2)) = ∫ (x_1 : Space), ↑(gh t (2 * π * ‖x_1‖) * ‖∑ i, ↑(q i) * chr x_1 (x i)‖ ^ 2)
    simp only [ofReal_sum, ofReal_mul, ← gh_chr h, ← integral_const_mul]
    --> ⊢ ∑ x_1, ∫ (a : Space), ↑(q x_1.1) * ↑(q x_1.2) * (↑(gh t (2 * π * ‖a‖)) * chr a (x x_1.1 - x x_1.2)) = ∫ (x_1 : Space), ↑(gh t (2 * π * ‖x_1‖)) * ↑(‖∑ i, ↑(q i) * chr x_1 (x i)‖ ^ 2)
    rw [← integral_finset_sum _ fun _ _ => (gh_i h _).const_mul _]
    --> ⊢ ∫ (a : Space), ∑ i, ↑(q i.1) * ↑(q i.2) * (↑(gh t (2 * π * ‖a‖)) * chr a (x i.1 - x i.2)) = …
    congr 1; ext p; rw [ofReal_pow, ← mul_conj', map_sum, sum_mul_sum, Fintype.sum_prod_type]
    --> p : Space
    --> ⊢ ∑ x_1, ∑ y, ↑(q (x_1, y).1) * ↑(q (x_1, y).2) * (↑(gh t (2 * π * ‖p‖)) * chr p (x (x_1, y).1 - x (x_1, y).2)) = ↑(gh t (2 * π * ‖p‖)) * ∑ i, ∑ j, ↑(q i) * chr p (x i) * (starRingEnd ℂ) (↑(q j) * chr p (x j))
    simp only [mul_sum]; congr! 2; simp [chr_sub]; /-> x✝¹ : ι;  a✝¹ : x✝¹ ∈ univ;  x✝ : ι;  a✝ : x✝ ∈ univ  ⊢ ↑(q x✝¹) * ↑(q x✝) * (↑(gh t (2 * π * ‖p‖)) * (chr p (x x✝¹) * (starRingEnd ℂ) (chr p (x x✝)))) = ↑(gh t (2 * π * ‖p‖)) * (↑(q x✝¹) * chr p (x x✝¹) * (↑(q x✝) * (starRingEnd ℂ) (chr p (x x✝)))) -/ ring
  rw [this]; unfold gh; /-> ⊢ 0 ≤ ∫ (p : Space), √(π / t) ^ 3 * rexp (-(1 / (4 * t)) * (2 * π * ‖p‖) ^ 2) * ‖∑ i, ↑(q i) * chr p (x i)‖ ^ 2 -/ positivity
lemma resolv {f d} (h : Jet f d) (g : NS Space) {k s : ℝ} {R : Space → ℝ} (b : Bd R) (hk : 0 ≤ k) (hs : 0 ≤ s) (hR : ∀ p, 1 ≤ R p * (k*(2*π*‖p‖)^2+s)) :
    2 * ip g f ≤ (∫ p, R p * ‖FT g p‖^2) + (k * ∑ i, ip (d i) (d i) + s * ip f f) := by
  have I := fun f => (planch f).1
  --> I : ∀ (f : NS Space), Integrable (fun p => ‖FT f p‖ ^ 2) volume
  have E := fun f => (planch f).2
  --> E : ∀ (f : NS Space), ∫ (p : Space), ‖FT f p‖ ^ 2 = (ip f) f
  have a := b.int (I g)
  --> a : Integrable (fun x => R x * ‖FT g x‖ ^ 2) volume
  have c := (integrable_finset_sum univ fun i _ => I (d i)).const_mul k
  --> c : Integrable (fun x => k * ∑ i, ‖FT (d i) x‖ ^ 2) volume
  have e := (I f).const_mul s
  --> e : Integrable (fun x => s * ‖FT f x‖ ^ 2) volume
  have := integral_mono ((I g).add (I f)) ((I (g-f)).add (a.add (c.add e))) fun p => ?_
  --> this : ∫ (x : Space), ((fun p => ‖FT g p‖ ^ 2) + fun p => ‖FT f p‖ ^ 2) x ≤ ∫ (x : Space), ((fun p => ‖FT (g - f) p‖ ^ 2) + ((fun x => R x * ‖FT g x‖ ^ 2) + ((fun x => k * ∑ i, ‖FT (d i) x‖ ^ 2) + fun x => s * ‖FT f x‖ ^ 2))) x
  · rw [integral_add' (I _) (I _), integral_add' (I _) (a.add (c.add e)), integral_add' a (c.add e), integral_add' c e, integral_const_mul, integral_const_mul, integral_finset_sum _ fun _ _ => I _] at this
    --> this : (∫ (a : Space), ‖FT g a‖ ^ 2) + ∫ (a : Space), ‖FT f a‖ ^ 2 ≤ (∫ (a : Space), ‖FT (g - f) a‖ ^ 2) + ((∫ (a : Space), R a * ‖FT g a‖ ^ 2) + ((k * ∑ i, ∫ (a : Space), ‖FT (d i) a‖ ^ 2) + s * ∫ (a : Space), ‖FT f a‖ ^ 2))
    simp [E, ip_comm f g] at this; /-> this : (ip g) g + (ip f) f ≤ (ip g) g - (ip g) f - ((ip g) f - (ip f) f) + ((∫ (a : Space), R a * ‖FT g a‖ ^ 2) + (k * ∑ x, (ip (d x)) (d x) + s * (ip f) f)) -/ linarith
  --> p : Space
  --> ⊢ ((fun p => ‖FT g p‖ ^ 2) + fun p => ‖FT f p‖ ^ 2) p ≤ ((fun p => ‖FT (g - f) p‖ ^ 2) + ((fun x => R x * ‖FT g x‖ ^ 2) + ((fun x => k * ∑ i, ‖FT (d i) x‖ ^ 2) + fun x => s * ‖FT f x‖ ^ 2))) p
  · simp only [Pi.add_apply, FT_jet h, FT_sub, Fin.sum_univ_three]
    --> ⊢ ‖FT g p‖ ^ 2 + ‖FT f p‖ ^ 2 ≤ ‖FT g p - FT f p‖ ^ 2 + (R p * ‖FT g p‖ ^ 2 + (k * ((2 * π * p.ofLp 0) ^ 2 * ‖FT f p‖ ^ 2 + (2 * π * p.ofLp 1) ^ 2 * ‖FT f p‖ ^ 2 + (2 * π * p.ofLp 2) ^ 2 * ‖FT f p‖ ^ 2) + s * ‖FT f p‖ ^ 2))
    have x := pow_le_pow_left₀ (abs_nonneg _) (abs_norm_sub_norm_le (FT g p) (FT f p)) 2
    --> x : |‖FT g p‖ - ‖FT f p‖| ^ 2 ≤ ‖FT g p - FT f p‖ ^ 2
    have r := hR p
    --> r : 1 ≤ R p * (k * (2 * π * ‖p‖) ^ 2 + s)
    have r0 : 0 < R p := pos_of_mul_pos_left (one_pos.trans_le r) (by positivity)
    rw [sq_abs] at x
    --> x : (‖FT g p‖ - ‖FT f p‖) ^ 2 ≤ ‖FT g p - FT f p‖ ^ 2
    have : 2*‖FT g p‖*‖FT f p‖ ≤ R p*‖FT g p‖^2 + (k*(2*π*‖p‖)^2+s)*‖FT f p‖^2 := le_of_mul_le_mul_left (by
      --> ⊢ R p * (2 * ‖FT g p‖ * ‖FT f p‖) ≤ R p * (R p * ‖FT g p‖ ^ 2 + (k * (2 * π * ‖p‖) ^ 2 + s) * ‖FT f p‖ ^ 2)
      linear_combination sq_nonneg (R p*‖FT g p‖-‖FT f p‖) + ‖FT f p‖^2*r) r0
    rw [mul_pow _ ‖p‖, nsq] at this; /-> this : 2 * ‖FT g p‖ * ‖FT f p‖ ≤ R p * ‖FT g p‖ ^ 2 + (k * ((2 * π) ^ 2 * (p.ofLp 0 ^ 2 + p.ofLp 1 ^ 2 + p.ofLp 2 ^ 2)) + s) * ‖FT f p‖ ^ 2 -/ linarith
end
end
end
section
open MeasureTheory Finset Real
noncomputable section
section
variable {A B : Type} [MeasureSpace A] [MeasureSpace B] [SigmaFinite (volume : Measure A)] [SigmaFinite (volume : Measure B)]
def Ex (u : NS A) (f : A → ℝ) := ∫ x, u.f x * f x
def Pb (u : NS A) := (∀ x, 0 ≤ u.f x) ∧ ∫ x, u.f x = 1
lemma Ex_add (u : NS A) {f g} (a : Bd f) (b : Bd g) : Ex u (fun x => f x + g x) = Ex u f + Ex u g := by
  simp only [Ex, mul_add]; /-> ⊢ ∫ (x : A), u.f x * f x + u.f x * g x = (∫ (x : A), u.f x * f x) + ∫ (x : A), u.f x * g x -/ exact integral_add (u.n.bd a).i (u.n.bd b).i
lemma Ex_cm (u : NS A) (c : ℝ) (f : A → ℝ) : Ex u (fun x => c * f x) = c * Ex u f := by simp only [Ex, mul_left_comm _ c, integral_const_mul]
lemma Pb.c {u : NS A} (h : Pb u) (c : ℝ) : Ex u (fun _ => c) = c := by simp [Ex, integral_mul_const, h.2]
lemma Pb.le {u : NS A} (h : Pb u) {f g} (a : Bd f) (b : Bd g) (l : ∀ x, f x ≤ g x) : Ex u f ≤ Ex u g :=
  integral_mono (u.n.bd a).i (u.n.bd b).i fun x => mul_le_mul_of_nonneg_left (l x) (h.1 x)
lemma Bd.cm {f : A → ℝ} (h : Bd f) (c : ℝ) : Bd fun x => c * f x := (Bd.const c).mul h
lemma Bd.ex {F : A × B → ℝ} (h : Bd F) (u : NS A) : Bd fun y => Ex u fun x => F (x,y) := by
  obtain ⟨C, hC⟩ := h.b
  --> C : ℝ;  hC : ∀ (x : A × B), ‖F x‖ ≤ C
  have n := (u.n.b.comp measurable_fst).mul h
  --> n : Bd fun x => u.f x.1 * F x
  refine ⟨n.m.stronglyMeasurable.integral_prod_left'.measurable, ∫ a, ‖u.f a‖ * C, fun b => ?_⟩
  --> b : B  ⊢ ‖Ex u fun x => F (x, b)‖ ≤ ∫ (a : A), ‖u.f a‖ * C
  exact norm_integral_le_of_norm_le (u.n.i.norm.mul_const C) (.of_forall fun a => norm_mul_le_of_le le_rfl (hC _))
lemma Bd.ex' {F : A × B → ℝ} (h : Bd F) (u : NS B) : Bd fun x => Ex u fun y => F (x,y) := (h.comp measurable_swap).ex u
lemma Ex_l (u : NS A) (v : NS B) {F} (h : Bd F) : Ex (tn u v) F = Ex u fun x => Ex v fun y => F (x,y) := by
  rw [Ex, fub' ((NS.n _).bd h).i]; /-> ⊢ ∫ (a : A) (b : B), ((tn u) v).f (a, b) * F (a, b) = Ex u fun x => Ex v fun y => F (x, y) -/ simp only [Ex, tn_f, mul_assoc, integral_const_mul]
lemma Ex_r (u : NS A) (v : NS B) {F} (h : Bd F) : Ex (tn u v) F = Ex v fun y => Ex u fun x => F (x,y) := by
  rw [Ex, fub ((NS.n _).bd h).i]; simp only [Ex, tn_f, ← integral_const_mul]; congr! 4; /-> x✝¹ : B;  x✝ : A  ⊢ u.f x✝ * v.f x✝¹ * F (x✝, x✝¹) = v.f x✝¹ * (u.f x✝ * F (x✝, x✝¹)) -/ ring
lemma Pb.tn {u : NS A} {v : NS B} (h : Pb u) (k : Pb v) : Pb (tn u v) :=
  ⟨fun _ => mul_nonneg (h.1 _) (k.1 _), (integral_prod_mul u.f v.f).trans (by simp [h.2, k.2])⟩
def Po (u : NS A) (f g : A → ℝ) := Ex u (fun x => f x * f x) ≤ Ex u f * Ex u f + Ex u g
lemma Po.tn {u : NS A} {v : NS B} (hu : Pb u) (hv : Pb v) {F G H : A × B → ℝ} (f : Bd F) (g : Bd G) (h : Bd H)
    (a : ∀ y, Po u (fun x => F (x,y)) fun x => G (x,y)) (b : ∀ x, Po v (fun y => F (x,y)) fun y => H (x,y)) : Po (tn u v) F fun p => G p + H p := by
  have bm := f.ex' v
  --> bm : Bd fun x => Ex v fun y => F (x, y)
  have x := hu.le ((f.mul f).ex' v) ((bm.mul bm).add (h.ex' v)) b
  --> x : (Ex u fun x => Ex v fun y => F (x, y) * F (x, y)) ≤ Ex u fun x => ((Ex v fun y => F (x, y)) * Ex v fun y => F (x, y)) + Ex v fun y => H (x, y)
  rw [Ex_add _ (bm.mul bm) (h.ex' v), ← Ex_l _ _ (f.mul f), ← Ex_l _ _ h] at x
  --> x : (Ex ((_root_.tn u) v) fun x => F x * F x) ≤ (Ex u fun x => (Ex v fun y => F (x, y)) * Ex v fun y => F (x, y)) + Ex ((_root_.tn u) v) H
  obtain ⟨m, hm⟩ : ∃ m : A → ℝ, ∀ x, (Ex v fun y => F (x,y)) = m x := ⟨_, fun _ => rfl⟩
  simp only [hm] at x bm
  --> x : (Ex ((_root_.tn u) v) fun x => F x * F x) ≤ (Ex u fun x => m x * m x) + Ex ((_root_.tn u) v) H
  --> bm : Bd fun x => m x
  have k := (bm.comp measurable_fst).mul f
  --> k : Bd fun x => m x.1 * F x
  have y := hv.le ((k.ex u).cm 2) (((Bd.const (Ex u (fun x => m x * m x) - Ex u m^2)).add ((f.ex u).cm (2*Ex u m))).add (g.ex u)) fun y => by
    --> y : B
    --> ⊢ (2 * Ex u fun x => m (x, y).1 * F (x, y)) ≤ ((Ex u fun x => m x * m x) - Ex u m ^ 2 + 2 * Ex u m * Ex u fun x => F (x, y)) + Ex u fun x => G (x, y)
    have s : Bd fun x => F (x,y) := f.comp (by fun_prop)
    set c := Ex u m - Ex u fun x => F (x,y) with hc
    have := hu.le (((bm.mul s).cm 2).add (bm.cm (2*c))) (((bm.mul bm).add (s.mul s)).add ((s.cm (2*c)).add (.const (c^2)))) fun x => by linarith [sq_nonneg (m x - F (x,y) - c)]
    --> this : (Ex u fun x => 2 * (m x * F (x, y)) + 2 * c * m x) ≤ Ex u fun x => m x * m x + F (x, y) * F (x, y) + (2 * c * F (x, y) + c ^ 2)
    simp (disch := apply_rules [Bd.const, Bd.add, Bd.mul]) only [Ex_add, Ex_cm, hu.c] at this
    --> this : (2 * Ex u fun x => m x * F (x, y)) + 2 * c * Ex u m ≤ ((Ex u fun x => m x * m x) + Ex u fun x => F (x, y) * F (x, y)) + ((2 * c * Ex u fun x => F (x, y)) + c ^ 2)
    have a := a y; unfold Po at a; rw [hc] at this; dsimp only; /-> this : (2 * Ex u fun x => m x * F (x, y)) + 2 * (Ex u m - Ex u fun x => F (x, y)) * Ex u m ≤ … + ((2 * (Ex u m - Ex u fun x => F (x, y)) * Ex u fun x => F (x, y)) + (Ex u m - Ex u fun x => F (x, y)) ^ 2);  a : (Ex u fun x => (fun x => F (x, y)) x * (fun x => F (x, y)) x) ≤ ((Ex u fun x => F (x, y)) * Ex u fun x => F (x, y)) + Ex u fun x => G (x, y)  ⊢ (2 * Ex u fun x => m x * F (x, y)) ≤ … -/ linarith
  --> y : (Ex v fun x => 2 * Ex u fun x_1 => m (x_1, x).1 * F (x_1, x)) ≤ Ex v fun x => ((Ex u fun x => m x * m x) - Ex u m ^ 2 + 2 * Ex u m * Ex u fun x_1 => F (x_1, x)) + Ex u fun x_1 => G (x_1, x)
  rw [Ex_add _ ((Bd.const _).add ((f.ex u).cm _)) (g.ex u), Ex_add _ (.const _) ((f.ex u).cm _), Ex_cm, Ex_cm, hv.c, ← Ex_r _ _ k, ← Ex_r _ _ f, ← Ex_r _ _ g, Ex_l _ _ k] at y
  --> y : (2 * Ex u fun x => Ex v fun y => m (x, y).1 * F (x, y)) ≤ … + 2 * Ex u m * Ex ((_root_.tn u) v) F + Ex ((_root_.tn u) v) G
  rw [Po, Ex_add _ g h]; rw [Ex_l _ _ f] at y ⊢; simp only [Ex_cm, hm] at y ⊢; /-> y : (2 * Ex u fun x => m x * m x) ≤ (… + 2 * Ex u m * Ex u fun x => m x) + Ex ((_root_.tn u) v) G  ⊢ (Ex ((_root_.tn u) v) fun x => F x * F x) ≤ ((Ex u fun x => m x) * Ex u fun x => m x) + (Ex ((_root_.tn u) v) G + Ex ((_root_.tn u) v) H) -/ linarith
end
def un (a b : ℝ) := (b-a)⁻¹ • ind a b
lemma Ex_un {a b} (h : a < b) (f) : Ex (un a b) f = (b-a)⁻¹ * ∫ x in a..b, f x := by
  simp only [Ex, un, NS.smul_f, mul_assoc, integral_const_mul, ind_int h.le]
lemma ind_nn (a b x) : 0 ≤ (ind a b).f x := by rw [ind_f]; /-> ⊢ 0 ≤ if a < x ∧ x ≤ b then 1 else 0 -/ positivity
lemma un_pb {a b} (h : a < b) : Pb (un a b) :=
  ⟨fun x => mul_nonneg (inv_nonneg.2 (sub_pos.2 h).le) (ind_nn ..), by simpa [Ex, (sub_pos.2 h).ne'] using Ex_un h fun _ => 1⟩
lemma poin {a b C} (h : a < b) (hC : (b-a)^2 ≤ 9.61*C) {f g : ℝ → ℝ} (d : ∀ x, HasDerivAt f (g x) x) (cg : Continuous g) : Po (un a b) f fun x => C * (g x * g x) := by
  have cf : Continuous f := continuous_iff_continuousAt.2 fun x => (d x).continuousAt
  have L := sub_pos.2 h
  --> L : 0 < b - a
  obtain ⟨m, hm⟩ : ∃ m, ∫ x in a..b, f x = m*(b-a) := ⟨_, (div_mul_cancel₀ _ L.ne').symm⟩
  obtain ⟨k, k0, hk⟩ : ∃ k > 0, b-a = 3.1*k := ⟨(b-a)/3.1, by positivity, by ring⟩
  have P : ∀ {f : ℝ → ℝ}, Continuous f → ∀ x, HasDerivAt (fun x => ∫ t in a..x, f t) (f x) x := fun c x => (c.integral_hasStrictDerivAt a x).hasDerivAt
  let H := fun x => (∫ t in a..x, f t) - m*(x-a)
  have dH : ∀ x, HasDerivAt H (f x - m) x := fun x => ((P cf x).sub (((hasDerivAt_id' x).sub_const a).const_mul m)).congr_deriv (by simp)
  let w := fun x => tan ((x-(a+b)/2)/k)
  have dw : ∀ x ∈ Set.Icc a b, HasDerivAt w ((1+w x^2)/k) x := fun x i => by
    --> x : ℝ;  i : x ∈ Set.Icc a b  ⊢ HasDerivAt w ((1 + w x ^ 2) / k) x
    have p : 3.1*k < π*k := by gcongr; /-> ⊢ 3.1 < π -/ linarith [pi_gt_d2]
    have c : cos ((x-(a+b)/2)/k) ≠ 0 := (cos_pos_of_mem_Ioo ⟨by rw [lt_div_iff₀ k0]; linarith [i.1], by rw [div_lt_iff₀ k0]; linarith [i.2]⟩).ne'
    have := (hasDerivAt_tan c).comp x (((hasDerivAt_id' x).sub_const ((a+b)/2)).div_const k)
    --> this : HasDerivAt (tan ∘ fun x => (x - (a + b) / 2) / k) (1 / cos ((x - (a + b) / 2) / k) ^ 2 * (1 / k)) x
    refine this.congr_deriv ?_
    --> ⊢ 1 / cos ((x - (a + b) / 2) / k) ^ 2 * (1 / k) = (1 + w x ^ 2) / k
    rw [← inv_one_add_tan_sq c]; /-> ⊢ 1 / (1 + tan ((x - (a + b) / 2) / k) ^ 2)⁻¹ * (1 / k) = (1 + w x ^ 2) / k -/ simp [w, div_eq_mul_inv]
  have D := fun x i => (((P (f := fun x => C*(g x*g x)) (by fun_prop) x).fun_sub (P (cf.fun_mul cf) x)).fun_add ((hasDerivAt_id' x).const_mul (m^2))).fun_add
    ((dH x).fun_mul (((d x).const_mul 2).fun_add (((dw x i).fun_mul (dH x)).div_const k)))
  --> D : ∀ x ∈ Set.Icc a b, HasDerivAt (fun i => ((∫ (t : ℝ) in a..i, C * (g t * g t)) - ∫ (t : ℝ) in a..i, f t * f t) + m ^ 2 * i + H i * (2 * f i + w i * H i / k)) (C * (g x * g x) - f x * f x + m ^ 2 * 1 + ((f x - m) * (2 * f x + w x * H x / k) + H x * (2 * g x + ((1 + w x ^ 2) / k * H x + w x * (f x - m)) / k))) x
  have := monotoneOn_of_hasDerivWithinAt_nonneg (convex_Icc a b) (fun x i => (D x i).continuousAt.continuousWithinAt) (fun x i => (D x (interior_subset i)).hasDerivWithinAt) (fun x _ => by
    --> x : ℝ;  x✝ : x ∈ interior (Set.Icc a b)
    --> ⊢ 0 ≤ C * (g x * g x) - f x * f x + m ^ 2 * 1 + ((f x - m) * (2 * f x + w x * H x / k) + H x * (2 * g x + ((1 + w x ^ 2) / k * H x + w x * (f x - m)) / k))
    have c : 0 ≤ C-k^2 := by rw [hk] at hC; /-> hC : (3.1 * k) ^ 2 ≤ 9.61 * C -/ linarith
    have : 0 ≤ (C-k^2)*g x^2 + (k*g x+H x/k)^2 + (f x-m+w x*H x/k)^2 := by positivity
    refine this.trans_eq ?_; field_simp; ring) ⟨le_rfl, h.le⟩ ⟨h.le, le_rfl⟩ h.le
  --> this : (fun i => ((∫ (t : ℝ) in a..i, C * (g t * g t)) - ∫ (t : ℝ) in a..i, f t * f t) + m ^ 2 * i + H i * (2 * f i + w i * H i / k)) a ≤ (fun i => ((∫ (t : ℝ) in a..i, C * (g t * g t)) - ∫ (t : ℝ) in a..i, f t * f t) + m ^ 2 * i + H i * (2 * f i + w i * H i / k)) b
  simp [H, hm] at this
  --> this : m ^ 2 * a ≤ ((C * ∫ (x : ℝ) in a..b, g x * g x) - ∫ (t : ℝ) in a..b, f t * f t) + m ^ 2 * b
  simp only [Po, Ex_un h, hm, intervalIntegral.integral_const_mul]
  --> ⊢ (b - a)⁻¹ * ∫ (x : ℝ) in a..b, f x * f x ≤ (b - a)⁻¹ * (m * (b - a)) * ((b - a)⁻¹ * (m * (b - a))) + (b - a)⁻¹ * (C * ∫ (x : ℝ) in a..b, g x * g x)
  generalize (∫ x in a..b, f x * f x) = p at *; generalize (∫ x in a..b, g x * g x) = q at *
  --> p q : ℝ;  this : m ^ 2 * a ≤ C * q - p + m ^ 2 * b
  --> ⊢ (b - a)⁻¹ * p ≤ (b - a)⁻¹ * (m * (b - a)) * ((b - a)⁻¹ * (m * (b - a))) + (b - a)⁻¹ * (C * q)
  field_simp; /-> ⊢ p ≤ (b - a) * m ^ 2 + C * q -/ linarith
def Bx (a b : Fin 3 → ℝ) := t3 fun i => ind (a i) (b i)
lemma Bx_f (a b x) : (Bx a b).f x = if ∀ i, a i < x i ∧ x i ≤ b i then 1 else 0 := by
  simp only [Bx, t3_f, ind_f, prod_boole, mem_univ, true_imp_iff]
def e3 (p : ℝ × ℝ × ℝ) : Space := !₂[p.1, p.2.1, p.2.2]
lemma mp_e3 : MeasurePreserving e3 :=
  (PiLp.volume_preserving_toLp (Fin 3)).comp ((mp_cons 2).comp ((MeasurePreserving.id volume).prod (volume_preserving_finTwoArrow ℝ).symm))
lemma box {a b : Fin 3 → ℝ} {C} (h : ∀ i, a i < b i) (hC : ∀ i, (b i-a i)^2 ≤ 9.61*C) {f d} (j : Jet f d) :
    ip (Bx a b) (ml f f) ≤ ip (Bx a b) f^2 / (∏ i, (b i-a i)) + C * ip (Bx a b) (∑ k, ml (d k) (d k)) := by
  have P : ∀ k (e : ℝ → Space), (∀ t, e t = e 0 + t • ee k) → Po (un (a k) (b k)) (fun t => f.f (e t)) fun t => C * ((d k).f (e t) * (d k).f (e t)) := fun k e he => by
    --> k : Fin 3;  e : ℝ → Space;  he : ∀ (t : ℝ), e t = e 0 + t • ee k
    --> ⊢ Po (un (a k) (b k)) (fun t => f.f (e t)) fun t => C * ((d k).f (e t) * (d k).f (e t))
    refine poin (h k) (hC k) (fun t => ?_) ((j.e k).comp (by rw [funext he]; /-> ⊢ Continuous fun x => e 0 + x • ee k -/ fun_prop))
    --> t : ℝ  ⊢ HasDerivAt (fun t => f.f (e t)) ((d k).f (e t)) t
    refine (HasDerivAt.comp_sub_const t t (f := fun s => f.f (e t + s • ee k)) (by rw [sub_self]; exact j.l k _)).congr_of_eventuallyEq (.of_forall fun s => ?_)
    --> s : ℝ  ⊢ (fun t => f.f (e t)) s = (fun x => f.f (e t + (x - t) • ee k)) s
    dsimp only; rw [he t, he s]; congr 1; /-> ⊢ e 0 + s • ee k = e 0 + t • ee k + (s - t) • ee k -/ module
  have m := mp_e3.measurable
  --> m : Measurable e3
  have F := f.n.b.comp m
  --> F : Bd fun x => f.f (e3 x)
  have G := fun k => (((d k).n.mul (d k).n).cm C).b.comp m
  --> G : ∀ (k : Fin 3), Bd fun x => C * ((d k).f (e3 x) * (d k).f (e3 x))
  have U := fun i => un_pb (h i)
  --> U : ∀ (i : Fin 3), Pb (un (a i) (b i))
  have := Po.tn (U 0) ((U 1).tn (U 2)) F (G 0) ((G 1).add (G 2)) (fun y => P 0 (fun t => e3 (t,y)) ?_) fun x =>
    Po.tn (U 1) (U 2) (F.comp (e := fun y => (x,y)) (by fun_prop)) ((G 1).comp (e := fun y => (x,y)) (by fun_prop)) ((G 2).comp (e := fun y => (x,y)) (by fun_prop)) (fun z => P 1 (fun t => e3 (x,t,z)) ?_) (fun y => P 2 (fun t => e3 (x,y,t)) ?_)
  --> this : Po ((tn (un (a 0) (b 0))) ((tn (un (a 1) (b 1))) (un (a 2) (b 2)))) (fun x => f.f (e3 x)) fun p => C * ((d 0).f (e3 p) * (d 0).f (e3 p)) + (C * ((d 1).f (e3 p) * (d 1).f (e3 p)) + C * ((d 2).f (e3 p) * (d 2).f (e3 p)))
  · have E : ∀ (g : NS Space) {u}, (∀ p, u p = g.f (e3 p)) → Ex (tn (un (a 0) (b 0)) (tn (un (a 1) (b 1)) (un (a 2) (b 2)))) u = (∏ i, (b i-a i))⁻¹ * ip (Bx a b) g := fun g u e => by
      --> g : NS Space;  u : ℝ × ℝ × ℝ → ℝ;  e : ∀ (p : ℝ × ℝ × ℝ), u p = g.f (e3 p)
      --> ⊢ Ex ((tn (un (a 0) (b 0))) ((tn (un (a 1) (b 1))) (un (a 2) (b 2)))) u = (∏ i, (b i - a i))⁻¹ * (ip (Bx a b)) g
      rw [ip_eq, ← mp_int mp_e3 ((NS.n _).mul g.n).b.m, ← integral_const_mul, Ex]; congr! 2; simp [e, un, Bx, t3_f, Fin.prod_univ_three, e3]; /-> x✝ : ℝ × ℝ × ℝ  ⊢ (b 2 - a 2)⁻¹ * ((b 1 - a 1)⁻¹ * ((b 0 - a 0)⁻¹ * ((ind (a 0) (b 0)).f x✝.1 * ((ind (a 1) (b 1)).f x✝.2.1 * (ind (a 2) (b 2)).f x✝.2.2)))) * g.f !₂[x✝.1, x✝.2.1, x✝.2.2] = (b 2 - a 2)⁻¹ * ((b 1 - a 1)⁻¹ * (b 0 - a 0)⁻¹) * ((ind (a 0) (b 0)).f x✝.1 * (ind (a 1) (b 1)).f x✝.2.1 * (ind (a 2) (b 2)).f x✝.2.2 * g.f !₂[x✝.1, x✝.2.1, x✝.2.2]) -/ ring
    rw [Po, E (ml f f) (u := fun x => f.f (e3 x) * f.f (e3 x)) fun _ => rfl, E f fun _ => rfl, E (C • ∑ k, ml (d k) (d k)) fun _ => by simp [Fin.sum_univ_three, add_assoc], map_smul, smul_eq_mul] at this
    --> this : (∏ i, (b i - a i))⁻¹ * (ip (Bx a b)) ((ml f) f) ≤ (∏ i, (b i - a i))⁻¹ * (ip (Bx a b)) f * ((∏ i, (b i - a i))⁻¹ * (ip (Bx a b)) f) + (∏ i, (b i - a i))⁻¹ * (C * (ip (Bx a b)) (∑ k, (ml (d k)) (d k)))
    exact le_of_mul_le_mul_left (this.trans_eq (by ring)) (inv_pos.2 (prod_pos fun i _ => sub_pos.2 (h i)))
  --> y : ℝ × ℝ  ⊢ ∀ (t : ℝ), e3 (t, y) = e3 (0, y) + t • ee 0
  all_goals intro t; ext i; fin_cases i <;> simp [e3]
lemma Bx_split {a b a1 b1 a2 b2 : Fin 3 → ℝ} (d) (h : ∀ i, a1 i = a i ∧ b2 i = b i ∧ if i = d then b1 i = a2 i ∧ a i ≤ b1 i ∧ b1 i ≤ b i else b1 i = b i ∧ a2 i = a i) : Bx a b = Bx a1 b1 + Bx a2 b2 := by
  ext x; simp only [NS.add_f, Bx, t3_f, ← mul_prod_erase univ _ (mem_univ d)]
  --> x : Space
  --> ⊢ (ind (a d) (b d)).f (x.ofLp d) * ∏ x_1 ∈ univ.erase d, (ind (a x_1) (b x_1)).f (x.ofLp x_1) = (ind (a1 d) (b1 d)).f (x.ofLp d) * ∏ x_1 ∈ univ.erase d, (ind (a1 x_1) (b1 x_1)).f (x.ofLp x_1) + (ind (a2 d) (b2 d)).f (x.ofLp d) * ∏ x_1 ∈ univ.erase d, (ind (a2 x_1) (b2 x_1)).f (x.ofLp x_1)
  rw [prod_congr rfl (g := fun i => (ind (a i) (b i)).f (x i)) (f := fun i => (ind (a1 i) (b1 i)).f (x i)) (by grind), prod_congr rfl (g := fun i => (ind (a i) (b i)).f (x i)) (f := fun i => (ind (a2 i) (b2 i)).f (x i)) (by grind), ← add_mul]
  --> ⊢ … = ((ind (a1 d) (b1 d)).f (x.ofLp d) + (ind (a2 d) (b2 d)).f (x.ofLp d)) * ∏ i ∈ univ.erase d, (ind (a i) (b i)).f (x.ofLp i)
  congr 1; have := h d; simp only [ind_f]; /-> this : a1 d = a d ∧ b2 d = b d ∧ if d = d then b1 d = a2 d ∧ a d ≤ b1 d ∧ b1 d ≤ b d else b1 d = b d ∧ a2 d = a d  ⊢ (if a d < x.ofLp d ∧ x.ofLp d ≤ b d then 1 else 0) = (if a1 d < x.ofLp d ∧ x.ofLp d ≤ b1 d then 1 else 0) + if a2 d < x.ofLp d ∧ x.ofLp d ≤ b2 d then 1 else 0 -/ grind

def Mix (t : ℝ) (l : ℕ → ℝ) (v : ℝ) := (1-t) * l 0 + t * l 1 ≤ v
section
variable {t a b : ℝ} {f g : ℕ → ℝ}
lemma Mix.add (h : Mix t f a) (k : Mix t g b) : Mix t (fun e => f e + g e) (a+b) := by unfold Mix at *; /-> h : (1 - t) * f 0 + t * f 1 ≤ a;  k : (1 - t) * g 0 + t * g 1 ≤ b  ⊢ (1 - t) * (fun e => f e + g e) 0 + t * (fun e => f e + g e) 1 ≤ a + b -/ linarith
lemma Mix.c (c : ℝ) : Mix t (fun _ => c) c := by unfold Mix; /-> ⊢ (1 - t) * (fun x => c) 0 + t * (fun x => c) 1 ≤ c -/ linarith
lemma Mix.cm (h : Mix t f a) {c} (p : 0 ≤ c) : Mix t (fun e => c * f e) (c*a) := by unfold Mix at *; /-> h : (1 - t) * f 0 + t * f 1 ≤ a  ⊢ (1 - t) * (fun e => c * f e) 0 + t * (fun e => c * f e) 1 ≤ c * a -/ linarith [mul_le_mul_of_nonneg_left h p]
lemma Mix.sum (s : Finset ℕ) {f : ℕ → ℕ → ℝ} {a : ℕ → ℝ} (h : ∀ i, Mix t (f i) (a i)) : Mix t (fun e => ∑ i ∈ s, f i e) (∑ i ∈ s, a i) := by
  simp only [Mix, mul_sum, ← sum_add_distrib]; /-> ⊢ ∑ x ∈ s, ((1 - t) * f x 0 + t * f x 1) ≤ ∑ i ∈ s, a i -/ exact sum_le_sum fun i _ => h i
lemma Mix.ite (p : Prop) [Decidable p] (h : Mix t f a) : Mix t (fun e => if p then f e else 0) (if p then a else 0) := by
  split_ifs; /-> h✝ : p  ⊢ Mix t (fun e => f e) a -/ exacts [h, .c 0]
lemma Mix.le (h : Mix t f a) (i : 0 ≤ t ∧ t ≤ 1) (k : ∀ e < 2, b ≤ f e) : b ≤ a := by
  unfold Mix at h; /-> h : (1 - t) * f 0 + t * f 1 ≤ a -/ nlinarith [k 0 two_pos, k 1 one_lt_two]
lemma Mix.mul (h : Mix t f a) (k : Mix t g b) (i : 0 ≤ t ∧ t ≤ 1) (l : ∀ e < 2, 0 < f e ∧ 1 ≤ f e * g e) : 1 ≤ a * b := by
  have p : 0 < a := (lt_min (l 0 two_pos).1 (l 1 one_lt_two).1).trans_le (h.le i fun e l => by interval_cases e <;> simp)
  have := (h.add (k.cm (sq_nonneg a))).le (b := 2*a) i fun e m => le_of_mul_le_mul_left (by nlinarith [sq_nonneg (f e-a), (l e m).2, sq_nonneg a]) (l e m).1
  --> this : 2 * a ≤ a + a ^ 2 * b
  exact le_of_mul_le_mul_left (by linarith) p
end
end
end
section
open MeasureTheory Finset Real
noncomputable section
instance : MeasureSpace Bool := ⟨Measure.count⟩
instance : IsFiniteMeasure (volume : Measure Bool) := inferInstanceAs (IsFiniteMeasure Measure.count)
@[simp] lemma vol_b (s : Bool) : volume {s} = 1 := Measure.count_singleton s
abbrev XX := Space × Bool
def sp (s : Bool) : NS Bool := .mk (fun t => if t = s then 1 else 0) ⟨⟨.of_discrete, 1, fun x => by split_ifs <;> simp⟩, .of_finite⟩
lemma int_b (f : Bool → ℝ) : ∫ s, f s = ∑ s, f s := by rw [integral_fintype .of_finite]; simp [Measure.real]
def so (s : Bool) (f : NS Space) : NS XX := tn f (sp s)
lemma ip_so (s t f g) : ip (so s f) (so t g) = if s = t then ip f g else 0 := by
  rw [so, so, ip_tn, ip_eq (sp s), int_b]; /-> ⊢ (ip f) g * ∑ s_1, (sp s).f s_1 * (sp t).f s_1 = if s = t then (ip f) g else 0 -/ cases s <;> cases t <;> simp [sp]
structure RepF (Ψ : FK XX) (γ : BF (NS Space)) (Γ : BF (NS (Space × Space))) : Prop where
  g : ∀ f g, γ f g = ∑ s, fp 5 (an (so s f) Ψ) (an (so s g) Ψ)
  G : ∀ f g h k, Γ (tn f g) (tn h k) = ∑ s, ∑ t, fp 4 (an (so t g) (an (so s f) Ψ)) (an (so t k) (an (so s h) Ψ))
def PS {κ : Type} [Fintype κ] (K : κ → κ → ℝ) := ∀ b : κ → ℝ, 0 ≤ ∑ x, ∑ y, b x * K x y * b y
section
variable {κ ι : Type} [Fintype κ] [Fintype ι] [DecidableEq ι] {K L : κ → κ → ℝ}
lemma PS.add (h : PS K) (k : PS L) : PS fun x y => K x y + L x y := fun b => by
  simpa only [mul_add, add_mul, sum_add_distrib] using add_nonneg (h b) (k b)
lemma PS.cg (h : PS K) (e : ∀ x y, K x y = L x y) : PS L := funext₂ e ▸ h
lemma PS.bf {V : Type} [AddCommGroup V] [Module ℝ V] (B : BF V) (h : ∀ x, 0 ≤ B x x) (v : κ → V) : PS fun x y => B (v x) (v y) := fun b => by
  --> ⊢ 0 ≤ ∑ x, ∑ y, b x * (fun x y => (B (v x)) (v y)) x y * b y
  rw [← bf_ss]; /-> ⊢ 0 ≤ (B (∑ i, b i • v i)) (∑ j, b j • v j) -/ exact h _
lemma PS.f (n) (v : κ → FK XX) : PS fun x y => fp n (v x) (v y) := .bf _ (fp_nn n) v
variable {Ψ : FK XX} {γ : BF (NS Space)} {Γ : BF (NS (Space × Space))} (R : RepF Ψ γ Γ)
lemma pair_le {n : ℕ} {u v : ℕ → NS Space} {C : ℝ} (p : 0 < C) (h : ∑ k ∈ range n, ip (v k) (v k) ≤ C) (s t) :
    fp 4 (∑ k ∈ range n, an (so t (v k)) (an (so s (u k)) Ψ)) (∑ k ∈ range n, an (so t (v k)) (an (so s (u k)) Ψ)) ≤ C * ∑ k ∈ range n, fp 5 (an (so s (u k)) Ψ) (an (so s (u k)) Ψ) := by
  generalize e : ∑ k ∈ range n, an (so t (v k)) (an (so s (u k)) Ψ) = x
  --> x : FK XX;  e : ∑ k ∈ range n, (an (so t (v k))) ((an (so s (u k))) Ψ) = x
  --> ⊢ ((fp 4) x) x ≤ C * ∑ k ∈ range n, ((fp 5) ((an (so s (u k))) Ψ)) ((an (so s (u k))) Ψ)
  have : ∑ k ∈ range n, 2*C * fp 4 x (an (so t (v k)) (an (so s (u k)) Ψ)) ≤ ∑ k ∈ range n, (C^2 * fp 5 (an (so s (u k)) Ψ) (an (so s (u k)) Ψ) + fp 4 x x * ip (v k) (v k)) := sum_le_sum fun k _ => by
    --> k : ℕ;  x✝ : k ∈ range n
    --> ⊢ 2 * C * ((fp 4) x) ((an (so t (v k))) ((an (so s (u k))) Ψ)) ≤ C ^ 2 * … + ((fp 4) x) x * (ip (v k)) (v k)
    have := bf_cs (fp 5) (fp_nn 5) (an (so s (u k)) Ψ) (cr (so t (v k)) x) C
    --> this : C * (((fp 5) ((an (so s (u k))) Ψ)) ((cr (so t (v k))) x) + ((fp 5) ((cr (so t (v k))) x)) ((an (so s (u k))) Ψ)) ≤ C ^ 2 * ((fp 5) ((an (so s (u k))) Ψ)) ((an (so s (u k))) Ψ) + ((fp 5) ((cr (so t (v k))) x)) ((cr (so t (v k))) x)
    rw [cr_cr, cr_l, cr_r, ip_so, if_pos rfl, fp_comm 4 _ x] at this; /-> this : C * (((fp 4) x) ((an (so t (v k))) ((an (so s (u k))) Ψ)) + ((fp 4) x) ((an (so t (v k))) ((an (so s (u k))) Ψ))) ≤ … + ((ip (v k)) (v k) * ((fp (3 + 1)) x) x - ((fp 3) ((an (so t (v k))) x)) ((an (so t (v k))) x)) -/ linarith [fp_nn 3 (an (so t (v k)) x)]
  simp only [sum_add_distrib, ← mul_sum] at this; rw [← map_sum, e] at this
  --> this : 2 * C * ((fp 4) x) x ≤ C ^ 2 * ∑ i ∈ range n, ((fp 5) ((an (so s (u i))) Ψ)) ((an (so s (u i))) Ψ) + ((fp 4) x) x * ∑ i ∈ range n, (ip (v i)) (v i)
  exact le_of_mul_le_mul_left (by linarith [mul_le_mul_of_nonneg_left h (fp_nn 4 x)]) p
include R in
lemma tail_le {n : ℕ} (u : ℕ → NS Space) {v : ℕ → NS Space} {C : ℝ} (p : 0 < C) (h : ∑ k ∈ range n, ip (v k) (v k) ≤ C) :
    Γ (∑ k ∈ range n, (tn (u k) (v k) + tn (v k) (u k))) (∑ k ∈ range n, (tn (u k) (v k) + tn (v k) (u k))) ≤ 4 * C * ∑ k ∈ range n, γ (u k) (u k) := by
  let x := fun s t => ∑ k ∈ range n, an (so t (v k)) (an (so s (u k)) Ψ)
  have : Γ (∑ k ∈ range n, (tn (u k) (v k) + tn (v k) (u k))) (∑ k ∈ range n, (tn (u k) (v k) + tn (v k) (u k))) = 2 * fp 4 (x true false - x false true) (x true false - x false true) := by
    simp only [x, ← sum_sub_distrib, map_sum, LinearMap.sum_apply, mul_sum]; congr! 2
    --> a✝¹ : x✝¹ ∈ range n;  a✝ : x✝ ∈ range n
    --> ⊢ (Γ ((tn (u x✝)) (v x✝) + (tn (v x✝)) (u x✝))) ((tn (u x✝¹)) (v x✝¹) + (tn (v x✝¹)) (u x✝¹)) = 2 * ((fp 4) ((an (so false (v x✝))) ((an (so true (u x✝))) Ψ) - (an (so true (v x✝))) ((an (so false (u x✝))) Ψ))) ((an (so false (v x✝¹))) ((an (so true (u x✝¹))) Ψ) - (an (so true (v x✝¹))) ((an (so false (u x✝¹))) Ψ))
    simp [R.G, fun s t i j => an_an (so s (u i)) (so t (v j))]; ring
  have a : fp 4 (x _ _) (x _ _) ≤ _ := pair_le p h true false
  --> a : ((fp 4) (x true false)) (x true false) ≤ C * ∑ k ∈ range n, ((fp 5) ((an (so true (u k))) Ψ)) ((an (so true (u k))) Ψ)
  have b : fp 4 (x _ _) (x _ _) ≤ _ := pair_le p h false true
  --> b : ((fp 4) (x false true)) (x false true) ≤ C * ∑ k ∈ range n, ((fp 5) ((an (so false (u k))) Ψ)) ((an (so false (u k))) Ψ)
  have c := fp_nn 4 (x true false + x false true)
  --> c : 0 ≤ ((fp 4) (x true false + x false true)) (x true false + x false true)
  rw [this]; simp [R.g, sum_add_distrib] at c ⊢; linarith
variable {o : ι → NS Space} (ho : ∀ i j, ip (o i) (o j) = if i = j then 1 else 0)
def dl (i j : ι) : ℝ := if i = j then 1 else 0
def os (o : ι → NS Space) (x : ι × Bool) := so x.2 (o x.1)
include ho
lemma os_o (i j) : ip (os o i) (os o j) = if i = j then 1 else 0 := by
  simp [os, ip_so, ho, Prod.ext_iff]; /-> ⊢ (if i.2 = j.2 then if i.1 = j.1 then 1 else 0 else 0) = if i.1 = j.1 ∧ i.2 = j.2 then 1 else 0 -/ grind
lemma PS.bes (n) (v : κ → FK XX) : PS fun x y => (n+1 : ℕ) * fp (n+1) (v x) (v y) - ∑ i, ∑ s, fp n (an (so s (o i)) (v x)) (an (so s (o i)) (v y)) :=
  (PS.bf ((n+1:ℝ) • fp (n+1) - ∑ i, (fp n).compl₁₂ (an (os o i)) (an (os o i))) (fun x => by simpa using bessel _ (os_o ho) n x) v).cg fun x y => by simp [os, Fintype.sum_prod_type]
include R
local notation "g1" p:max q:max => γ (o p) (o q)
local notation "g2" p:max q:max r:max s:max => Γ (tn (o p) (o q)) (tn (o r) (o s))
lemma ps_S : PS fun x y : Option (ι × ι) => x.elim (y.elim (fp 6 Ψ Ψ) fun y => g1 y.1 y.2) fun x => y.elim (g1 x.1 x.2) fun y => dl x.1 y.1 * g1 x.2 y.2 + g2 x.2 y.1 x.1 y.2 := by
  refine (PS.f 6 fun x : Option (ι × ι) => x.elim Ψ fun x => ∑ s, cr (so s (o x.1)) (an (so s (o x.2)) Ψ)).cg ?_
  --> ⊢ ∀ (x y : Option (ι × ι)), ((fp 6) (x.elim Ψ fun x => ∑ s, (cr (so s (o x.1))) ((an (so s (o x.2))) Ψ))) (y.elim Ψ fun x => ∑ s, (cr (so s (o x.1))) ((an (so s (o x.2))) Ψ)) = …
  rintro (_|⟨p,q⟩) (_|⟨r,s⟩)
  --> ⊢ ((fp 6) (none.elim Ψ …)) (none.elim Ψ …) = none.elim (none.elim (((fp 6) Ψ) Ψ) fun y => (γ (o y.1)) (o y.2)) fun x => none.elim ((γ (o x.1)) (o x.2)) …
  · rfl
  --> r s : ι
  --> ⊢ ((fp 6) (none.elim Ψ …)) ((some (r, s)).elim Ψ …) = none.elim ((some (r, s)).elim (((fp 6) Ψ) Ψ) fun y => (γ (o y.1)) (o y.2)) fun x => (some (r, s)).elim ((γ (o x.1)) (o x.2)) …
  · simp [R.g, cr_r]
  --> p q : ι
  --> ⊢ ((fp 6) ((some (p, q)).elim Ψ …)) (none.elim Ψ …) = (some (p, q)).elim (none.elim (((fp 6) Ψ) Ψ) fun y => (γ (o y.1)) (o y.2)) fun x => none.elim ((γ (o x.1)) (o x.2)) …
  · simp [R.g, cr_l, fp_comm 5]
  --> p q r s : ι
  --> ⊢ ((fp 6) ((some (p, q)).elim Ψ …)) ((some (r, s)).elim Ψ …) = (some (p, q)).elim ((some (r, s)).elim (((fp 6) Ψ) Ψ) fun y => (γ (o y.1)) (o y.2)) fun x => (some (r, s)).elim ((γ (o x.1)) (o x.2)) …
  · simp [R.g, R.G, cr_cr, ip_so, show ∀ i j, ip (o i) (o j) = dl i j from ho, fun a b => an_an (so a (o p)) (so b (o s))]; ring
lemma ps_T : PS fun x y : ι × ι => 3 * (dl x.1 y.1 * g1 x.2 y.2) - g2 x.2 y.1 x.1 y.2 - 2 * g2 x.2 y.1 y.2 x.1 := by
  let e := fun s t (x : ι × ι) => cr (so s (o x.1)) (an (so t (o x.2)) Ψ)
  have a := (PS.f 6 (e true false)).add (PS.f 6 (e false true))
  --> a : PS fun x y => ((fp 6) (e true false x)) (e true false y) + ((fp 6) (e false true x)) (e false true y)
  refine ((a.add a).add (PS.f 6 fun x => e true true x - e false false x)).cg ?_
  --> ⊢ ∀ (x y : ι × ι), ((fp 6) (e true false x)) (e true false y) + ((fp 6) (e false true x)) (e false true y) + (((fp 6) (e true false x)) (e true false y) + ((fp 6) (e false true x)) (e false true y)) + ((fp 6) (e true true x - e false false x)) (e true true y - e false false y) = …
  rintro ⟨p,q⟩ ⟨r,s⟩
  --> p q r s : ι  ⊢ (long)
  simp [e, R.g, R.G, cr_cr, ip_so, show ∀ i j, ip (o i) (o j) = dl i j from ho, fun a b => an_an (so a (o p)) (so b (o s))]; ring
lemma ps_Q : PS fun x y : ι × ι => dl x.1 y.1 * (4 * (dl x.2 y.2 * fp 6 Ψ Ψ) - 2 * g1 x.2 y.2) - dl x.2 y.2 * (2 * g1 x.1 y.1)
    + dl x.1 y.2 * (g1 x.2 y.1 - 2 * (dl x.2 y.1 * fp 6 Ψ Ψ)) + dl x.2 y.1 * g1 x.1 y.2 + g2 x.1 x.2 y.1 y.2 := by
  have e := fun s t => PS.f 8 fun x : ι × ι => cr (so s (o x.1)) (cr (so t (o x.2)) Ψ)
  --> e : ∀ (s t : Bool), PS fun x y => ((fp 8) ((cr (so s (o x.1))) ((cr (so t (o x.2))) Ψ))) ((cr (so s (o y.1))) ((cr (so t (o y.2))) Ψ))
  refine (((e true true).add (e true false)).add ((e false true).add (e false false))).cg ?_
  rintro ⟨p,q⟩ ⟨r,s⟩
  --> p q r s : ι  ⊢ (long)
  simp only [fp_comm 8 (cr (so _ (o p)) _), cr_cr]
  simp only [an_cr, map_sub, map_smul, LinearMap.sub_apply, LinearMap.smul_apply, cr_cr]
  simp [R.g, R.G, cr_l, cr_r, ip_so, show ∀ i j, ip (o i) (o j) = dl i j from ho, show ∀ i, dl r i = dl i r by simp [dl, eq_comm], show ∀ i, dl s i = dl i s by simp [dl, eq_comm]]; ring
lemma ps_C : PS fun p r : ι => 5 * g1 p r - ∑ q, g2 p q r q := by
  have e := fun s => PS.bes ho 4 fun p => an (so s (o p)) Ψ
  --> e : ∀ (s : Bool), PS fun x y => ↑(4 + 1) * ((fp (4 + 1)) ((an (so s (o x))) Ψ)) ((an (so s (o y))) Ψ) - ∑ i, ∑ s_1, ((fp 4) ((an (so s_1 (o i))) ((an (so s (o x))) Ψ))) ((an (so s_1 (o i))) ((an (so s (o y))) Ψ))
  refine ((e true).add (e false)).cg fun p r => ?_
  --> p r : ι
  --> ⊢ ↑(4 + 1) * ((fp (4 + 1)) ((an (so true (o p))) Ψ)) ((an (so true (o r))) Ψ) - ∑ i, ∑ s, ((fp 4) ((an (so s (o i))) ((an (so true (o p))) Ψ))) ((an (so s (o i))) ((an (so true (o r))) Ψ)) + (↑(4 + 1) * ((fp (4 + 1)) ((an (so false (o p))) Ψ)) ((an (so false (o r))) Ψ) - ∑ i, ∑ s, ((fp 4) ((an (so s (o i))) ((an (so false (o p))) Ψ))) ((an (so s (o i))) ((an (so false (o r))) Ψ))) = …
  simp [R.g, R.G, sum_add_distrib]; ring
lemma ps_B : PS fun p r : ι => dl p r * (12 * fp 6 Ψ Ψ - 2 * ∑ q, g1 q q) - 5 * g1 p r + ∑ q, g2 p q r q := by
  have e := fun s => PS.bes ho 6 fun p => cr (so s (o p)) Ψ
  --> e : ∀ (s : Bool), PS fun x y => ↑(6 + 1) * ((fp (6 + 1)) ((cr (so s (o x))) Ψ)) ((cr (so s (o y))) Ψ) - ∑ i, ∑ s_1, ((fp 6) ((an (so s_1 (o i))) ((cr (so s (o x))) Ψ))) ((an (so s_1 (o i))) ((cr (so s (o y))) Ψ))
  refine ((e true).add (e false)).cg fun p r => ?_
  --> p r : ι
  --> ⊢ ↑(6 + 1) * ((fp (6 + 1)) ((cr (so true (o p))) Ψ)) ((cr (so true (o r))) Ψ) - ∑ i, ∑ s, ((fp 6) ((an (so s (o i))) ((cr (so true (o p))) Ψ))) ((an (so s (o i))) ((cr (so true (o r))) Ψ)) + (↑(6 + 1) * ((fp (6 + 1)) ((cr (so false (o p))) Ψ)) ((cr (so false (o r))) Ψ) - ∑ i, ∑ s, ((fp 6) ((an (so s (o i))) ((cr (so false (o p))) Ψ))) ((an (so s (o i))) ((cr (so false (o r))) Ψ))) = …
  simp only [an_cr, map_sub, map_smul, LinearMap.sub_apply, LinearMap.smul_apply, cr_cr]
  have c : ∀ s t q, fp 4 (an (so s (o r)) (an (so t (o q)) Ψ)) (an (so s (o p)) (an (so t (o q)) Ψ)) = fp 4 (an (so t (o q)) (an (so s (o p)) Ψ)) (an (so t (o q)) (an (so s (o r)) Ψ)) := by
    intro s t q; rw [fp_comm, an_an (so s _), an_an (so s _)]; /-> s t : Bool;  q : ι  ⊢ ((fp 4) (-(an (so t (o q))) ((an (so s (o p))) Ψ))) (-(an (so t (o q))) ((an (so s (o r))) Ψ)) = … -/ simp
  have d : ∀ s, fp 5 (an (so s (o r)) Ψ) (an (so s (o p)) Ψ) = fp 5 (an (so s (o p)) Ψ) (an (so s (o r)) Ψ) := fun _ => fp_comm _ _ _
  simp only [c]
  by_cases h : p = r
  --> h : p = r  ⊢ (long)
  · simp [h, R.g, R.G, cr_l, cr_r, ip_so, ho, dl, sum_add_distrib]; ring
  --> h : ¬p = r  ⊢ (long)
  · simp [h, Ne.symm h, R.g, R.G, cr_l, cr_r, ip_so, ho, dl, sum_add_distrib, d]; ring
lemma ps_N : 0 ≤ 30 * fp 6 Ψ Ψ - 10 * ∑ p, g1 p p + ∑ p, ∑ q, g2 p q p q := by
  have := nu_int _ (os_o ho) univ Ψ 5
  --> this : 0 ≤ ↑5 * (↑5 + 1) * ((fp 6) Ψ) Ψ - (2 * ↑5 + 1) * ∑ i, ((fp 6) Ψ) ((nu (os o) i) Ψ) + ∑ i, ∑ j, ((fp 6) Ψ) ((nu (os o) i) ((nu (os o) j) Ψ))
  simp only [nu_2 _ (os_o ho)] at this
  --> this : 0 ≤ … + ∑ x, ∑ x_1, ((if x = x_1 then ((fp 5) ((an (os o x)) Ψ)) ((an (os o x)) Ψ) else 0) + ((fp 4) ((an (os o x_1)) ((an (os o x)) Ψ))) ((an (os o x_1)) ((an (os o x)) Ψ)))
  simp only [nu_r, sum_add_distrib, sum_ite_eq, mem_univ, if_true] at this
  --> this : 0 ≤ ↑5 * (↑5 + 1) * ((fp 6) Ψ) Ψ - (2 * ↑5 + 1) * ∑ x, … + (∑ x, ((fp 5) ((an (os o x)) Ψ)) ((an (os o x)) Ψ) + ∑ x, ∑ x_1, …)
  simp [R.g, R.G, Fintype.sum_prod_type, os, sum_add_distrib] at this ⊢; linarith
def ovl (o : ι → NS Space) (a b c : ι) (Ψ : FK XX) : ℝ :=
  (an (os o (a,false)) (an (os o (a,true)) (an (os o (c,false)) (an (os o (c,true)) (an (os o (b,false)) (an (os o (b,true)) Ψ)))))).f []
omit R in
lemma ovl_le (a b c : ι) : ovl o a b c Ψ ^2 ≤ fp 6 Ψ Ψ := by
  have : ∀ n i F, fp n (an (os o i) F) (an (os o i) F) ≤ fp (n+1) F F := fun n i F => by simpa [os_o ho] using an_le n (os o i) F
  rw [ovl, ← fp_zero]; iterate 5 refine (this _ _ _).trans ?_
  --> ⊢ ((fp (0 + 1 + 1 + 1 + 1 + 1)) ((an (os o (b, true))) Ψ)) ((an (os o (b, true))) Ψ) ≤ ((fp 6) Ψ) Ψ
  exact this _ _ _
lemma ps_P {a b c : ι} (h1 : b ≠ a) (h2 : c ≠ a) (h3 : b ≠ c) :
    -2 * fp 6 Ψ Ψ + g1 a a - g1 b b / 2 - g1 c c / 2 + g2 b b b b / 2 + g2 c c c c / 2 + g2 b c b c / 4 ≤ ovl o a b c Ψ ^2 := by
  have O := os_o ho
  --> O : ∀ (i j : ι × Bool), (ip (os o i)) (os o j) = if i = j then 1 else 0
  have e : fp 6 Ψ (nu (os o) (b,true) (nu (os o) (b,false) (nu (os o) (c,true) (nu (os o) (c,false) (nu (os o) (a,true) (nu (os o) (a,false) Ψ)))))) = ovl o a b c Ψ ^2 := by
    rw [ovl, ← fp_zero]; /-> ⊢ … = ((fp 0) ((an (os o (a, false))) ((an (os o (a, true))) ((an (os o (c, false))) ((an (os o (c, true))) ((an (os o (b, false))) ((an (os o (b, true))) Ψ))))))) ((an (os o (a, false))) ((an (os o (a, true))) ((an (os o (c, false))) ((an (os o (c, true))) ((an (os o (b, false))) ((an (os o (b, true))) Ψ)))))) -/ simp [nu_r, an_nu _ O, h1, h2, h3]
  have H := fun s t => hunter _ O (b,s) (b,!s) (c,t) (c,!t) (a,true) (a,false) Ψ
  --> H : ∀ (s t : Bool), ((fp 6) Ψ) ((nu (os o) (b, s)) ((nu (os o) (b, !s)) Ψ) + (nu (os o) (b, !s)) ((nu (os o) (c, t)) Ψ) + (nu (os o) (c, t)) ((nu (os o) (c, !t)) Ψ) - (nu (os o) (b, !s)) Ψ - (nu (os o) (c, t)) Ψ + (nu (os o) (a, true)) Ψ + (nu (os o) (a, false)) Ψ - Ψ - Ψ) ≤ ((fp 6) Ψ) ((nu (os o) (b, s)) ((nu (os o) (b, !s)) ((nu (os o) (c, t)) ((nu (os o) (c, !t)) ((nu (os o) (a, true)) ((nu (os o) (a, false)) Ψ))))))
  have := And.intro (And.intro (H true true) (H true false)) (And.intro (H false true) (H false false))
  simp only [Bool.not_true, Bool.not_false, fun b => nu_c _ O (b,false) (b,true), e] at this
  simp only [map_add, map_sub, nu_2 _ O] at this
  simp [nu_r, h3, os] at this
  simp [R.g, R.G, an_self, fun f => an_an (so true f) (so false f)]
  linarith [this.1.1, this.1.2, this.2.1, this.2.2]
omit R ho
def Gram (Y : ℕ → ℕ → ℕ → ℕ → ℝ) := ∀ {κ : Type} [Fintype κ] {K : κ → κ → ℝ}, PS K → ∀ a b : κ → ℕ, 0 ≤ ∑ x, ∑ y, Y (a x) (b x) (a y) (b y) * K x y
def zz0 (M : ℕ) (Y : ℕ → ℕ → ℕ → ℕ → ℕ → ℝ) (n c : ℝ) := Y 0 M 0 M 0 + (∑ p ∈ range M, ∑ q ∈ range M, (4 * Y 2 p q p q - 2 * Y 2 p q q p)) + 12 * (∑ p ∈ range M, Y 4 p 0 p 0) + 30*n + 2*c
def zz1 (M : ℕ) (Y : ℕ → ℕ → ℕ → ℕ → ℕ → ℝ) (n c : ℝ) (p q : ℕ) := Y 0 M 0 p q + Y 0 p q M 0 + (∑ r ∈ range M, (Y 0 r p r q + 3 * Y 1 r p r q - 2 * Y 2 r p r q - 2 * Y 2 p r q r + Y 2 r p q r + Y 2 p r r q))
  + 5 * (Y 3 p 0 q 0 - Y 4 p 0 q 0) + (if p = q then (if p = 0 then -c else 0) + (if p = 1 then c/2 else 0) + (if p = 2 then c/2 else 0) - 10*n - 2 * ∑ r ∈ range M, Y 4 r 0 r 0 else 0)
def zz2 (Y : ℕ → ℕ → ℕ → ℕ → ℕ → ℝ) (n c : ℝ) (p q r s : ℕ) := Y 0 r p q s - Y 1 r p q s - 2 * Y 1 s p q r + Y 2 p q r s +
  (if q = s then Y 4 p 0 r 0 - Y 3 p 0 r 0 + (if p = r then n - (if p = 1 then (if q = 1 then c/2 else 0) + (if q = 2 then c/4 else 0) else 0) - (if p = 2 then (if q = 2 then c/2 else 0) else 0) else 0) else 0)
lemma s3c (f : ι → ι → ι → ℝ) : ∑ p, ∑ q, ∑ r, f p q r = ∑ p, ∑ q, ∑ r, f p r q := sum_congr rfl fun _ _ => sum_comm
lemma s3r (f : ι → ι → ι → ℝ) : ∑ p, ∑ q, ∑ r, f p q r = ∑ p, ∑ q, ∑ r, f r p q := by rw [sum_comm, s3c]
end
lemma cert {Ψ γ Γ} (R : RepF Ψ γ Γ) {o : ℕ → NS Space} (M) (hM : 2 < M) (ho : ∀ i j : Fin M, ip (o i) (o j) = if i = j then 1 else 0) {Y} (hY : ∀ t, Gram (Y t)) {n c : ℝ} (hn : 0 ≤ n) (hc : 0 ≤ c) :
    0 ≤ zz0 M Y n c * fp 6 Ψ Ψ + (∑ p ∈ range M, ∑ q ∈ range M, zz1 M Y n c p q * γ (o p) (o q)) +
    (∑ p ∈ range M, ∑ q ∈ range M, ∑ r ∈ range M, ∑ s ∈ range M, zz2 Y n c p q r s * Γ (tn (o p) (o q)) (tn (o r) (o s))) + c * ovl o 0 1 2 Ψ ^2 := by
  have S := hY 0 (ps_S R ho) (·.elim M (·.1)) (·.elim 0 (·.2))
  --> S : 0 ≤ ∑ x, ∑ y, Y 0 (x.elim M fun x => ↑x.1) (x.elim 0 fun x => ↑x.2) (y.elim M fun x => ↑x.1) (y.elim 0 fun x => ↑x.2) * x.elim (y.elim (((fp 6) Ψ) Ψ) fun y => (γ (o ↑y.1)) (o ↑y.2)) fun x => y.elim ((γ (o ↑x.1)) (o ↑x.2)) fun y => dl x.1 y.1 * (γ (o ↑x.2)) (o ↑y.2) + (Γ ((tn (o ↑x.2)) (o ↑y.1))) ((tn (o ↑x.1)) (o ↑y.2))
  have T := hY 1 (ps_T R ho) (·.1) (·.2)
  --> T : 0 ≤ ∑ x, ∑ y, Y 1 ↑x.1 ↑x.2 ↑y.1 ↑y.2 * (3 * (dl x.1 y.1 * (γ (o ↑x.2)) (o ↑y.2)) - (Γ ((tn (o ↑x.2)) (o ↑y.1))) ((tn (o ↑x.1)) (o ↑y.2)) - 2 * (Γ ((tn (o ↑x.2)) (o ↑y.1))) ((tn (o ↑y.2)) (o ↑x.1)))
  have Q := hY 2 (ps_Q R ho) (·.1) (·.2)
  --> Q : 0 ≤ ∑ x, ∑ y, Y 2 ↑x.1 ↑x.2 ↑y.1 ↑y.2 * (dl x.1 y.1 * (4 * (dl x.2 y.2 * ((fp 6) Ψ) Ψ) - 2 * (γ (o ↑x.2)) (o ↑y.2)) - dl x.2 y.2 * (2 * (γ (o ↑x.1)) (o ↑y.1)) + dl x.1 y.2 * ((γ (o ↑x.2)) (o ↑y.1) - 2 * (dl x.2 y.1 * ((fp 6) Ψ) Ψ)) + dl x.2 y.1 * (γ (o ↑x.1)) (o ↑y.2) + (Γ ((tn (o ↑x.1)) (o ↑x.2))) ((tn (o ↑y.1)) (o ↑y.2)))
  have C := hY 3 (ps_C R ho) (·) fun _ => 0
  --> C : 0 ≤ ∑ x, ∑ y, Y 3 (↑x) 0 (↑y) 0 * (5 * (γ (o ↑x)) (o ↑y) - ∑ q, (Γ ((tn (o ↑x)) (o ↑q))) ((tn (o ↑y)) (o ↑q)))
  have B := hY 4 (ps_B R ho) (·) fun _ => 0
  --> B : 0 ≤ ∑ x, ∑ y, Y 4 (↑x) 0 (↑y) 0 * (dl x y * (12 * ((fp 6) Ψ) Ψ - 2 * ∑ q, (γ (o ↑q)) (o ↑q)) - 5 * (γ (o ↑x)) (o ↑y) + ∑ q, (Γ ((tn (o ↑x)) (o ↑q))) ((tn (o ↑y)) (o ↑q)))
  have N := ps_N R ho
  --> N : 0 ≤ 30 * ((fp 6) Ψ) Ψ - 10 * ∑ p, (γ (o ↑p)) (o ↑p) + ∑ p, ∑ q, (Γ ((tn (o ↑p)) (o ↑q))) ((tn (o ↑p)) (o ↑q))
  have P := ps_P R ho (a := ⟨0, by omega⟩) (b := ⟨1, by omega⟩) (c := ⟨2, hM⟩) (by simp) (by simp) (by simp)
  --> P : -2 * ((fp 6) Ψ) Ψ + (γ (o ↑⟨0, ⋯⟩)) (o ↑⟨0, ⋯⟩) - (γ (o ↑⟨1, ⋯⟩)) (o ↑⟨1, ⋯⟩) / 2 - (γ (o ↑⟨2, hM⟩)) (o ↑⟨2, hM⟩) / 2 + (Γ ((tn (o ↑⟨1, ⋯⟩)) (o ↑⟨1, ⋯⟩))) ((tn (o ↑⟨1, ⋯⟩)) (o ↑⟨1, ⋯⟩)) / 2 + (Γ ((tn (o ↑⟨2, hM⟩)) (o ↑⟨2, hM⟩))) ((tn (o ↑⟨2, hM⟩)) (o ↑⟨2, hM⟩)) / 2 + (Γ ((tn (o ↑⟨1, ⋯⟩)) (o ↑⟨2, hM⟩))) ((tn (o ↑⟨1, ⋯⟩)) (o ↑⟨2, hM⟩)) / 4 ≤ ovl (fun i => o ↑i) ⟨0, ⋯⟩ ⟨1, ⋯⟩ ⟨2, hM⟩ Ψ ^ 2
  change _ ≤ ovl o 0 1 2 Ψ ^2 at P
  --> P : … ≤ ovl o 0 1 2 Ψ ^ 2
  have M0 : 0 < M := by omega
  have M1 : 1 < M := by omega
  simp only [Fintype.sum_option, Option.elim, Fintype.sum_prod_type, dl, mul_add, mul_sub, ite_mul, mul_ite, one_mul, zero_mul, mul_zero, sum_add_distrib, sum_sub_distrib, sum_ite_irrel, sum_const_zero, sum_ite_eq, mem_univ, if_true, mul_sum] at S T Q C B P
  --> P : -2 * ((fp 6) Ψ) Ψ + (γ (o 0)) (o 0) - (γ (o 1)) (o 1) / 2 - (γ (o 2)) (o 2) / 2 + (Γ ((tn (o 1)) (o 1))) ((tn (o 1)) (o 1)) / 2 + (Γ ((tn (o 2)) (o 2))) ((tn (o 2)) (o 2)) / 2 + (Γ ((tn (o 1)) (o 2))) ((tn (o 1)) (o 2)) / 4 ≤ ovl o 0 1 2 Ψ ^ 2
  --> S : 0 ≤ Y 0 M 0 M 0 * ((fp 6) Ψ) Ψ + ∑ x, ∑ x_1, Y 0 (↑x) (↑x_1) M 0 * (γ (o ↑x)) (o ↑x_1) + (∑ x, ∑ x_1, Y 0 M 0 ↑x ↑x_1 * (γ (o ↑x)) (o ↑x_1) + (∑ x, ∑ x_1, ∑ x_2, Y 0 ↑x ↑x_1 ↑x ↑x_2 * (γ (o ↑x_1)) (o ↑x_2) + ∑ x, ∑ x_1, ∑ x_2, ∑ x_3, Y 0 ↑x ↑x_1 ↑x_2 ↑x_3 * (Γ ((tn (o ↑x_1)) (o ↑x_2))) ((tn (o ↑x)) (o ↑x_3))))
  --> T : 0 ≤ ∑ x, ∑ x_1, ∑ x_2, Y 1 ↑x ↑x_1 ↑x ↑x_2 * (3 * (γ (o ↑x_1)) (o ↑x_2)) - ∑ x, ∑ x_1, ∑ x_2, ∑ x_3, Y 1 ↑x ↑x_1 ↑x_2 ↑x_3 * (Γ ((tn (o ↑x_1)) (o ↑x_2))) ((tn (o ↑x)) (o ↑x_3)) - ∑ x, ∑ x_1, ∑ x_2, ∑ x_3, Y 1 ↑x ↑x_1 ↑x_2 ↑x_3 * (2 * (Γ ((tn (o ↑x_1)) (o ↑x_2))) ((tn (o ↑x_3)) (o ↑x)))
  --> C : 0 ≤ ∑ x, ∑ x_1, Y 3 (↑x) 0 (↑x_1) 0 * (5 * (γ (o ↑x)) (o ↑x_1)) - ∑ x, ∑ x_1, ∑ i, Y 3 (↑x) 0 (↑x_1) 0 * (Γ ((tn (o ↑x)) (o ↑i))) ((tn (o ↑x_1)) (o ↑i))
  --> B : 0 ≤ ∑ x, Y 4 (↑x) 0 (↑x) 0 * (12 * ((fp 6) Ψ) Ψ) - ∑ x, ∑ i, Y 4 (↑x) 0 (↑x) 0 * (2 * (γ (o ↑i)) (o ↑i)) - ∑ x, ∑ x_1, Y 4 (↑x) 0 (↑x_1) 0 * (5 * (γ (o ↑x)) (o ↑x_1)) + ∑ x, ∑ x_1, ∑ i, Y 4 (↑x) 0 (↑x_1) 0 * (Γ ((tn (o ↑x)) (o ↑i))) ((tn (o ↑x_1)) (o ↑i))
  simp only [zz0, zz1, zz2, add_mul, sub_mul, mul_sub, ite_mul, zero_mul, sum_add_distrib, sum_sub_distrib, sum_ite_irrel, sum_const_zero, sum_ite_eq, sum_ite_mem, inter_self, sum_ite_eq', sum_mul]
  simp only [mem_range, M0, M1, hM, if_true, sum_ite_eq', sum_range, Fin.is_lt]
  have a1 := fun t => s3r fun p q r : Fin M => ∑ s : Fin M, Y t p q r s * Γ (tn (o q) (o r)) (tn (o p) (o s))
  --> a1 : ∀ (t : ℕ), ∑ p, ∑ q, ∑ r, ∑ s, Y t ↑p ↑q ↑r ↑s * (Γ ((tn (o ↑q)) (o ↑r))) ((tn (o ↑p)) (o ↑s)) = ∑ p, ∑ q, ∑ r, ∑ s, Y t ↑r ↑p ↑q ↑s * (Γ ((tn (o ↑p)) (o ↑q))) ((tn (o ↑r)) (o ↑s))
  --> ⊢ (long)
  have a2 := s3r fun p q r : Fin M => ∑ s : Fin M, Y 1 p q r s * Γ (tn (o q) (o r)) (tn (o s) (o p))
  --> a2 : ∑ p, ∑ q, ∑ r, ∑ s, Y 1 ↑p ↑q ↑r ↑s * (Γ ((tn (o ↑q)) (o ↑r))) ((tn (o ↑s)) (o ↑p)) = ∑ p, ∑ q, ∑ r, ∑ s, Y 1 ↑r ↑p ↑q ↑s * (Γ ((tn (o ↑p)) (o ↑q))) ((tn (o ↑s)) (o ↑r))
  --> ⊢ (long)
  conv_rhs at a2 => enter [2, p]; rw [s3c]
  --> a2 : … = ∑ p, ∑ p_1, ∑ q, ∑ r, Y 1 ↑r ↑p ↑p_1 ↑q * (Γ ((tn (o ↑p)) (o ↑p_1))) ((tn (o ↑q)) (o ↑r))
  --> ⊢ (long)
  have a3 := fun t => s3r fun r p q : Fin M => Y t r p r q * γ (o p) (o q)
  --> a3 : ∀ (t : ℕ), ∑ p, ∑ q, ∑ r, Y t ↑p ↑q ↑p ↑r * (γ (o ↑q)) (o ↑r) = ∑ p, ∑ q, ∑ r, Y t ↑r ↑p ↑r ↑q * (γ (o ↑p)) (o ↑q)
  --> ⊢ (long)
  have a4 := s3r fun r p q : Fin M => Y 2 r p q r * γ (o p) (o q)
  --> a4 : ∑ p, ∑ q, ∑ r, Y 2 ↑p ↑q ↑r ↑p * (γ (o ↑q)) (o ↑r) = ∑ p, ∑ q, ∑ r, Y 2 ↑r ↑p ↑q ↑r * (γ (o ↑p)) (o ↑q)
  --> ⊢ (long)
  have a5 := s3c fun p r q : Fin M => Y 2 p r q r * γ (o p) (o q)
  --> a5 : ∑ p, ∑ q, ∑ r, Y 2 ↑p ↑q ↑r ↑q * (γ (o ↑p)) (o ↑r) = ∑ p, ∑ q, ∑ r, Y 2 ↑p ↑r ↑q ↑r * (γ (o ↑p)) (o ↑q)
  --> ⊢ (long)
  have a6 := s3c fun p r q : Fin M => Y 2 p r r q * γ (o p) (o q)
  --> a6 : ∑ p, ∑ q, ∑ r, Y 2 ↑p ↑q ↑q ↑r * (γ (o ↑p)) (o ↑r) = ∑ p, ∑ q, ∑ r, Y 2 ↑p ↑r ↑r ↑q * (γ (o ↑p)) (o ↑q)
  --> ⊢ (long)
  have a7 := fun t => s3c fun p r q : Fin M => Y t p 0 r 0 * Γ (tn (o p) (o q)) (tn (o r) (o q))
  --> a7 : ∀ (t : ℕ), ∑ p, ∑ q, ∑ r, Y t (↑p) 0 (↑q) 0 * (Γ ((tn (o ↑p)) (o ↑r))) ((tn (o ↑q)) (o ↑r)) = ∑ p, ∑ q, ∑ r, Y t (↑p) 0 (↑r) 0 * (Γ ((tn (o ↑p)) (o ↑q))) ((tn (o ↑r)) (o ↑q))
  --> ⊢ (long)
  have a8 := sum_comm (s := univ) (t := univ) (f := fun p q : Fin M => Y 4 p 0 p 0 * γ (o q) (o q))
  --> a8 : ∑ x, ∑ y, Y 4 (↑x) 0 (↑x) 0 * (γ (o ↑y)) (o ↑y) = ∑ y, ∑ x, Y 4 (↑x) 0 (↑x) 0 * (γ (o ↑y)) (o ↑y)
  --> ⊢ (long)
  simp only [mul_left_comm (Y _ _ _ _ _) (OfNat.ofNat _), mul_assoc, ← mul_sum] at S T Q C B a7 a8 ⊢
  --> T : 0 ≤ 3 * ∑ i, ∑ i_1, ∑ i_2, Y 1 ↑i ↑i_1 ↑i ↑i_2 * (γ (o ↑i_1)) (o ↑i_2) - … - 2 * ∑ i, ∑ i_1, ∑ i_2, ∑ i_3, Y 1 ↑i ↑i_1 ↑i_2 ↑i_3 * (Γ ((tn (o ↑i_1)) (o ↑i_2))) ((tn (o ↑i_3)) (o ↑i))
  --> C : 0 ≤ 5 * ∑ i, ∑ i_1, Y 3 (↑i) 0 (↑i_1) 0 * (γ (o ↑i)) (o ↑i_1) - ∑ x, ∑ x_1, Y 3 (↑x) 0 (↑x_1) 0 * ∑ i, …
  --> B : 0 ≤ 12 * ∑ i, Y 4 (↑i) 0 (↑i) 0 * ((fp 6) Ψ) Ψ - 2 * ∑ i, Y 4 (↑i) 0 (↑i) 0 * ∑ i, (γ (o ↑i)) (o ↑i) - 5 * ∑ i, ∑ i_1, Y 4 (↑i) 0 (↑i_1) 0 * (γ (o ↑i)) (o ↑i_1) + ∑ x, ∑ x_1, Y 4 (↑x) 0 (↑x_1) 0 * ∑ i, …
  --> a7 : ∀ (t : ℕ), ∑ x, ∑ x_1, Y t (↑x) 0 (↑x_1) 0 * ∑ i, (Γ ((tn (o ↑x)) (o ↑i))) ((tn (o ↑x_1)) (o ↑i)) = …
  --> a8 : ∑ x, Y 4 (↑x) 0 (↑x) 0 * ∑ i, (γ (o ↑i)) (o ↑i) = ∑ y, ∑ x, Y 4 (↑x) 0 (↑x) 0 * (γ (o ↑y)) (o ↑y)
  --> ⊢ (long)
  simp only [← sum_mul] at S T Q C B a3 a4 a5 a6 a7 a8 ⊢
  --> B : 0 ≤ 12 * ((∑ i, Y 4 (↑i) 0 (↑i) 0) * ((fp 6) Ψ) Ψ) - 2 * ((∑ i, Y 4 (↑i) 0 (↑i) 0) * ∑ i, (γ (o ↑i)) (o ↑i)) - … + …
  --> a3 : ∀ (t : ℕ), … = ∑ x, ∑ x_1, (∑ i, Y t ↑i ↑x ↑i ↑x_1) * (γ (o ↑x)) (o ↑x_1)
  --> a4 : … = ∑ x, ∑ x_1, (∑ i, Y 2 ↑i ↑x ↑x_1 ↑i) * (γ (o ↑x)) (o ↑x_1)
  --> a5 : … = ∑ x, ∑ x_1, (∑ i, Y 2 ↑x ↑i ↑x_1 ↑i) * (γ (o ↑x)) (o ↑x_1)
  --> a6 : … = ∑ x, ∑ x_1, (∑ i, Y 2 ↑x ↑i ↑i ↑x_1) * (γ (o ↑x)) (o ↑x_1)
  --> a8 : (∑ i, Y 4 (↑i) 0 (↑i) 0) * ∑ i, (γ (o ↑i)) (o ↑i) = ∑ x, (∑ i, Y 4 (↑i) 0 (↑i) 0) * (γ (o ↑x)) (o ↑x)
  --> ⊢ (long)
  linarith [a1 0, a1 1, a3 0, a3 1, a3 2, a7 3, a7 4, mul_nonneg hn N, mul_le_mul_of_nonneg_left P hc]
end
end
section
open MeasureTheory Finset Real
noncomputable section
abbrev Cf := Fin 6 → Space
abbrev P6 := Equiv.Perm (Fin 6)
def sg (σ : P6) : ℝ := (Equiv.Perm.sign σ : ℤ)
lemma sg_mul (σ τ) : sg (σ*τ) = sg σ * sg τ := by simp [sg]
lemma sg_sq (σ) : sg σ * sg σ = 1 := by rw [← sg_mul]; simp [sg]
lemma sg_swap {i j} (h : i ≠ j) : sg (Equiv.swap i j) = -1 := by simp [sg, h]
def s0 (i : Fin 6) : Bool := i.1 < 3
lemma stab {ψ : Cf → ℝ} (h : Pauli 3 ψ) (τ : P6) : s0 ∘ τ = s0 → ∀ x, ψ (x ∘ τ) = sg τ * ψ x := …  -- left out, as it's proved elsewhere
def pm (σ : P6) : NS Cf →ₗ[ℝ] NS Cf := pull (mp_perm σ)
def n0 : ℝ := ∑ σ : P6, if s0 ∘ σ = s0 then 1 else 0
lemma n0_pos : 0 < n0 := sum_pos' (fun _ _ => by positivity) ⟨1, mem_univ _, by simp⟩
def sc (s : Fin 6 → Bool) : NS Cf →ₗ[ℝ] NS Cf := (√n0)⁻¹ • ∑ σ : P6, (if s ∘ σ = s0 then sg σ else 0) • pm σ
lemma sc_q {ψ : NS Cf} (h : Pauli 3 ψ.f) (q : NS Cf → ℝ) (hq : ∀ (c : ℝ) f, q (c • f) = c*c * q f) : ∑ s, q (sc s ψ) = ∑ σ, q (pm σ ψ) := by
  have : ∀ s, q (sc s ψ) = ∑ σ : P6, if s ∘ σ = s0 then q (pm σ ψ) else 0 := by
    intro s
    --> s : Fin 6 → Bool
    simp only [sc, LinearMap.smul_apply, LinearMap.sum_apply]
    --> ⊢ q ((√n0)⁻¹ • ∑ x, (if s ∘ ⇑x = s0 then sg x else 0) • (pm x) ψ) = ∑ σ, if s ∘ ⇑σ = s0 then q ((pm σ) ψ) else 0
    by_cases z : ∃ σ : P6, s ∘ σ = s0
    --> z : ∃ σ, s ∘ ⇑σ = s0
    · obtain ⟨σ, z⟩ := z
      --> σ : P6;  z : s ∘ ⇑σ = s0
      have e : ∀ τ : P6, s ∘ ⇑(σ*τ) = s0 ∘ τ := fun τ => by rw [← z]; /-> τ : P6  ⊢ s ∘ ⇑(σ * τ) = (s ∘ ⇑σ) ∘ ⇑τ -/ rfl
      have p : ∀ τ : P6, s0 ∘ τ = s0 → pm (σ*τ) ψ = sg τ • pm σ ψ := fun τ t => NS.ext fun x => stab h τ t (x ∘ σ)
      have a : ∑ σ : P6, (if s ∘ σ = s0 then sg σ else 0) • pm σ ψ = n0 • sg σ • pm σ ψ := by
        rw [← Equiv.sum_comp (Equiv.mulLeft σ), n0, sum_smul]; refine sum_congr rfl fun τ _ => ?_
        --> τ : P6;  x✝ : τ ∈ univ
        --> ⊢ (if s ∘ ⇑((Equiv.mulLeft σ) τ) = s0 then sg ((Equiv.mulLeft σ) τ) else 0) • (pm ((Equiv.mulLeft σ) τ)) ψ = (if s0 ∘ ⇑τ = s0 then 1 else 0) • sg σ • (pm σ) ψ
        simp only [Equiv.coe_mulLeft, e]; /-> ⊢ (if s0 ∘ ⇑τ = s0 then sg (σ * τ) else 0) • (pm (σ * τ)) ψ = (if s0 ∘ ⇑τ = s0 then 1 else 0) • sg σ • (pm σ) ψ -/ split_ifs with t <;> simp [p, t, sg_mul, smul_smul, mul_assoc, sg_sq]
      have b : (∑ σ : P6, if s ∘ σ = s0 then q (pm σ ψ) else 0) = n0 * q (pm σ ψ) := by
        rw [← Equiv.sum_comp (Equiv.mulLeft σ), n0, sum_mul]; refine sum_congr rfl fun τ _ => ?_
        --> τ : P6;  x✝ : τ ∈ univ
        --> ⊢ (if s ∘ ⇑((Equiv.mulLeft σ) τ) = s0 then q ((pm ((Equiv.mulLeft σ) τ)) ψ) else 0) = (if s0 ∘ ⇑τ = s0 then 1 else 0) * q ((pm σ) ψ)
        simp only [Equiv.coe_mulLeft, e]; /-> ⊢ (if s0 ∘ ⇑τ = s0 then q ((pm (σ * τ)) ψ) else 0) = (if s0 ∘ ⇑τ = s0 then 1 else 0) * q ((pm σ) ψ) -/ split_ifs with t <;> simp [p, t, hq, sg_sq]
      rw [a, b, hq, hq, hq, sg_sq, ← mul_inv, mul_self_sqrt n0_pos.le]; have := n0_pos; /-> this : 0 < n0  ⊢ n0⁻¹ * (n0 * n0 * (1 * q ((pm σ) ψ))) = n0 * q ((pm σ) ψ) -/ field_simp
    --> z : ¬∃ σ, s ∘ ⇑σ = s0
    · simpa [not_exists.1 z] using hq 0 0
  simp only [this]; rw [sum_comm]; /-> ⊢ (∑ y, ∑ x, if x ∘ ⇑y = s0 then q ((pm y) ψ) else 0) = ∑ σ, q ((pm σ) ψ) -/ simp only [← Equiv.eq_comp_symm, sum_ite_eq', mem_univ, if_true]
lemma sc_swap (ψ s x) {i j} (h : i ≠ j) : (sc s ψ).f x = - (sc (s ∘ Equiv.swap i j) ψ).f (x ∘ Equiv.swap i j) := by
  simp only [sc, LinearMap.smul_apply, LinearMap.sum_apply, NS.smul_f, NS.sum_f]
  --> ⊢ (√n0)⁻¹ * ∑ i, (if s ∘ ⇑i = s0 then sg i else 0) * ((pm i) ψ).f x = -((√n0)⁻¹ * ∑ i_1, (if (s ∘ ⇑(Equiv.swap i j)) ∘ ⇑i_1 = s0 then sg i_1 else 0) * ((pm i_1) ψ).f (x ∘ ⇑(Equiv.swap i j)))
  rw [← mul_neg, ← sum_neg_distrib, ← Equiv.sum_comp (Equiv.mulLeft (Equiv.swap i j))]
  --> ⊢ (√n0)⁻¹ * ∑ i_1, (if s ∘ ⇑((Equiv.mulLeft (Equiv.swap i j)) i_1) = s0 then sg ((Equiv.mulLeft (Equiv.swap i j)) i_1) else 0) * ((pm ((Equiv.mulLeft (Equiv.swap i j)) i_1)) ψ).f x = (√n0)⁻¹ * ∑ x_1, -((if (s ∘ ⇑(Equiv.swap i j)) ∘ ⇑x_1 = s0 then sg x_1 else 0) * ((pm x_1) ψ).f (x ∘ ⇑(Equiv.swap i j)))
  congr 1; refine sum_congr rfl fun τ _ => ?_
  --> τ : Equiv.Perm (Fin 6);  x✝ : τ ∈ univ
  --> ⊢ (if s ∘ ⇑((Equiv.mulLeft (Equiv.swap i j)) τ) = s0 then sg ((Equiv.mulLeft (Equiv.swap i j)) τ) else 0) * ((pm ((Equiv.mulLeft (Equiv.swap i j)) τ)) ψ).f x = -((if (s ∘ ⇑(Equiv.swap i j)) ∘ ⇑τ = s0 then sg τ else 0) * ((pm τ) ψ).f (x ∘ ⇑(Equiv.swap i j)))
  simp only [Equiv.coe_mulLeft, sg_mul, sg_swap h, pm, pull_f, Equiv.Perm.coe_mul, Function.comp_assoc]; /-> ⊢ (if s ∘ ⇑(Equiv.swap i j) ∘ ⇑τ = s0 then -1 * sg τ else 0) * ψ.f (x ∘ ⇑(Equiv.swap i j) ∘ ⇑τ) = -((if s ∘ ⇑(Equiv.swap i j) ∘ ⇑τ = s0 then sg τ else 0) * ψ.f (x ∘ ⇑(Equiv.swap i j) ∘ ⇑τ)) -/ split_ifs <;> simp
attribute [local irreducible] sc
lemma mp_un (n) : MeasurePreserving fun y : Fin n → XX => ((fun i => (y i).1, fun i => (y i).2) : _ × _) :=
  volume_measurePreserving_arrowProdEquivProdArrow Space Bool (Fin n)
lemma int_zip {n} {F : (Fin n → XX) → ℝ} (h : Nice F) : ∫ y, F y = ∑ s : Fin n → Bool, ∫ x : Fin n → Space, F fun i => (x i, s i) := by
  have m := (volume_measurePreserving_arrowProdEquivProdArrow Space Bool (Fin n)).symm
  --> m : MeasurePreserving (⇑(MeasurableEquiv.arrowProdEquivProdArrow Space Bool (Fin n)).symm) volume volume
  rw [← mp_int m h.b.m, fub (h.comp m).i, integral_fintype .of_finite]
  --> ⊢ ∑ x, volume.real {x} • ∫ (a : Fin n → Space), F ((MeasurableEquiv.arrowProdEquivProdArrow Space Bool (Fin n)).symm (a, x)) = …
  refine sum_congr rfl fun s _ => ?_
  --> s : Fin n → Bool;  x✝ : s ∈ univ  ⊢ volume.real {s} • ∫ (a : Fin n → Space), F (… (a, s)) = …
  simp [Measure.real, volume_pi]; /-> ⊢ (∫ (a : Fin n → Space), … ∂Measure.pi fun x => volume) = ∫ (x : Fin n → Space), F fun i => (x i, s i) ∂Measure.pi fun x => volume -/ rfl
def em0 (ψ : NS Cf) (y : Fin 6 → XX) := (sc (fun i => (y i).2) ψ).f fun i => (y i).1
lemma em0_n (ψ) : Nice (em0 ψ) := by
  have : ∀ s : Fin 6 → Bool, Nice fun t => if t = s then 1 else 0 := fun s => ⟨⟨.of_discrete, 1, fun x => by split_ifs <;> simp⟩, .of_finite⟩
  exact ((Nice.sum univ fun s => (sc s ψ).n.tens (this s)).comp (mp_un 6)).cg fun x => by simp [em0]
def emb (ψ : NS Cf) : FK XX := .mk (fun l => if l.length = 6 then em0 ψ fun i => l.getD i default else 0)
  (by
    --> ⊢ Anti fun l => if l.length = 6 then em0 ψ fun i => l.getD (↑i) default else 0
    intro l x y m
    --> l : List XX;  x y : XX;  m : List XX
    --> ⊢ (fun l => …) (l ++ x :: y :: m) = -(fun l => if l.length = 6 then em0 ψ fun i => l.getD (↑i) default else 0) (l ++ y :: x :: m)
    by_cases h : l.length + (m.length+1+1) = 6
    --> h : l.length + (m.length + 1 + 1) = 6
    · simp only [List.length_append, List.length_cons, h, if_true]
      --> ⊢ (em0 ψ fun i => (l ++ x :: y :: m).getD (↑i) default) = -em0 ψ fun i => (l ++ y :: x :: m).getD (↑i) default
      have : ∀ (i j) (u v : Fin 6 → XX), i ≠ j → v = u ∘ Equiv.swap i j → em0 ψ u = - em0 ψ v := fun i j u v h e => by subst e; /-> i j : Fin 6;  u : Fin 6 → XX;  h : i ≠ j  ⊢ em0 ψ u = -em0 ψ (u ∘ ⇑(Equiv.swap i j)) -/ exact sc_swap ψ _ _ h
      refine this ⟨l.length, by omega⟩ ⟨l.length+1, by omega⟩ _ _ (by simp) (funext fun i => ?_)
      --> i : Fin 6
      --> ⊢ … = ((fun i => (l ++ x :: y :: m).getD (↑i) default) ∘ ⇑(Equiv.swap ⟨l.length, ⋯⟩ ⟨l.length + 1, ⋯⟩)) i
      simp only [Function.comp, Equiv.swap_apply_def, Fin.ext_iff]; /-> ⊢ … = (l ++ x :: y :: m).getD (↑(if ↑i = l.length then ⟨l.length + 1, ⋯⟩ else if ↑i = l.length + 1 then ⟨l.length, ⋯⟩ else i)) default -/ grind
    --> h : ¬l.length + (m.length + 1 + 1) = 6
    · simp [h])
  (fun n => by
    --> ⊢ Nice fun x => if (List.ofFn x).length = 6 then em0 ψ fun i => (List.ofFn x).getD (↑i) default else 0
    by_cases h : n = 6
    --> h : n = 6
    · subst h; refine (em0_n ψ).cg fun x => ?_
      --> x : Fin 6 → XX
      --> ⊢ em0 ψ x = if (List.ofFn x).length = 6 then em0 ψ fun i => (List.ofFn x).getD (↑i) default else 0
      rw [if_pos (by simp)]; congr 1; ext1 i; /-> i : Fin 6  ⊢ x i = (List.ofFn x).getD (↑i) default -/ fin_cases i <;> rfl
    --> h : ¬n = 6
    · simpa [h] using Nice.zero)
lemma em_f (ψ) (y : Fin 6 → XX) : (emb ψ).f (.ofFn y) = em0 ψ y := by
  show (if (List.ofFn y).length = 6 then em0 ψ fun i => (List.ofFn y).getD i default else 0) = _
  --> ⊢ (if (List.ofFn y).length = 6 then em0 ψ fun i => (List.ofFn y).getD (↑i) default else 0) = em0 ψ y
  rw [if_pos (by simp)]; congr 1; ext1 i; /-> i : Fin 6  ⊢ (List.ofFn y).getD (↑i) default = y i -/ fin_cases i <;> rfl
lemma em_lin (t w : ℝ) (ψ φ) : emb (t • ψ + w • φ) = t • emb ψ + w • emb φ := by
  ext l; simp [emb, em0]; split_ifs <;> simp
def sl (n) (s : Fin n → Bool) (F : FK XX) (x : Fin n → Space) := F.f (.ofFn fun i => (x i, s i))
lemma fp_sl (n F G) : fp n F G = (n.factorial : ℝ)⁻¹ * ∑ s, ∫ x, sl n s F x * sl n s G x := by
  rw [fp_eq, ip_eq, int_zip ((NS.n _).mul (NS.n _))]; /-> ⊢ ((↑n.factorial)⁻¹ * ∑ s, ∫ (x : Fin n → Space), (((lv n) F).f fun i => (x i, s i)) * ((lv n) G).f fun i => (x i, s i)) = … -/ rfl
lemma sl_an (n s t f F x) : sl n s (an (so t f) F) x = ∫ y, f.f y * sl (n+1) (Fin.cons t s) F (Fin.cons y x) := by
  simp only [sl, an_f]; rw [fub ((NS.n _).bd (F.b1 _)).i, int_b]; /-> ⊢ ∑ s_1, ∫ (a : Space), (so t f).f (a, s_1) * F.f ((a, s_1) :: List.ofFn fun i => (x i, s i)) = ∫ (y : Space), f.f y * F.f (List.ofFn fun i => (Fin.cons y x i, Fin.cons t s i)) -/ cases t <;> simp [so, sp]
lemma sl_em (s ψ) : sl 6 s (emb ψ) = (sc s ψ).f := by ext x; /-> x : Fin 6 → Space  ⊢ sl 6 s (emb ψ) x = ((sc s) ψ).f x -/ rw [sl, em_f, em0]
lemma sum_cs {n} (f : (Fin (n+1) → Bool) → ℝ) : ∑ s, f s = ∑ t, ∑ s, f (Fin.cons t s) := by
  rw [← (Fin.consEquiv _).sum_comp, Fintype.sum_prod_type]; rfl
def c1 (χ : NS Cf) := con (pull (mp_cons 5) χ)
def c2 (χ : NS Cf) := con (pull (mp_cons2 4) χ)
def GA (ψ : NS Cf) : BF (NS Space) := (120:ℝ)⁻¹ • ∑ σ, ip.compl₁₂ (c1 (pm σ ψ)) (c1 (pm σ ψ))
def GB (ψ : NS Cf) : BF (NS (Space × Space)) := (24:ℝ)⁻¹ • ∑ σ, ip.compl₁₂ (c2 (pm σ ψ)) (c2 (pm σ ψ))
lemma GA_eq (ψ f g) : GA ψ f g = (120:ℝ)⁻¹ * ∑ σ, ip (c1 (pm σ ψ) f) (c1 (pm σ ψ) g) := by simp [GA]
lemma GB_eq (ψ f g) : GB ψ f g = (24:ℝ)⁻¹ * ∑ σ, ip (c2 (pm σ ψ) f) (c2 (pm σ ψ) g) := by simp [GB]
lemma em_rep {ψ : NS Cf} (h : Pauli 3 ψ.f) : RepF (emb ψ) (GA ψ) (GB ψ) := by
  constructor
  --> ⊢ ∀ (f g : NS Space), ((GA ψ) f) g = ∑ s, ((fp 5) ((an (so s f)) (emb ψ))) ((an (so s g)) (emb ψ))
  · intro f g
    --> f g : NS Space
    rw [GA_eq, ← sc_q h (fun χ => ip (c1 χ f) (c1 χ g)) (by simp [c1, mul_assoc]), sum_cs, mul_sum]
    --> ⊢ ∑ i, 120⁻¹ * ∑ s, (ip ((c1 ((sc (Fin.cons i s)) ψ)) f)) ((c1 ((sc (Fin.cons i s)) ψ)) g) = …
    simp only [fp_sl, sl_an, Nat.reduceAdd, sl_em, show (Nat.factorial 5 : ℝ) = 120 by norm_num [Nat.factorial], show (Nat.factorial 4 : ℝ) = 24 by norm_num [Nat.factorial], ip_eq]; /-> ⊢ ∑ x, 120⁻¹ * ∑ x_1, ∫ (x_2 : Fin 5 → Space), ((c1 ((sc (Fin.cons x x_1)) ψ)) f).f x_2 * ((c1 ((sc (Fin.cons x x_1)) ψ)) g).f x_2 = ∑ x, 120⁻¹ * ∑ x_1, ∫ (x_2 : Fin 5 → Space), (∫ (y : Space), f.f y * ((sc (Fin.cons x x_1)) ψ).f (Fin.cons y x_2)) * ∫ (y : Space), g.f y * ((sc (Fin.cons x x_1)) ψ).f (Fin.cons y x_2) -/ rfl
  --> ⊢ ∀ (f g h k : NS Space), ((GB ψ) ((tn f) g)) ((tn h) k) = ∑ s, ∑ t, ((fp 4) ((an (so t g)) ((an (so s f)) (emb ψ)))) ((an (so t k)) ((an (so s h)) (emb ψ)))
  · intro f g p q
    --> f g p q : NS Space
    --> ⊢ ((GB ψ) ((tn f) g)) ((tn p) q) = ∑ s, ∑ t, … ((an (so t q)) ((an (so s p)) (emb ψ)))
    rw [GB_eq, ← sc_q h (fun χ => ip (c2 χ (tn f g)) (c2 χ (tn p q))) (by simp [c2, mul_assoc]), sum_cs, mul_sum]
    --> ⊢ ∑ i, 24⁻¹ * ∑ s, (ip ((c2 ((sc (Fin.cons i s)) ψ)) ((tn f) g))) ((c2 ((sc (Fin.cons i s)) ψ)) ((tn p) q)) = …
    refine sum_congr rfl fun s _ => ?_
    --> s : Bool;  x✝ : s ∈ univ
    --> ⊢ 24⁻¹ * ∑ s_1, (ip ((c2 ((sc (Fin.cons s s_1)) ψ)) ((tn f) g))) ((c2 ((sc (Fin.cons s s_1)) ψ)) ((tn p) q)) = …
    rw [sum_cs, mul_sum]
    --> ⊢ ∑ i, 24⁻¹ * ∑ s_1, (ip ((c2 ((sc (Fin.cons s (Fin.cons i s_1))) ψ)) ((tn f) g))) ((c2 ((sc (Fin.cons s (Fin.cons i s_1))) ψ)) ((tn p) q)) = …
    have : ∀ χ f g x, (c2 χ (tn f g)).f x = ∫ z, g.f z * ∫ y, f.f y * χ.f (Fin.cons y (Fin.cons z x)) := fun χ f g x => by
      --> χ : NS Cf;  x : Fin 4 → Space
      --> ⊢ ((c2 χ) ((tn f) g)).f x = ∫ (z : Space), g.f z * ∫ (y : Space), f.f y * χ.f (Fin.cons y (Fin.cons z x))
      rw [c2, con_f, fub ((NS.n _).bd ((NS.n _).b.comp (by fun_prop))).i]
      --> ⊢ ∫ (b : Space) (a : Space), ((tn f) g).f (a, b) * ((pull c2._proof_4) χ).f ((a, b), x) = …
      simp only [← integral_const_mul, tn_f, pull_f]; congr! 4; /-> x✝¹ x✝ : Space  ⊢ f.f x✝ * g.f x✝¹ * χ.f (Fin.cons x✝ (Fin.cons x✝¹ x)) = g.f x✝¹ * (f.f x✝ * χ.f (Fin.cons x✝ (Fin.cons x✝¹ x))) -/ ring
    simp only [fp_sl, sl_an, Nat.reduceAdd, sl_em, show (Nat.factorial 5 : ℝ) = 120 by norm_num [Nat.factorial], show (Nat.factorial 4 : ℝ) = 24 by norm_num [Nat.factorial], ip_eq, this]
lemma em_n {ψ : NS Cf} (h : Pauli 3 ψ.f) : fp 6 (emb ψ) (emb ψ) = ip ψ ψ := by
  simp only [fp_sl, sl_em, ← ip_eq]; rw [sc_q h (fun χ => ip χ χ) (by simp [mul_assoc])]
  --> ⊢ (↑(Nat.factorial 6))⁻¹ * ∑ σ, (ip ((pm σ) ψ)) ((pm σ) ψ) = (ip ψ) ψ
  have : ∀ σ, ip (pm σ ψ) (pm σ ψ) = ip ψ ψ := fun σ => by rw [ip_sq, ip_sq]; /-> σ : P6  ⊢ ∫ (x : Cf), ((pm σ) ψ).f x ^ 2 = ∫ (x : Cf), ψ.f x ^ 2 -/ exact mp_int (mp_perm σ) ψ.n.sq.b.m
  simp [this, Fintype.card_perm, Nat.factorial]
lemma sumP (f : Fin 6 → Fin 6 → ℝ) : ∑ σ : P6, f (σ.symm 0) (σ.symm 1) = 24 * ∑ i, ∑ j, if i = j then 0 else f i j := by
  rw [← Equiv.sum_comp (Equiv.inv P6)]; show ∑ σ : P6, f (σ 0) (σ (Fin.succ 0)) = _
  --> ⊢ ∑ σ, f (σ 0) (σ (Fin.succ 0)) = 24 * ∑ i, ∑ j, if i = j then 0 else f i j
  rw [← Equiv.Perm.decomposeFin.symm.sum_comp, Fintype.sum_prod_type, mul_sum]; refine sum_congr rfl fun i _ => ?_
  --> i : Fin (Nat.succ 5);  x✝ : i ∈ univ
  --> ⊢ ∑ y, f ((Equiv.Perm.decomposeFin.symm (i, y)) 0) ((Equiv.Perm.decomposeFin.symm (i, y)) (Fin.succ 0)) = 24 * ∑ j, if i = j then 0 else f i j
  rw [← Equiv.Perm.decomposeFin.symm.sum_comp, Fintype.sum_prod_type, ← Equiv.sum_comp (Equiv.swap 0 i) (fun j => if i = j then 0 else f i j), Fin.sum_univ_succ (n := 5)]
  --> ⊢ ∑ x, ∑ y, f ((Equiv.Perm.decomposeFin.symm (i, Equiv.Perm.decomposeFin.symm (x, y))) 0) ((Equiv.Perm.decomposeFin.symm (i, Equiv.Perm.decomposeFin.symm (x, y))) (Fin.succ 0)) = 24 * ((if i = (Equiv.swap 0 i) 0 then 0 else f i ((Equiv.swap 0 i) 0)) + ∑ i_1, if i = (Equiv.swap 0 i) i_1.succ then 0 else f i ((Equiv.swap 0 i) i_1.succ))
  simp only [Equiv.Perm.decomposeFin_symm_apply_zero, Equiv.Perm.decomposeFin_symm_apply_succ]
  --> ⊢ ∑ x, ∑ x_1, f i ((Equiv.swap 0 i) x.succ) = …
  simp [Fintype.card_perm, Nat.factorial, mul_sum, eq_comm (a := i), Equiv.swap_apply_eq_iff]
def dv (i : Fin 6) (k : Fin 3) : Cf := Pi.single i (ee k)
def TT (ψ : Cf → ℝ) (i) := ∑ k, ∫ x, fderiv ℝ ψ x (dv i k) ^ 2
lemma nice_sl {A : Type} [TopologicalSpace A] [T2Space A] {ψ : Cf → ℝ} (h : Tst ψ) {e : A → Cf} (c : Continuous e) (r : Cf → A) (cr : Continuous r) (k : ∀ a, r (e a) = a) : HasCompactSupport fun a => ψ (e a) :=
  h.s.comp_isClosedEmbedding (Function.LeftInverse.isClosedEmbedding k cr c)
lemma onele {ψ : NS Cf} (h : Tst ψ.f) {v} (b : Bd v) (κ : ℝ) (n) (K : ℕ → ℕ → ℝ) (o : ℕ → NS Space)
    (H : ∀ f d, Jet f d → ∑ p ∈ range n, ∑ q ∈ range n, K p q * (ip (o p) f * ip (o q) f) ≤ κ * ∑ k, ip (d k) (d k) + WI b f f) :
    ∑ p ∈ range n, ∑ q ∈ range n, K p q * GA ψ (o p) (o q) ≤ ∑ i, (κ * TT ψ.f i + mean (fun x => v (x i)) ψ.f) := by
  have : ∀ σ : P6, ∑ p ∈ range n, ∑ q ∈ range n, K p q * ip (c1 (pm σ ψ) (o p)) (c1 (pm σ ψ) (o q)) ≤ κ * TT ψ.f (σ.symm 0) + mean (fun x => v (x (σ.symm 0))) ψ.f := by
    intro σ
    --> σ : P6
    let e : Space × (Fin 5 → Space) → Cf := fun p => (Fin.cons p.1 p.2 : Cf) ∘ σ
    have m : MeasurePreserving e := (mp_perm σ).comp (mp_cons 5)
    have ce : Continuous e := continuous_pi fun i => (continuous_apply _).comp (Continuous.finCons (A := fun _ : Fin 6 => Space) continuous_fst continuous_snd)
    have Z : ∀ y z, e (y,z) (σ.symm 0) = y := by simp [e]
    have F : ∀ {F}, Nice F → Integrable (fun z => ∫ y, F (e (y,z))) ∧ ∫ x, F x = ∫ z, ∫ y, F (e (y,z)) := fun n => ⟨Integrable.integral_prod_right (n.comp m).i, by rw [← mp_int m n.b.m, fub (n.comp m).i]⟩
    have a := fun k => F (h.D (dv (σ.symm 0) k)).n.sq
    --> a : ∀ (k : Fin 3), Integrable (fun z => ∫ (y : Space), (fderiv ℝ ψ.f (e (y, z))) (dv ((Equiv.symm σ) 0) k) ^ 2) volume ∧ ∫ (x : Cf), (fderiv ℝ ψ.f x) (dv ((Equiv.symm σ) 0) k) ^ 2 = ∫ (z : Fin 5 → Space) (y : Space), (fderiv ℝ ψ.f (e (y, z))) (dv ((Equiv.symm σ) 0) k) ^ 2
    have c := F ((b.comp (measurable_pi_apply (σ.symm 0))).nice h.n.sq)
    --> c : Integrable (fun z => ∫ (y : Space), v (e (y, z) ((Equiv.symm σ) 0)) * ψ.f (e (y, z)) ^ 2) volume ∧ ∫ (x : Cf), v (x ((Equiv.symm σ) 0)) * ψ.f x ^ 2 = ∫ (z : Fin 5 → Space) (y : Space), v (e (y, z) ((Equiv.symm σ) 0)) * ψ.f (e (y, z)) ^ 2
    have I := (integrable_finset_sum univ fun k _ => (a k).1).const_mul κ
    --> I : Integrable (fun x => κ * ∑ i, ∫ (y : Space), (fderiv ℝ ψ.f (e (y, x))) (dv ((Equiv.symm σ) 0) i) ^ 2) volume
    simp only [TT, mean, (a _).2, c.2, ip_eq]
    --> ⊢ ∑ x ∈ range n, ∑ x_1 ∈ range n, K x x_1 * ∫ (x_2 : Fin 5 → Space), ((c1 ((pm σ) ψ)) (o x)).f x_2 * ((c1 ((pm σ) ψ)) (o x_1)).f x_2 ≤ (κ * ∑ x, ∫ (z : Fin 5 → Space) (y : Space), (fderiv ℝ ψ.f (e (y, z))) (dv ((Equiv.symm σ) 0) x) ^ 2) + ∫ (z : Fin 5 → Space) (y : Space), v (e (y, z) ((Equiv.symm σ) 0)) * ψ.f (e (y, z)) ^ 2
    rw [← integral_finset_sum _ fun k _ => (a k).1, ← integral_const_mul, ← integral_add I c.1, ← sum_product']
    --> ⊢ ∑ x ∈ range n ×ˢ range n, K x.1 x.2 * ∫ (x_1 : Fin 5 → Space), ((c1 ((pm σ) ψ)) (o x.1)).f x_1 * ((c1 ((pm σ) ψ)) (o x.2)).f x_1 ≤ ∫ (a : Fin 5 → Space), (κ * ∑ i, ∫ (y : Space), (fderiv ℝ ψ.f (e (y, a))) (dv ((Equiv.symm σ) 0) i) ^ 2) + ∫ (y : Space), v (e (y, a) ((Equiv.symm σ) 0)) * ψ.f (e (y, a)) ^ 2 ∂volume
    simp only [← integral_const_mul (K _ _)]
    --> ⊢ ∑ x ∈ range n ×ˢ range n, ∫ (a : Fin 5 → Space), K x.1 x.2 * (((c1 ((pm σ) ψ)) (o x.1)).f a * ((c1 ((pm σ) ψ)) (o x.2)).f a) ≤ …
    rw [← integral_finset_sum _ fun _ _ => (((NS.n _).mul (NS.n _)).cm _).i]
    --> ⊢ ∫ (a : Fin 5 → Space), ∑ i ∈ range n ×ˢ range n, K i.1 i.2 * (((c1 ((pm σ) ψ)) (o i.1)).f a * ((c1 ((pm σ) ψ)) (o i.2)).f a) ≤ …
    refine integral_mono (Nice.sum _ fun _ => ((NS.n _).mul (NS.n _)).cm _).i (I.add c.1) fun z => ?_
    --> z : Fin 5 → Space
    --> ⊢ ∑ i ∈ range n ×ˢ range n, K i.1 i.2 * (((c1 ((pm σ) ψ)) (o i.1)).f z * ((c1 ((pm σ) ψ)) (o i.2)).f z) ≤ (κ * ∑ i, ∫ (y : Space), (fderiv ℝ ψ.f (e (y, z))) (dv ((Equiv.symm σ) 0) i) ^ 2) + ∫ (y : Space), v (e (y, z) ((Equiv.symm σ) 0)) * ψ.f (e (y, z)) ^ 2
    have cz : Continuous fun y => e (y,z) := by fun_prop
    have N : ∀ {F}, Tst F → Nice fun y => F (e (y,z)) := fun t => nice_cc (t.c.comp cz) (nice_sl t cz _ (continuous_apply _) (Z · z))
    have := H (.mk _ (N h)) (fun k => .mk _ (N (h.D (dv (σ.symm 0) k)))) ⟨h.c.comp cz, fun k => (h.D _).c.comp cz, fun k y => by
      --> k : Fin 3;  y : Space
      --> ⊢ HasLineDerivAt ℝ (NS.mk (fun y => ψ.f (e (y, z))) ⋯).f ((NS.mk (fun y => (fderiv ℝ ψ.f (e (y, z))) (dv ((Equiv.symm σ) 0) k)) ⋯).f y) y (ee k)
      have : ∀ t : ℝ, e (y + t • ee k, z) = e (y,z) + t • dv (σ.symm 0) k := fun t => funext fun i => by
        --> t : ℝ;  i : Fin 6  ⊢ e (y + t • ee k, z) i = (e (y, z) + t • dv ((Equiv.symm σ) 0) k) i
        obtain ⟨j, rfl⟩ := σ.symm.surjective i
        --> j : Fin 6
        --> ⊢ e (y + t • ee k, z) ((Equiv.symm σ) j) = (e (y, z) + t • dv ((Equiv.symm σ) 0) k) ((Equiv.symm σ) j)
        cases j using Fin.cases <;> simp [e, dv]
      simp only [HasLineDerivAt, NS.mk_f, this]; /-> ⊢ HasDerivAt (fun t => ψ.f (e (y, z) + t • dv ((Equiv.symm σ) 0) k)) ((fderiv ℝ ψ.f (e (y, z))) (dv ((Equiv.symm σ) 0) k)) 0 -/ exact h.l _ _⟩
    --> this : ∑ p ∈ range n, ∑ q ∈ range n, K p q * ((ip (o p)) (NS.mk (fun y => ψ.f (e (y, z))) ⋯) * (ip (o q)) (NS.mk (fun y => ψ.f (e (y, z))) ⋯)) ≤ κ * ∑ k, (ip (NS.mk (fun y => (fderiv ℝ ψ.f (e (y, z))) (dv ((Equiv.symm σ) 0) k)) ⋯)) (NS.mk (fun y => (fderiv ℝ ψ.f (e (y, z))) (dv ((Equiv.symm σ) 0) k)) ⋯) + ((WI b) (NS.mk (fun y => ψ.f (e (y, z))) ⋯)) (NS.mk (fun y => ψ.f (e (y, z))) ⋯)
    simp only [ip_eq, WI_eq, NS.mk_f] at this
    --> this : ∑ x ∈ range n, ∑ x_1 ∈ range n, K x x_1 * ((∫ (x_2 : Space), (o x).f x_2 * ψ.f (e (x_2, z))) * ∫ (x : Space), (o x_1).f x * ψ.f (e (x, z))) ≤ (κ * ∑ k, ∫ (x : Space), (fderiv ℝ ψ.f (e (x, z))) (dv ((Equiv.symm σ) 0) k) * (fderiv ℝ ψ.f (e (x, z))) (dv ((Equiv.symm σ) 0) k)) + ∫ (x : Space), v x * (ψ.f (e (x, z)) * ψ.f (e (x, z)))
    simp only [sum_product, Z, sq]; /-> ⊢ ∑ x ∈ range n, ∑ x_1 ∈ range n, K x x_1 * (((c1 ((pm σ) ψ)) (o x)).f z * ((c1 ((pm σ) ψ)) (o x_1)).f z) ≤ (κ * ∑ x, ∫ (y : Space), (fderiv ℝ ψ.f (e (y, z))) (dv ((Equiv.symm σ) 0) x) * (fderiv ℝ ψ.f (e (y, z))) (dv ((Equiv.symm σ) 0) x)) + ∫ (y : Space), v y * (ψ.f (e (y, z)) * ψ.f (e (y, z))) -/ exact this
  have s := sum_le_sum (s := univ) fun σ _ => this σ
  --> s : ∑ i, ∑ p ∈ range n, ∑ q ∈ range n, K p q * (ip ((c1 ((pm i) ψ)) (o p))) ((c1 ((pm i) ψ)) (o q)) ≤ ∑ i, (κ * TT ψ.f ((Equiv.symm i) 0) + mean (fun x => v (x ((Equiv.symm i) 0))) ψ.f)
  rw [sumP fun i _ => κ * TT ψ.f i + mean (fun x => v (x i)) ψ.f, sum_comm] at s
  --> s : ∑ y ∈ range n, ∑ x, ∑ q ∈ range n, K y q * (ip ((c1 ((pm x) ψ)) (o y))) ((c1 ((pm x) ψ)) (o q)) ≤ 24 * ∑ i, ∑ j, if i = j then 0 else κ * TT ψ.f i + mean (fun x => v (x i)) ψ.f
  simp only [GA_eq, mul_left_comm (K _ _), ← mul_sum]
  --> ⊢ 120⁻¹ * ∑ i ∈ range n, ∑ i_1 ∈ range n, K i i_1 * ∑ σ, (ip ((c1 ((pm σ) ψ)) (o i))) ((c1 ((pm σ) ψ)) (o i_1)) ≤ …
  simp only [sum_comm (s := (univ : Finset P6)), ← mul_sum] at s
  --> s : ∑ x ∈ range n, ∑ x_1 ∈ range n, K x x_1 * ∑ i, (ip ((c1 ((pm i) ψ)) (o x))) ((c1 ((pm i) ψ)) (o x_1)) ≤ …
  simp [Fin.sum_univ_six] at s ⊢; /-> ⊢ … ≤ κ * TT ψ.f 0 + mean (fun x => v (x 0)) ψ.f + (κ * TT ψ.f 1 + mean (fun x => v (x 1)) ψ.f) + (κ * TT ψ.f 2 + mean (fun x => v (x 2)) ψ.f) + (κ * TT ψ.f 3 + mean (fun x => v (x 3)) ψ.f) + (κ * TT ψ.f 4 + mean (fun x => v (x 4)) ψ.f) + (κ * TT ψ.f 5 + mean (fun x => v (x 5)) ψ.f) -/ linarith
lemma sumI (f : Fin 6 → Fin 6 → ℝ) : ∑ i, ∑ j ∈ Iio i, f i j = f 1 0 + f 2 0 + f 2 1 + f 3 0 + f 3 1 + f 3 2 + f 4 0 + f 4 1 + f 4 2 + f 4 3 + f 5 0 + f 5 1 + f 5 2 + f 5 3 + f 5 4 := by
  simp only [← filter_gt_eq_Iio, sum_filter, Fin.sum_univ_six]; simp; ring
lemma two_le {ψ : NS Cf} (h : Tst ψ.f) {u : Space × Space → ℝ} (b : Bd u) (su : ∀ x y, u (x,y) = u (y,x)) {ι} (S : Finset ι) (g : ι → NS (Space × Space))
    (H : ∀ f, ∑ a ∈ S, ip (g a) f ^ 2 ≤ WI b f f) : ∑ a ∈ S, GB ψ (g a) (g a) ≤ 2 * ∑ i, ∑ j ∈ Iio i, mean (fun x => u (x i, x j)) ψ.f := by
  have : ∀ σ : P6, ∑ a ∈ S, ip (c2 (pm σ ψ) (g a)) (c2 (pm σ ψ) (g a)) ≤ mean (fun x => u (x (σ.symm 0), x (σ.symm 1))) ψ.f := by
    intro σ
    --> σ : P6
    have m := (mp_perm (A := Space) σ).comp (mp_cons2 4)
    --> m : MeasurePreserving ((fun x => x ∘ ⇑σ) ∘ fun p => Fin.cons p.1.1 (Fin.cons p.1.2 p.2)) volume volume
    have n := (b.comp (e := fun x : Cf => (x (σ.symm 0), x (σ.symm 1))) (by fun_prop)).nice h.n.sq
    --> n : Nice fun x => u (x ((Equiv.symm σ) 0), x ((Equiv.symm σ) 1)) * ψ.f x ^ 2
    simp only [ip_sq]
    --> ⊢ ∑ x ∈ S, ∫ (x_1 : Fin 4 → Space), ((c2 ((pm σ) ψ)) (g x)).f x_1 ^ 2 ≤ …
    rw [mean, ← mp_int m n.b.m, fub (n.comp m).i, ← integral_finset_sum _ fun _ _ => (NS.n _).sq.i]
    --> ⊢ ∫ (a : Fin 4 → Space), ∑ i ∈ S, ((c2 ((pm σ) ψ)) (g i)).f a ^ 2 ≤ ∫ (b : Fin 4 → Space) (a : Space × Space), u (((fun x => x ∘ ⇑σ) ∘ fun p => Fin.cons p.1.1 (Fin.cons p.1.2 p.2)) (a, b) ((Equiv.symm σ) 0), ((fun x => x ∘ ⇑σ) ∘ fun p => Fin.cons p.1.1 (Fin.cons p.1.2 p.2)) (a, b) ((Equiv.symm σ) 1)) * ψ.f (((fun x => x ∘ ⇑σ) ∘ fun p => Fin.cons p.1.1 (Fin.cons p.1.2 p.2)) (a, b)) ^ 2
    refine integral_mono_ae (Nice.sum _ fun _ => (NS.n _).sq).i (Integrable.integral_prod_right (n.comp m).i) ((Integrable.prod_left_ae (h.n.comp m).i).mono fun z i => ?_)
    --> z : Fin 4 → Space
    --> i : Integrable (fun x => ψ.f (((fun x => x ∘ ⇑σ) ∘ fun p => Fin.cons p.1.1 (Fin.cons p.1.2 p.2)) (x, z))) volume
    --> ⊢ (fun a => …) z ≤ (fun b => ∫ (a : Space × Space), …) z
    have := H (.mk _ ⟨(h.n.comp m).b.comp (by fun_prop), i⟩)
    --> this : ∑ a ∈ S, (ip (g a)) (NS.mk (fun x => ψ.f (((fun x => x ∘ ⇑σ) ∘ fun p => Fin.cons p.1.1 (Fin.cons p.1.2 p.2)) (x, z))) ⋯) ^ 2 ≤ ((WI b) (NS.mk (fun x => ψ.f (((fun x => x ∘ ⇑σ) ∘ fun p => Fin.cons p.1.1 (Fin.cons p.1.2 p.2)) (x, z))) ⋯)) (NS.mk (fun x => ψ.f (((fun x => x ∘ ⇑σ) ∘ fun p => Fin.cons p.1.1 (Fin.cons p.1.2 p.2)) (x, z))) ⋯)
    simpa [ip_eq, WI_eq, c2, con_f, pm, sq] using this
  have s := sum_le_sum (s := univ) fun σ _ => this σ
  --> s : ∑ i, ∑ a ∈ S, (ip ((c2 ((pm i) ψ)) (g a))) ((c2 ((pm i) ψ)) (g a)) ≤ ∑ i, mean (fun x => u (x ((Equiv.symm i) 0), x ((Equiv.symm i) 1))) ψ.f
  rw [sumP fun i j => mean (fun x => u (x i, x j)) ψ.f, sum_comm] at s
  --> s : ∑ y ∈ S, ∑ x, (ip ((c2 ((pm x) ψ)) (g y))) ((c2 ((pm x) ψ)) (g y)) ≤ 24 * ∑ i, ∑ j, if i = j then 0 else mean (fun x => u (x i, x j)) ψ.f
  simp only [GB_eq, ← mul_sum, sumI]
  have K : ∀ f : Fin 6 → Fin 6 → ℝ, (∀ i j, f i j = f j i) → (∑ i, ∑ j, if i = j then 0 else f i j) = 2 * ∑ i, ∑ j ∈ Iio i, f i j := fun f c => by
    --> f : Fin 6 → Fin 6 → ℝ;  c : ∀ (i j : Fin 6), f i j = f j i
    --> ⊢ (∑ i, ∑ j, if i = j then 0 else f i j) = 2 * ∑ i, ∑ j < i, f i j
    rw [sumI]; simp [Fin.sum_univ_six, c]; /-> ⊢ f 0 1 + f 0 2 + f 0 3 + f 0 4 + f 0 5 + (f 0 1 + f 1 2 + f 1 3 + f 1 4 + f 1 5) + (f 0 2 + f 1 2 + f 2 3 + f 2 4 + f 2 5) + (f 0 3 + f 1 3 + f 2 3 + f 3 4 + f 3 5) + (f 0 4 + f 1 4 + f 2 4 + f 3 4 + f 4 5) + (f 0 5 + f 1 5 + f 2 5 + f 3 5 + f 4 5) = 2 * (f 0 1 + f 0 2 + f 1 2 + f 0 3 + f 1 3 + f 2 3 + f 0 4 + f 1 4 + f 2 4 + f 3 4 + f 0 5 + f 1 5 + f 2 5 + f 3 5 + f 4 5) -/ ring
  rw [K _ fun i j => congrArg (mean · ψ.f) (funext fun _ => su _ _), sumI] at s; linarith
lemma GB_psd (ψ) {n} {K : ℕ → ℕ → ℝ} (h : ∀ x : ℕ → ℝ, 0 ≤ ∑ i ∈ range n, ∑ j ∈ range n, x i * K i j * x j) (g : ℕ → _) : 0 ≤ ∑ i ∈ range n, ∑ j ∈ range n, K i j * GB ψ (g i) (g j) := by
  rw [← sum_product']; simp only [GB_eq, mul_left_comm (K _ _), ← mul_sum]
  --> ⊢ 0 ≤ 24⁻¹ * ∑ i ∈ range n ×ˢ range n, K i.1 i.2 * ∑ σ, (ip ((c2 ((pm σ) ψ)) (g i.1))) ((c2 ((pm σ) ψ)) (g i.2))
  refine mul_nonneg (by norm_num) ?_
  --> ⊢ 0 ≤ ∑ i ∈ range n ×ˢ range n, K i.1 i.2 * ∑ σ, (ip ((c2 ((pm σ) ψ)) (g i.1))) ((c2 ((pm σ) ψ)) (g i.2))
  simp only [mul_sum]; rw [sum_comm]; refine sum_nonneg fun σ _ => ?_
  --> σ : P6;  x✝ : σ ∈ univ
  --> ⊢ 0 ≤ ∑ x ∈ range n ×ˢ range n, K x.1 x.2 * (ip ((c2 ((pm σ) ψ)) (g x.1))) ((c2 ((pm σ) ψ)) (g x.2))
  simp only [ip_eq, ← integral_const_mul]
  --> ⊢ 0 ≤ ∑ x ∈ range n ×ˢ range n, ∫ (a : Fin 4 → Space), K x.1 x.2 * (((c2 ((pm σ) ψ)) (g x.1)).f a * ((c2 ((pm σ) ψ)) (g x.2)).f a)
  rw [← integral_finset_sum _ fun _ _ => (((NS.n _).mul (NS.n _)).cm _).i]
  --> ⊢ 0 ≤ ∫ (a : Fin 4 → Space), ∑ i ∈ range n ×ˢ range n, K i.1 i.2 * (((c2 ((pm σ) ψ)) (g i.1)).f a * ((c2 ((pm σ) ψ)) (g i.2)).f a)
  refine integral_nonneg fun z => (h fun i => (c2 (pm σ ψ) (g i)).f z).trans_eq ?_
  --> z : Fin 4 → Space
  --> ⊢ ∑ i ∈ range n, ∑ j ∈ range n, ((c2 ((pm σ) ψ)) (g i)).f z * K i j * ((c2 ((pm σ) ψ)) (g j)).f z = ∑ i ∈ range n ×ˢ range n, K i.1 i.2 * (((c2 ((pm σ) ψ)) (g i.1)).f z * ((c2 ((pm σ) ψ)) (g i.2)).f z)
  rw [sum_product]; congr! 2; /-> a✝¹ : x✝¹ ∈ range n;  a✝ : x✝ ∈ range n  ⊢ ((c2 ((pm σ) ψ)) (g x✝¹)).f z * K x✝¹ x✝ * ((c2 ((pm σ) ψ)) (g x✝)).f z = K (x✝¹, x✝).1 (x✝¹, x✝).2 * (((c2 ((pm σ) ψ)) (g (x✝¹, x✝).1)).f z * ((c2 ((pm σ) ψ)) (g (x✝¹, x✝).2)).f z) -/ ring
end
end
section
noncomputable section
def cz (c : ℕ) : ℝ := if c = 0 then 0 else if c = 1 then -2.507 else 2.507
def Rn (c : ℕ) : Space := !₂[0, 0, cz c]
def Zn (c : ℕ) : ℝ := if c = 0 then 4 else 1
lemma Zn_nn (c) : 0 ≤ Zn c := by unfold Zn; positivity
end
end
section
open MeasureTheory Finset Real Filter Topology
noncomputable section
def HM (ψ f : Cf → ℝ) (m : ℝ) := Integrable (fun x => f x * ψ x^2) ∧ mean f ψ = m
section
variable {ψ f g : Cf → ℝ} {a b : ℝ}
lemma HM.add (h : HM ψ f a) (k : HM ψ g b) : HM ψ (fun x => f x + g x) (a+b) := by
  simp only [HM, mean, add_mul] at *; /-> h : Integrable (fun x => f x * ψ x ^ 2) volume ∧ ∫ (x : Fin 6 → Space), f x * ψ x ^ 2 = a;  k : Integrable (fun x => g x * ψ x ^ 2) volume ∧ ∫ (x : Fin 6 → Space), g x * ψ x ^ 2 = b  ⊢ Integrable (fun x => f x * ψ x ^ 2 + g x * ψ x ^ 2) volume ∧ ∫ (x : Fin 6 → Space), f x * ψ x ^ 2 + g x * ψ x ^ 2 = a + b -/ exact ⟨h.1.add k.1, by rw [integral_add h.1 k.1, h.2, k.2]⟩
lemma HM.cm (h : HM ψ f a) (c : ℝ) : HM ψ (fun x => c * f x) (c*a) := by
  simp only [HM, mean, mul_assoc] at *; /-> h : Integrable (fun x => f x * ψ x ^ 2) volume ∧ ∫ (x : Fin 6 → Space), f x * ψ x ^ 2 = a  ⊢ Integrable (fun x => c * (f x * ψ x ^ 2)) volume ∧ ∫ (x : Fin 6 → Space), c * (f x * ψ x ^ 2) = c * a -/ exact ⟨h.1.const_mul c, by rw [integral_const_mul, h.2]⟩
lemma HM.sum {ι} (s : Finset ι) {f : ι → Cf → ℝ} {a : ι → ℝ} (h : ∀ i ∈ s, HM ψ (f i) (a i)) : HM ψ (fun x => ∑ i ∈ s, f i x) (∑ i ∈ s, a i) := by
  simp only [HM, mean, sum_mul] at *
  --> h : ∀ i ∈ s, Integrable (fun x => f i x * ψ x ^ 2) volume ∧ ∫ (x : Fin 6 → Space), f i x * ψ x ^ 2 = a i
  --> ⊢ Integrable (fun x => ∑ i ∈ s, f i x * ψ x ^ 2) volume ∧ ∫ (x : Fin 6 → Space), ∑ i ∈ s, f i x * ψ x ^ 2 = ∑ i ∈ s, a i
  exact ⟨integrable_finset_sum _ fun i m => (h i m).1, by rw [integral_finset_sum _ fun i m => (h i m).1]; /-> ⊢ ∑ i ∈ s, ∫ (a : Cf), f i a * ψ a ^ 2 = ∑ i ∈ s, a i -/ exact sum_congr rfl fun i m => (h i m).2⟩
lemma HM.le (h : HM ψ f a) (k : HM ψ g b) (l : ∀ᵐ x, f x ≤ g x) : a ≤ b :=
  h.2 ▸ k.2 ▸ integral_mono_ae h.1 k.1 (l.mono fun x l => by dsimp only; /-> ⊢ f x * ψ x ^ 2 ≤ g x * ψ x ^ 2 -/ gcongr)
lemma Nice.hm (h : Nice ψ) (b : Bd f) : HM ψ f (mean f ψ) := ⟨(b.nice h.sq).i, rfl⟩
lemma Nice.hc (h : Nice ψ) (c : ℝ) : HM ψ (fun _ => c) (c * ∫ x, ψ x^2) := ⟨(h.sq.cm c).i, integral_const_mul _ _⟩
lemma ae_n (i) (a : Space) : ∀ᵐ x : Cf, x i - a ≠ 0 := ae_ne (LinearMap.proj i : Cf →ₗ[ℝ] Space) (fun y => ⟨fun _ => y, rfl⟩) a
lemma ae_e {i j} (h : j < i) : ∀ᵐ x : Cf, x i - x j ≠ 0 := by
  let L : Cf →ₗ[ℝ] Space := (LinearMap.proj i : Cf →ₗ[ℝ] Space) - (LinearMap.proj j : Cf →ₗ[ℝ] Space)
  have e : ∀ x, L x = x i - x j := fun _ => rfl
  simpa only [e, sub_zero] using ae_ne L (fun y => ⟨Pi.single i y, by simp [e, h.ne]⟩) 0
lemma Tst.hn (h : Tst ψ) (i) (a : Space) : Integrable (fun x => 1/‖x i - a‖^2 * ψ x^2) ∧ mean (fun x => 1/‖x i - a‖^2) ψ ≤ 4 * TT ψ i :=
  hardy h (fun x => x i - a) (by fun_prop) (dv i) (by intros; simp [dv]; abel) (ae_n i a)
lemma Tst.he (h : Tst ψ) {i j} (l : j ∈ Iio i) : Integrable (fun x => 1/‖x i - x j‖^2 * ψ x^2) ∧ mean (fun x => 1/‖x i - x j‖^2) ψ ≤ 4 * TT ψ i :=
  hardy h (fun x => x i - x j) (by fun_prop) (dv i) (by intros; simp [dv, (Finset.mem_Iio.1 l).ne]; abel) (ae_e (Finset.mem_Iio.1 l))
abbrev mol := molecule 6 3 nuclei
lemma Rn_d (a b) : ‖Rn a - Rn b‖ = |cz a - cz b| := by
  rw [← sq_eq_sq₀ (by positivity) (by positivity), nsq]; /-> ⊢ (Rn a - Rn b).ofLp 0 ^ 2 + (Rn a - Rn b).ofLp 1 ^ 2 + (Rn a - Rn b).ofLp 2 ^ 2 = |cz a - cz b| ^ 2 -/ simp [Rn]
lemma pot_eq (x) : mol.potential x = ∑ i, ∑ j ∈ Iio i, 1/‖x i - x j‖ + ∑ i, ∑ c ∈ range 3, -Zn c * (1/‖x i - Rn c‖) + 8.5/2.507 := by
  have : nuclei = [(1, Rn 1), (4, Rn 0), (1, Rn 2)] := rfl
  simp only [molecule, coulomb, ← sum_add_distrib, this]; congr 1
  --> ⊢ ∑ x_1, (∑ j < x_1, 1 / ‖x x_1 - x j‖ - (List.map (fun n => n.1 / ‖x x_1 - n.2‖) [(1, Rn 1), (4, Rn 0), (1, Rn 2)]).sum) = ∑ x_1, (∑ j < x_1, 1 / ‖x x_1 - x j‖ + ∑ c ∈ range 3, -Zn c * (1 / ‖x x_1 - Rn c‖))
  · congr! 1; simp [sum_range_succ, Zn]; /-> x✝ : Fin 6;  a✝ : x✝ ∈ univ  ⊢ ∑ x_1 < x✝, ‖x x✝ - x x_1‖⁻¹ - (‖x x✝ - Rn 1‖⁻¹ + (4 / ‖x x✝ - Rn 0‖ + ‖x x✝ - Rn 2‖⁻¹)) = ∑ x_1 < x✝, ‖x x✝ - x x_1‖⁻¹ + (-‖x x✝ - Rn 2‖⁻¹ + (-‖x x✝ - Rn 1‖⁻¹ + -(4 * ‖x x✝ - Rn 0‖⁻¹))) -/ ring
  --> ⊢ nuclearRepulsion [(1, Rn 1), (4, Rn 0), (1, Rn 2)] = 8.5 / 2.507
  · simp only [nuclearRepulsion, List.map, Rn_d]; /-> ⊢ [1 * 4 / |cz 1 - cz 0|, 1 * 1 / |cz 1 - cz 2|].sum + ([4 * 1 / |cz 0 - cz 2|].sum + ([].sum + 0)) = 8.5 / 2.507 -/ norm_num [cz, abs_of_pos]
lemma Tst.pot (h : Tst ψ) : HM ψ mol.potential (mean mol.potential ψ) := by
  have K : ∀ {r : Cf → Space}, Continuous r → Integrable (fun x => 1/‖r x‖^2 * ψ x^2) → HM ψ (fun x => 1/‖r x‖) (mean (fun x => 1/‖r x‖) ψ) := fun {r} c i =>
    ⟨(i.add h.n.sq.i).mono' ((c.norm.measurable.const_div 1).mul h.n.sq.b.m).aestronglyMeasurable (.of_forall fun x => by
      --> r : Cf → Space;  c : Continuous r;  i : Integrable (fun x => 1 / ‖r x‖ ^ 2 * ψ x ^ 2) volume;  x : Cf
      --> ⊢ ‖(fun x => 1 / ‖r x‖) x * ψ x ^ 2‖ ≤ ((fun x => 1 / ‖r x‖ ^ 2 * ψ x ^ 2) + fun x => ψ x ^ 2) x
      rw [norm_of_nonneg (by positivity), Pi.add_apply, ← add_one_mul, ← one_div_pow]; gcongr; nlinarith [sq_nonneg (1/‖r x‖-1)]), rfl⟩
  refine ⟨?_, rfl⟩; simp only [pot_eq]
  --> ⊢ Integrable (fun x => (∑ i, ∑ j < i, 1 / ‖x i - x j‖ + ∑ i, ∑ c ∈ range 3, -Zn c * (1 / ‖x i - Rn c‖) + 8.5 / 2.507) * ψ x ^ 2) volume
  exact (((HM.sum _ fun i _ => .sum _ fun j l => K (by fun_prop) (h.he l).1).add (.sum _ fun i _ => .sum _ fun c _ => (K (by fun_prop) (h.hn i _).1).cm _)).add (h.n.hc _)).1
lemma Tst.kin (h : Tst ψ) : Integrable (kinetic mol.mass ψ) :=
  integrable_finset_sum _ fun _ _ => integrable_finset_sum _ fun _ _ => (h.D _).n.sq.i.div_const _
lemma Tst.en (h : Tst ψ) : mol.energy ψ = (∑ i, TT ψ i)/2 + mean mol.potential ψ := by
  rw [Particles.energy, integral_add h.kin h.pot.1]; congr 1
  --> ⊢ ∫ (a : Fin 6 → Space), kinetic mol.mass ψ a = (∑ i, TT ψ i) / 2
  simp only [kinetic, molecule, mul_one, ← sum_div, integral_div]
  --> ⊢ (∫ (a : Fin 6 → Space), ∑ i, ∑ i_1, (fderiv ℝ ψ a) (Pi.single i (EuclideanSpace.single i_1 1)) ^ 2) / 2 = (∑ i, TT ψ i) / 2
  rw [integral_finset_sum _ fun _ _ => (Nice.sum _ fun _ => (h.D _).n.sq).i]; congr! 2
  --> x✝ : Fin 6;  a✝ : x✝ ∈ univ
  --> ⊢ ∫ (a : Cf), ∑ i, (fderiv ℝ ψ a) (Pi.single x✝ (EuclideanSpace.single i 1)) ^ 2 = TT ψ x✝
  exact integral_finset_sum _ fun _ _ => (h.D _).n.sq.i
def Reg (x : Cf) := (∀ i c, 0 < ‖x i - Rn c‖) ∧ ∀ i, ∀ j ∈ Iio i, 0 < ‖x i - x j‖
lemma ae_reg : ∀ᵐ x, Reg x := by
  simp only [Reg, norm_pos_iff, eventually_and, ae_all_iff, eventually_imp_distrib_left, Finset.mem_Iio]
  --> ⊢ (∀ (i : Fin 6) (i_1 : ℕ), ∀ᵐ (a : Cf), a i - Rn i_1 ≠ 0) ∧ ∀ (i i_1 : Fin 6), i_1 < i → ∀ᵐ (x : Cf), x i - x i_1 ≠ 0
  exact ⟨fun _ _ => ae_n _ _, fun _ _ => ae_e⟩
lemma probe_bd : Bd probe := .sum _ fun i => bd_gauss (by norm_num) (by fun_prop)
lemma TT_nn (i) : 0 ≤ TT ψ i := by unfold TT; /-> ⊢ 0 ≤ ∑ k, ∫ (x : Cf), (fderiv ℝ ψ x) (dv i k) ^ 2 -/ positivity
lemma en_ge (h : Tst ψ) {v : Space → ℝ} {u : Space × Space → ℝ} (bv : Bd v) (bu : Bd u) (c l : ℝ)
    (H : ∀ x, Reg x → ∑ i, v (x i) + ∑ i, ∑ j ∈ Iio i, u (x i, x j) + c ≤ mol.potential x + l * probe x + 5e-7 * ∑ i, ∑ c ∈ range 3, Zn c * (1/‖x i - Rn c‖^2)) :
    ∑ i, (0.499987 * TT ψ i + mean (fun x => v (x i)) ψ) + ∑ i, ∑ j ∈ Iio i, mean (fun x => u (x i, x j)) ψ + c * ∫ x, ψ x^2 ≤ mol.energy ψ + l * mean probe ψ := by
  have := HM.le (((HM.sum _ fun i _ => h.n.hm (bv.comp (by fun_prop))).add (.sum _ fun i _ => .sum _ fun j _ => h.n.hm (bu.comp (by fun_prop)))).add (h.n.hc c))
    ((h.pot.add ((h.n.hm probe_bd).cm l)).add (.cm (.sum _ fun i _ => .sum _ fun c _ => .cm ⟨(h.hn i _).1, rfl⟩ _) _)) (ae_reg.mono H)
  --> this : ∑ i, mean (fun x => v (x i)) ψ + ∑ i, ∑ i_1 < i, mean (fun x => u (x i, x i_1)) ψ + c * ∫ (x : Cf), ψ x ^ 2 ≤ mean mol.potential ψ + l * mean probe ψ + 5e-7 * ∑ i, ∑ i_1 ∈ range 3, Zn i_1 * mean (fun x => 1 / ‖x i - Rn i_1‖ ^ 2) ψ
  have k : ∑ i, ∑ c ∈ range 3, Zn c * mean (fun x => 1/‖x i - Rn c‖^2) ψ ≤ ∑ i, 26 * TT ψ i := sum_le_sum fun i _ => by
    --> i : Fin 6;  x✝ : i ∈ univ
    --> ⊢ ∑ c ∈ range 3, Zn c * mean (fun x => 1 / ‖x i - Rn c‖ ^ 2) ψ ≤ 26 * TT ψ i
    have := fun c => (h.hn i (Rn c)).2
    --> this : ∀ (c : ℕ), mean (fun x => 1 / ‖x i - Rn c‖ ^ 2) ψ ≤ 4 * TT ψ i
    simp [sum_range_succ, Zn] at this ⊢; /-> this : ∀ (c : ℕ), mean (fun x => (‖x i - Rn c‖ ^ 2)⁻¹) ψ ≤ 4 * TT ψ i  ⊢ 4 * mean (fun x => (‖x i - Rn 0‖ ^ 2)⁻¹) ψ + mean (fun x => (‖x i - Rn 1‖ ^ 2)⁻¹) ψ + mean (fun x => (‖x i - Rn 2‖ ^ 2)⁻¹) ψ ≤ 26 * TT ψ i -/ linarith [this 0, this 1, this 2, TT_nn (ψ := ψ) i]
  rw [h.en, sum_add_distrib]; rw [← mul_sum] at k ⊢; /-> k : ∑ i, ∑ c ∈ range 3, Zn c * mean (fun x => 1 / ‖x i - Rn c‖ ^ 2) ψ ≤ 26 * ∑ i, TT ψ i  ⊢ 0.499987 * ∑ i, TT ψ i + ∑ x, mean (fun x_1 => v (x_1 x)) ψ + … + c * ∫ (x : Cf), ψ x ^ 2 ≤ (∑ i, TT ψ i) / 2 + mean mol.potential ψ + l * mean probe ψ -/ linarith
lemma en_le (h : Tst ψ) (b : Bd f) (H : ∀ x, Reg x → mol.potential x ≤ f x + 5e-7 * ∑ i, ∑ j ∈ Iio i, 1/‖x i - x j‖^2) :
    mol.energy ψ ≤ 0.50001 * ∑ i, TT ψ i + mean f ψ := by
  have := h.pot.le ((h.n.hm b).add (.cm (.sum _ fun i _ => .sum _ fun j l => ⟨(h.he l).1, rfl⟩) _)) (ae_reg.mono H)
  --> this : mean mol.potential ψ ≤ mean f ψ + 5e-7 * ∑ i, ∑ i_1 < i, mean (fun x => 1 / ‖x i - x i_1‖ ^ 2) ψ
  have k := sum_le_sum (s := univ) fun i _ => sum_le_sum fun j (l : j ∈ Iio i) => (h.he l).2
  --> k : ∑ i, ∑ i_1 < i, mean (fun x => 1 / ‖x i - x i_1‖ ^ 2) ψ ≤ ∑ i, ∑ i_1 < i, 4 * TT ψ i
  rw [sumI fun i _ => 4 * TT ψ i] at k
  --> k : … ≤ 4 * TT ψ 1 + 4 * TT ψ 2 + 4 * TT ψ 2 + 4 * TT ψ 3 + 4 * TT ψ 3 + 4 * TT ψ 3 + 4 * TT ψ 4 + 4 * TT ψ 4 + 4 * TT ψ 4 + 4 * TT ψ 4 + 4 * TT ψ 5 + 4 * TT ψ 5 + 4 * TT ψ 5 + 4 * TT ψ 5 + 4 * TT ψ 5
  have t := TT_nn (ψ := ψ)
  --> t : ∀ (i : Fin 6), 0 ≤ TT ψ i
  rw [h.en, Fin.sum_univ_six]; /-> ⊢ (TT ψ 0 + TT ψ 1 + TT ψ 2 + TT ψ 3 + TT ψ 4 + TT ψ 5) / 2 + mean mol.potential ψ ≤ 0.50001 * (TT ψ 0 + TT ψ 1 + TT ψ 2 + TT ψ 3 + TT ψ 4 + TT ψ 5) + mean f ψ -/ linarith [t 0, t 1, t 2, t 3, t 4]
def TP (ψ : Cf → ℝ) := Tst ψ ∧ Pauli 3 ψ
lemma TP.lin (h : TP f) (k : TP g) (a b : ℝ) : TP (a • f + b • g) :=
  ⟨⟨(h.1.d.const_smul a).add (k.1.d.const_smul b), (h.1.s.mul_left (f := fun _ => a)).add (k.1.s.mul_left (f := fun _ => b))⟩, fun i j n e x => by simp [h.2 i j n e, k.2 i j n e, add_comm]⟩
lemma int_quad {p q r s : Cf → ℝ} (hp : Integrable p) (hq : Integrable q) (hr : Integrable r) (a b c : ℝ) (e : ∀ x, s x = a * p x + b * q x + c * r x) : ∫ x, s x = a * (∫ x, p x) + b * (∫ x, q x) + c * ∫ x, r x := by
  simp only [e]; rw [integral_add (by exact (hp.const_mul _).add (hq.const_mul _)) (hr.const_mul _), integral_add (hp.const_mul _) (hq.const_mul _)]; /-> ⊢ ((∫ (a_1 : Cf), a * p a_1) + ∫ (a : Cf), b * q a) + ∫ (a : Cf), c * r a = … -/ simp only [integral_const_mul]
lemma en_quad (h : TP f) (k : TP g) : ∃ B, ∀ a b : ℝ, mol.energy (a • f + b • g) = a^2 * mol.energy f + b^2 * mol.energy g + 2*a*b*B := by
  refine ⟨(mol.energy ((1:ℝ) • f + (1:ℝ) • g) - mol.energy f - mol.energy g)/2, fun a b => ?_⟩
  --> a b : ℝ
  --> ⊢ mol.energy (a • f + b • g) = … + 2 * a * b * ((mol.energy (1 • f + 1 • g) - mol.energy f - mol.energy g) / 2)
  have I : ∀ {f}, TP f → Integrable fun x => kinetic mol.mass f x + mol.potential x * f x^2 := fun h => h.1.kin.add h.1.pot.1
  have D : ∀ (a b : ℝ) x, fderiv ℝ (a • f + b • g) x = a • fderiv ℝ f x + b • fderiv ℝ g x := fun a b x => (((h.1.df x).hasFDerivAt.const_smul a).add ((k.1.df x).hasFDerivAt.const_smul b)).fderiv
  refine (int_quad (I h) (I k) (I (h.lin k 1 1)) (a^2-a*b) (b^2-a*b) (a*b) fun x => ?_).trans (by simp only [Particles.energy]; ring)
  --> x : Cf
  --> ⊢ kinetic mol.mass (a • f + b • g) x + mol.potential x * (a • f + b • g) x ^ 2 = (a ^ 2 - a * b) * (kinetic mol.mass f x + mol.potential x * f x ^ 2) + (b ^ 2 - a * b) * (kinetic mol.mass g x + mol.potential x * g x ^ 2) + a * b * (kinetic mol.mass (1 • f + 1 • g) x + mol.potential x * (1 • f + 1 • g) x ^ 2)
  simp only [kinetic, D]; simp [Fin.sum_univ_six, Fin.sum_univ_three]; ring
lemma mean_quad (h : Nice f) (k : Nice g) (w : Bd ψ) (a b : ℝ) : mean ψ (a • f + b • g) = a^2 * mean ψ f + b^2 * mean ψ g + 2*a*b * ∫ x, ψ x * g x * f x :=
  int_quad (w.nice h.sq).i (w.nice k.sq).i ((w.nice k).mul h).i _ _ _ fun x => by simp; /-> ⊢ ψ x * (a * f x + b * g x) ^ 2 = a ^ 2 * (ψ x * f x ^ 2) + b ^ 2 * (ψ x * g x ^ 2) + 2 * a * b * (ψ x * g x * f x) -/ ring
def Nm (ψ : Cf → ℝ) := ∫ x, ψ x^2
lemma Nm_quad (h : Nice f) (k : Nice g) (a b : ℝ) : Nm (a • f + b • g) = a^2 * Nm f + b^2 * Nm g + 2*a*b * ∫ x, g x * f x := by
  simpa [mean, Nm] using mean_quad h k (.const 1) a b
lemma TP.st (h : TP f) (p : 0 < Nm f) : ∃ g, mol.IsState g ∧ mol.energy g = mol.energy f / Nm f := by
  have k := h.lin h (√(Nm f))⁻¹ 0
  --> k : TP ((√(Nm f))⁻¹ • f + 0 • f)
  obtain ⟨B, e⟩ := en_quad h h
  --> B : ℝ
  --> e : ∀ (a b : ℝ), mol.energy (a • f + b • f) = a ^ 2 * mol.energy f + b ^ 2 * mol.energy f + 2 * a * b * B
  refine ⟨_, ⟨k.1.d, k.1.s, k.2, (Nm_quad h.1.n h.1.n _ _).trans ?_⟩, (e _ _).trans ?_⟩ <;> simp [sq_sqrt p.le, p.ne', div_eq_inv_mul]
lemma cutoff (d : ContDiff ℝ (⊤ : ℕ∞) ψ) (n : Nice ψ) (nd : ∀ i k, Nice fun x => fderiv ℝ ψ x (dv i k)) (p : Pauli 3 ψ) (b : Bd f)
    (H : ∀ x, Reg x → mol.potential x ≤ f x + 5e-7 * ∑ i, ∑ j ∈ Iio i, 1/‖x i - x j‖^2) {E : ℝ} (N : 0 < Nm ψ) (l : 0.50001 * ∑ i, TT ψ i + mean f ψ < E * Nm ψ) :
    ∃ g, mol.IsState g ∧ mol.energy g ≤ E := by
  obtain ⟨η, t, z, s⟩ : ∃ η : Cf → ℝ, Tst η ∧ η 0 = 1 ∧ ∀ (σ : P6) x, η (x ∘ σ) = η x := by
    let B : ContDiffBump (0 : Space) := ⟨1, 2, one_pos, one_lt_two⟩
    refine ⟨fun x => ∏ i, B (x i), ⟨contDiff_prod fun i _ => B.contDiff.comp (by fun_prop), .intro (isCompact_univ_pi fun _ => B.hasCompactSupport) fun x h => ?_⟩, ?_, fun σ x => Equiv.prod_comp σ fun i => B (x i)⟩
    --> x : Cf;  h : x ∉ Set.univ.pi fun x => tsupport ↑B  ⊢ ∏ i, ↑B (x i) = 0
    · obtain ⟨i, h⟩ := not_forall.1 (Set.mem_univ_pi.not.1 h)
      --> i : Fin 6;  h : x i ∉ tsupport ↑B
      exact prod_eq_zero (mem_univ i) (image_eq_zero_of_notMem_tsupport h)
    --> ⊢ (fun x => ∏ i, ↑B (x i)) 0 = 1
    · simp [B.one_of_mem_closedBall (x := 0) (by simp [B])]
  have C : ∀ {u F : Cf → ℝ}, Continuous u → Bd u → Nice F → Continuous fun t : ℝ => ∫ x, u (t • x) * F x := fun {u F} c b n => by
    --> u F : Cf → ℝ;  c : Continuous u;  b : Bd u;  n : Nice F
    --> ⊢ Continuous fun t => ∫ (x : Cf), u (t • x) * F x
    obtain ⟨K, k⟩ := b.b
    --> K : ℝ;  k : ∀ (x : Cf), ‖u x‖ ≤ K
    exact continuous_of_dominated (fun t => ((b.comp (by fun_prop)).nice n).i.1) (fun t => .of_forall fun x => norm_mul_le_of_le (k _) le_rfl) (n.i.norm.const_mul K) (.of_forall fun x => by fun_prop)
  let φ := fun (t : ℝ) x => η (t • x) * ψ x
  have φ0 : φ 0 = ψ := by simp [φ, z]
  have cm : ∀ {f}, Bd f → Continuous fun t => mean f (φ t) := fun b => (C (t.c.fun_pow 2) t.n.sq.b (b.nice n.sq)).congr fun t => by simp only [mean, φ]; congr! 2; /-> f✝ : (Fin 6 → Space) → ℝ;  b : Bd f✝;  t : ℝ;  x✝ : Cf  ⊢ η (t • x✝) ^ 2 * (f✝ x✝ * ψ x✝ ^ 2) = f✝ x✝ * (η (t • x✝) * ψ x✝) ^ 2 -/ ring
  have cn : Continuous fun t => Nm (φ t) := by simpa [mean, Nm] using cm (.const 1)
  have ct : Continuous fun t => ∑ i, TT (φ t) i := continuous_finset_sum _ fun i _ => continuous_finset_sum _ fun k _ => by
    --> i : Fin 6;  x✝¹ : i ∈ univ;  k : Fin 3;  x✝ : k ∈ univ
    --> ⊢ Continuous fun t => ∫ (x : Cf), (fderiv ℝ (φ t) x) (dv i k) ^ 2
    have D := t.D (dv i k)
    --> D : Tst fun x => (fderiv ℝ η x) (dv i k)
    refine ((((continuous_const (y := 1)).fun_mul (C (t.c.fun_pow 2) t.n.sq.b (nd i k).sq)).fun_add ((continuous_pow 2).fun_mul (C (D.c.fun_pow 2) D.n.sq.b n.sq))).fun_add ((continuous_const_mul 2).fun_mul (C (t.c.fun_mul D.c) (t.n.mul D.n).b (n.mul (nd i k))))).congr fun r => ?_
    --> r : ℝ
    --> ⊢ ((1 * ∫ (x : Cf), η (r • x) ^ 2 * (fderiv ℝ ψ x) (dv i k) ^ 2) + r ^ 2 * ∫ (x : Cf), (fderiv ℝ η (r • x)) (dv i k) ^ 2 * ψ x ^ 2) + 2 * r * ∫ (x : Cf), η (r • x) * (fderiv ℝ η (r • x)) (dv i k) * (ψ x * (fderiv ℝ ψ x) (dv i k)) = ∫ (x : Cf), (fderiv ℝ (φ r) x) (dv i k) ^ 2
    have m : Measurable fun x : Cf => r • x := by fun_prop
    refine (int_quad ((t.n.sq.b.comp m).nice (nd i k).sq).i ((D.n.sq.b.comp m).nice n.sq).i (((t.n.mul D.n).b.comp m).nice (n.mul (nd i k))).i _ _ _ fun x => ?_).symm
    --> x : Cf
    --> ⊢ (fderiv ℝ (φ r) x) (dv i k) ^ 2 = 1 * (η (r • x) ^ 2 * (fderiv ℝ ψ x) (dv i k) ^ 2) + r ^ 2 * ((fderiv ℝ η (r • x)) (dv i k) ^ 2 * ψ x ^ 2) + 2 * r * (… * (ψ x * (fderiv ℝ ψ x) (dv i k)))
    have : HasFDerivAt (φ r) _ x := ((t.df _).hasFDerivAt.comp x ((hasFDerivAt_id x).const_smul r)).mul (d.differentiable (by simp) x).hasFDerivAt
    --> this : HasFDerivAt (φ r) ((η ∘ (r • id)) x • fderiv ℝ ψ x + ψ x • fderiv ℝ η ((r • id) x) ∘SL (r • ContinuousLinearMap.id ℝ Cf)) x
    rw [this.fderiv]; simp; /-> ⊢ (η (r • x) * (fderiv ℝ ψ x) (dv i k) + ψ x * (r * (fderiv ℝ η (r • x)) (dv i k))) ^ 2 = η (r • x) ^ 2 * (fderiv ℝ ψ x) (dv i k) ^ 2 + … + … -/ ring
  have e : ∀ᶠ t in 𝓝 0, 0 < Nm (φ t) ∧ 0.50001 * ∑ i, TT (φ t) i + mean f (φ t) < E * Nm (φ t) :=
    (continuousAt_const.eventually_lt cn.continuousAt (by rwa [φ0])).and (((ct.const_mul _).fun_add (cm b)).continuousAt.eventually_lt (cn.const_mul E).continuousAt (by rwa [φ0]))
  obtain ⟨r, r0, x, y⟩ := e.exists_gt
  --> r : ℝ;  r0 : 0 < r;  x : 0 < Nm (φ r);  y : 0.50001 * ∑ i, TT (φ r) i + mean f (φ r) < E * Nm (φ r)
  have T : TP (φ r) := ⟨⟨(t.d.comp (by fun_prop)).mul d, (t.s.comp_smul r0.ne').mul_right⟩, fun i j a b x => by
    --> i j : Fin 6;  a : i ≠ j;  b : ↑i < 3 ↔ ↑j < 3;  x : Fin 6 → Space
    --> ⊢ φ r (x ∘ ⇑(Equiv.swap i j)) = -φ r x
    simp only [φ, p i j a b]; rw [← s (Equiv.swap i j) (r • x), mul_neg]; /-> ⊢ -(η (r • x ∘ ⇑(Equiv.swap i j)) * ψ x) = -(η ((r • x) ∘ ⇑(Equiv.swap i j)) * ψ x) -/ rfl⟩
  obtain ⟨g, g1, g2⟩ := T.st x
  --> g : (Fin 6 → Space) → ℝ;  g1 : mol.IsState g;  g2 : mol.energy g = mol.energy (φ r) / Nm (φ r)
  exact ⟨g, g1, by rw [g2, div_le_iff₀ x]; /-> ⊢ mol.energy (φ r) ≤ E * Nm (φ r) -/ exact (en_le T.1 b H).trans y.le⟩
end
lemma disc {a b c : ℝ} (h : ∀ t : ℝ, 0 ≤ a*t^2+2*b*t+c) : b^2 ≤ a*c := by
  have := discrim_le_zero (a := a) (b := 2*b) (c := c) fun t => by linarith [h t]
  unfold discrim at this; linarith
lemma alg {d Y e L D : ℝ} (hL : 0 < L) (hd : 0 ≤ d) (hY : 0 ≤ Y) (he : 0 ≤ e) (s : d+Y ≤ D) (k : D ≤ 5*L) (h : L*(d+Y) ≤ e*d) : d*(e+Y-L) ≤ D*e := by
  suffices d*(Y-L) ≤ Y*e by linarith [mul_le_mul_of_nonneg_right s he]
  rcases le_or_gt Y L with l | l
  --> l : Y ≤ L
  · nlinarith
  --> l : L < Y
  rcases hd.eq_or_lt with rfl | p
  --> hd : 0 ≤ 0;  s : 0 + Y ≤ D;  h : L * (0 + Y) ≤ e * 0  ⊢ 0 * (Y - L) ≤ Y * e
  · nlinarith
  --> p : 0 < d
  have a : d^2*(4*Y-d) ≤ Y*(d+Y)^2 := by
    have : 0 ≤ (d+Y)*(d-1.5*Y)^2 := by positivity
    nlinarith [mul_nonneg (by positivity : 0 ≤ d+Y/4) (sq_nonneg (d-1.6*Y)), mul_nonneg hY (sq_nonneg (d-2*Y)), mul_nonneg hd (sq_nonneg (d-1.5*Y)), mul_nonneg hd (sq_nonneg Y), pow_nonneg hY 3]
  have b := mul_le_mul_of_nonneg_left (s.trans k) (by positivity : 0 ≤ d^2+Y*(d+Y))
  --> b : (d ^ 2 + Y * (d + Y)) * (d + Y) ≤ (d ^ 2 + Y * (d + Y)) * (5 * L)
  exact le_of_mul_le_mul_left (by linarith [mul_le_mul_of_nonneg_left h hY]) p
lemma final (l : (Cf → ℝ) → ℝ) (ll : ∀ f g (a b : ℝ), TP f → TP g → l (a • f + b • g) = a * l f + b * l g) (lb : ∀ f, TP f → l f^2 ≤ Nm f)
    {α β γ L1 L2 E L B : ℝ} (ha : 0 < α+β) (hL : 0 < L) (hγ : L ≤ 2*γ) (h6 : γ ≤ 3*L) (eL : L ≤ L1+L2-(α+β)*E) (hB : (α+β)*(2*γ-L)/2 ≤ B)
    (H1 : ∀ f, TP f → L1 * Nm f ≤ α * mol.energy f + γ * l f^2 + mean probe f) (H2 : ∀ f, TP f → L2 * Nm f ≤ β * mol.energy f + γ * l f^2 - mean probe f)
    (up : ∃ g, mol.IsState g ∧ mol.energy g ≤ E) : 0 ≤ quantity ∧ quantity ≤ B := by
  obtain ⟨g, g1, g2⟩ := up
  --> g : (Fin 6 → Space) → ℝ;  g1 : mol.IsState g;  g2 : mol.energy g ≤ E
  have g0 : 0 ≤ γ := by linarith
  have tp : ∀ {f}, mol.IsState f → TP f := fun h => ⟨⟨h.1, h.2.1⟩, h.2.2.1⟩
  have n1 : ∀ {f}, mol.IsState f → Nm f = 1 := fun h => h.2.2.2
  set E0 := mol.groundEnergy with hE
  have lo : ∀ {f}, mol.IsState f → E0 ≤ mol.energy f := fun h => csInf_le ⟨(L1+L2-2*γ)/(α+β), by
    --> h : mol.IsState f✝  ⊢ (L1 + L2 - 2 * γ) / (α + β) ∈ lowerBounds (mol.energy '' {ψ | mol.IsState ψ})
    rintro _ ⟨f, h, rfl⟩; have a := H1 f (tp h); have b := H2 f (tp h); have c := lb f (tp h)
    --> f : (Fin 6 → Space) → ℝ;  h : f ∈ {ψ | mol.IsState ψ}
    --> a : L1 * Nm f ≤ α * mol.energy f + γ * l f ^ 2 + mean probe f
    --> b : L2 * Nm f ≤ β * mol.energy f + γ * l f ^ 2 - mean probe f;  c : l f ^ 2 ≤ Nm f
    --> ⊢ (L1 + L2 - 2 * γ) / (α + β) ≤ mol.energy f
    rw [n1 h] at a b c; rw [div_le_iff₀ ha]; linarith [mul_le_mul_of_nonneg_left c g0]⟩ ⟨_, h, rfl⟩
  have nn : ∀ f, 0 ≤ Nm f := fun f => by unfold Nm; /-> f : Cf → ℝ  ⊢ 0 ≤ ∫ (x : Cf), f x ^ 2 -/ positivity
  have near : ∀ ε > 0, ∃ f, mol.IsState f ∧ mol.energy f ≤ E0 + ε := fun ε p => by
    --> ε : ℝ;  p : ε > 0  ⊢ ∃ f, mol.IsState f ∧ mol.energy f ≤ E0 + ε
    obtain ⟨_, ⟨f, h, rfl⟩, k⟩ := exists_lt_of_csInf_lt (s := mol.energy '' {f | mol.IsState f}) ⟨_, g, g1, rfl⟩ (lt_add_of_pos_right E0 p)
    --> f : (Fin 6 → Space) → ℝ;  h : f ∈ {f | mol.IsState f};  k : mol.energy f < E0 + ε
    exact ⟨f, h, k.le⟩
  have B0 : 0 ≤ B := le_trans (by have := sub_nonneg.2 hγ; positivity) hB
  have H3 : ∀ f, TP f → (L + (α+β)*E0 - L1) * Nm f ≤ β * mol.energy f + γ * l f^2 - mean probe f := fun f h =>
    le_trans (mul_le_mul_of_nonneg_right (by linarith [mul_le_mul_of_nonneg_left ((lo g1).trans g2) ha.le]) (nn f)) (H2 f h)
  constructor
  --> ⊢ 0 ≤ quantity
  · refine mul_nonneg two_pos.le (Real.sSup_nonneg ?_)
    --> ⊢ ∀ x ∈ (fun φ => (molecule 6 3 nuclei).groundWeight (probe * φ) / ((molecule 6 3 nuclei).energy φ - (molecule 6 3 nuclei).groundEnergy + 0)) '' {φ | (molecule 6 3 nuclei).IsState φ ∧ (molecule 6 3 nuclei).groundWeight φ = 0}, 0 ≤ x
    rintro _ ⟨φ, h, rfl⟩
    --> φ : (Fin 6 → Space) → ℝ
    --> h : φ ∈ {φ | (molecule 6 3 nuclei).IsState φ ∧ (molecule 6 3 nuclei).groundWeight φ = 0}
    --> ⊢ 0 ≤ (fun φ => (molecule 6 3 nuclei).groundWeight (probe * φ) / ((molecule 6 3 nuclei).energy φ - (molecule 6 3 nuclei).groundEnergy + 0)) φ
    exact div_nonneg (Real.sSup_nonneg' ⟨0, ⟨1, one_pos, fun _ _ _ => sq_nonneg _⟩, le_rfl⟩) (by linarith [lo h.1])
  --> ⊢ quantity ≤ B
  suffices mol.sumOverStates probe 0 ≤ B/2 by unfold quantity; /-> this : mol.sumOverStates probe 0 ≤ B / 2  ⊢ 2 * (molecule 6 3 nuclei).sumOverStates probe 0 ≤ B -/ linarith
  refine Real.sSup_le ?_ (by positivity)
  --> ⊢ ∀ x ∈ (fun φ => mol.groundWeight (probe * φ) / (mol.energy φ - mol.groundEnergy + 0)) '' {φ | mol.IsState φ ∧ mol.groundWeight φ = 0}, x ≤ B / 2
  rintro _ ⟨φ, ⟨h, w⟩, rfl⟩
  --> φ : (Fin 6 → Space) → ℝ;  h : mol.IsState φ;  w : mol.groundWeight φ = 0
  --> ⊢ (fun φ => mol.groundWeight (probe * φ) / (mol.energy φ - mol.groundEnergy + 0)) φ ≤ B / 2
  have e0 := sub_nonneg.2 (lo h)
  --> e0 : 0 ≤ mol.energy φ - E0
  simp only [add_zero]
  --> ⊢ mol.groundWeight (probe * φ) / (mol.energy φ - mol.groundEnergy) ≤ B / 2
  refine div_le_of_le_mul₀ e0 (by positivity) (Real.sSup_le ?_ (by positivity))
  --> ⊢ ∀ x ∈ {a | ∃ ε > 0, ∀ (ψ : (Fin 6 → Space) → ℝ), mol.IsState ψ → mol.energy ψ ≤ mol.groundEnergy + ε → a ≤ (fun ψ => (∫ (x : Fin 6 → Space), (probe * φ) x * ψ x) ^ 2) ψ}, x ≤ B / 2 * (mol.energy φ - mol.groundEnergy)
  rintro a ⟨ε, ε0, A⟩
  --> a ε : ℝ;  ε0 : ε > 0
  --> A : ∀ (ψ : (Fin 6 → Space) → ℝ), mol.IsState ψ → mol.energy ψ ≤ mol.groundEnergy + ε → a ≤ (fun ψ => (∫ (x : Fin 6 → Space), (probe * φ) x * ψ x) ^ 2) ψ
  --> ⊢ a ≤ B / 2 * (mol.energy φ - mol.groundEnergy)
  have seq : ∀ δ > 0, ∃ f, mol.IsState f ∧ mol.energy f ≤ E0 + δ ∧ (∫ x, φ x * f x)^2 < δ := fun δ p => by
    --> δ : ℝ;  p : δ > 0
    --> ⊢ ∃ f, mol.IsState f ∧ mol.energy f ≤ E0 + δ ∧ (∫ (x : Fin 6 → Space), φ x * f x) ^ 2 < δ
    by_contra! c
    --> c : ∀ (f : (Fin 6 → Space) → ℝ), mol.IsState f → mol.energy f ≤ E0 + δ → δ ≤ (∫ (x : Fin 6 → Space), φ x * f x) ^ 2
    --> ⊢ False
    have : δ ≤ mol.groundWeight φ := le_csSup ⟨1*1, by
      --> ⊢ 1 * 1 ∈ upperBounds {a | ∃ ε > 0, ∀ (ψ : (Fin 6 → Space) → ℝ), mol.IsState ψ → mol.energy ψ ≤ mol.groundEnergy + ε → a ≤ (fun ψ => (∫ (x : Fin 6 → Space), φ x * ψ x) ^ 2) ψ}
      rintro a ⟨ε, p, k⟩; obtain ⟨f, x, y⟩ := near ε p
      --> ε0 : ε✝ > 0
      --> A : ∀ (ψ : (Fin 6 → Space) → ℝ), mol.IsState ψ → mol.energy ψ ≤ mol.groundEnergy + ε✝ → a✝ ≤ …
      --> p : ε > 0
      --> k : ∀ (ψ : (Fin 6 → Space) → ℝ), mol.IsState ψ → mol.energy ψ ≤ mol.groundEnergy + ε → a ≤ (fun ψ => (∫ (x : Fin 6 → Space), φ x * ψ x) ^ 2) ψ
      --> f : (Fin 6 → Space) → ℝ;  x : mol.IsState f;  y : mol.energy f ≤ E0 + ε  ⊢ a ≤ 1 * 1
      refine (k f x y).trans (disc fun t => ?_)
      --> t : ℝ  ⊢ 0 ≤ 1 * t ^ 2 + (2 * ∫ (x : Fin 6 → Space), φ x * f x) * t + 1
      have := nn (t • f + (1:ℝ) • φ); rw [Nm_quad (tp x).1.n (tp h).1.n, n1 x, n1 h] at this; linarith⟩ ⟨δ, p, c⟩
    linarith
  obtain ⟨δ, -, δp, δ0⟩ := exists_seq_strictAnti_tendsto' (lt_min ε0 one_pos)
  --> δ : ℕ → ℝ;  δp : ∀ (n : ℕ), δ n ∈ Set.Ioo 0 (min ε 1);  δ0 : Tendsto δ atTop (𝓝 0)
  choose f fs fe fo using fun n => seq _ (δp n).1
  --> f : ℕ → (Fin 6 → Space) → ℝ;  fs : ∀ (n : ℕ), mol.IsState (f n)
  --> fe : ∀ (n : ℕ), mol.energy (f n) ≤ E0 + δ n
  --> fo : ∀ (n : ℕ), (∫ (x : Fin 6 → Space), φ x * f n x) ^ 2 < δ n
  choose X hX using fun n => en_quad (tp (fs n)) (tp h)
  --> X : ℕ → ℝ
  --> hX : ∀ (n : ℕ) (a b : ℝ), mol.energy (a • f n + b • φ) = a ^ 2 * mol.energy (f n) + b ^ 2 * mol.energy φ + 2 * a * b * X n
  have NQ := fun n => Nm_quad (tp (fs n)).1.n (tp h).1.n
  --> NQ : ∀ (n : ℕ) (a b : ℝ), Nm (a • f n + b • φ) = a ^ 2 * Nm (f n) + b ^ 2 * Nm φ + 2 * a * b * ∫ (x : Cf), φ x * f n x
  have VQ := fun n => mean_quad (tp (fs n)).1.n (tp h).1.n probe_bd
  --> VQ : ∀ (n : ℕ) (a b : ℝ), mean probe (a • f n + b • φ) = a ^ 2 * mean probe (f n) + b ^ 2 * mean probe φ + 2 * a * b * ∫ (x : Cf), probe x * φ x * f n x
  have LQ := fun n a b => ll _ _ a b (tp (fs n)) (tp h)
  --> LQ : ∀ (n : ℕ) (a b : ℝ), l (a • f n + b • φ) = a * l (f n) + b * l φ
  have T := fun n => (tp (fs n)).lin (tp h)
  --> T : ∀ (n : ℕ) (a b : ℝ), TP (a • f n + b • φ)
  simp only [n1 h, n1 (fs _)] at NQ
  --> NQ : ∀ (n : ℕ) (a b : ℝ), Nm (a • f n + b • φ) = a ^ 2 * 1 + b ^ 2 * 1 + 2 * a * b * ∫ (x : Cf), φ x * f n x
  obtain ⟨o, ho⟩ : ∃ o : ℕ → ℝ, ∀ n, ∫ x, φ x * f n x = o n := ⟨_, fun _ => rfl⟩
  simp only [ho] at fo NQ
  --> fo : ∀ (n : ℕ), o n ^ 2 < δ n
  --> NQ : ∀ (n : ℕ) (a b : ℝ), Nm (a • f n + b • φ) = a ^ 2 * 1 + b ^ 2 * 1 + 2 * a * b * o n
  have sq0 : ∀ {u v : ℕ → ℝ}, (∀ n, u n^2 ≤ v n) → Tendsto v atTop (𝓝 0) → Tendsto u atTop (𝓝 0) := fun l t => squeeze_zero_norm (fun n => abs_le_sqrt (l n)) (by simpa using t.sqrt)
  have to' := sq0 (fun n => (fo n).le) δ0
  --> to' : Tendsto o atTop (𝓝 0)
  have te : Tendsto (fun n => mol.energy (f n) - E0) atTop (𝓝 0) := squeeze_zero (fun n => sub_nonneg.2 (lo (fs n))) (fun n => by linarith [fe n]) δ0
  have tx : Tendsto (fun n => X n - E0 * o n) atTop (𝓝 0) := sq0 (fun n => disc fun t => by
    --> n : ℕ;  t : ℝ  ⊢ 0 ≤ (mol.energy (f n) - E0) * t ^ 2 + 2 * (X n - E0 * o n) * t + (mol.energy φ - E0)
    have p : 0 < Nm (t • f n + (1:ℝ) • φ) := by rw [NQ]; /-> ⊢ 0 < t ^ 2 * 1 + 1 ^ 2 * 1 + 2 * t * 1 * o n -/ linarith [sq_nonneg (t + o n), fo n, (δp n).2, min_le_right ε 1]
    obtain ⟨g, x, y⟩ := (T n t 1).st p
    --> g1 : mol.IsState g✝;  g2 : mol.energy g✝ ≤ E;  x : mol.IsState g
    --> y : mol.energy g = mol.energy (t • f n + 1 • φ) / Nm (t • f n + 1 • φ)
    have := lo x; rw [y, le_div_iff₀ p, NQ, hX] at this; linarith) (by simpa using te.mul_const (mol.energy φ - E0) : Tendsto (fun n => (mol.energy (f n) - E0) * (mol.energy φ - E0)) _ _)
  obtain ⟨p, -, s, sm, tp'⟩ := (isCompact_Icc (a := (-1:ℝ)) (b := 1)).tendsto_subseq (x := fun n => l (f n)) fun n => abs_le.1 ((sq_le_one_iff_abs_le_one _).1 (n1 (fs n) ▸ lb _ (tp (fs n))))
  --> p : ℝ;  s : ℕ → ℕ;  sm : StrictMono s;  tp' : Tendsto ((fun n => l (f n)) ∘ s) atTop (𝓝 p)
  have lim : ∀ F : ℝ → ℝ → ℝ → ℝ → ℝ, (∀ n, 0 ≤ F (l (f n)) (o n) (mol.energy (f n) - E0) (X n - E0 * o n)) → Continuous (fun z : ℝ × ℝ × ℝ × ℝ => F z.1 z.2.1 z.2.2.1 z.2.2.2) → 0 ≤ F p 0 0 0 :=
    fun F k c => ge_of_tendsto' ((c.tendsto _).comp (tp'.prodMk_nhds ((to'.prodMk_nhds (te.prodMk_nhds tx)).comp sm.tendsto_atTop))) fun n => k _
  obtain ⟨m, hm⟩ : ∃ m, m = (α+β)*(mol.energy φ - E0) + 2*γ*l φ^2 - L := ⟨_, rfl⟩
  have I1 := lim (fun p o _ _ => p^2 + l φ^2 + 2*p*l φ*o - (p^2+l φ^2)^2) (fun n => by have := lb _ (T n (l (f n)) (l φ)); rw [NQ, LQ] at this; linarith) (by fun_prop)
  --> I1 : 0 ≤ p ^ 2 + l φ ^ 2 + 2 * p * l φ * 0 - (p ^ 2 + l φ ^ 2) ^ 2
  have I2 := fun t w : ℝ => lim (fun p o e x => t^2*((α+β)*e+2*γ*p^2-L) + w^2*m + 2*t*w*((α+β)*x+2*γ*p*l φ-L*o)) (fun n => by
    --> t w : ℝ;  n : ℕ
    --> ⊢ 0 ≤ t ^ 2 * ((α + β) * (mol.energy (f n) - E0) + 2 * γ * l (f n) ^ 2 - L) + w ^ 2 * m + 2 * t * w * ((α + β) * (X n - E0 * o n) + 2 * γ * l (f n) * l φ - L * o n)
    have := add_le_add (H1 _ (T n t w)) (H3 _ (T n t w)); rw [NQ, LQ, hX] at this; rw [hm]; linarith) (by fun_prop)
  --> I2 : ∀ (t w : ℝ), 0 ≤ t ^ 2 * ((α + β) * 0 + 2 * γ * p ^ 2 - L) + w ^ 2 * m + 2 * t * w * ((α + β) * 0 + 2 * γ * p * l φ - L * 0)
  have I3 := lim (fun p o e x => √(((α+β)*e+2*γ*p^2-L)*m) + |(α-β)*x+(L+2*α*E0-2*L1)*o| - 2*√a) (fun n => by
    --> n : ℕ
    --> ⊢ 0 ≤ √(((α + β) * (mol.energy (f n) - E0) + 2 * γ * l (f n) ^ 2 - L) * m) + |(α - β) * (X n - E0 * o n) + (L + 2 * α * E0 - 2 * L1) * o n| - 2 * √a
    have k := abs_le_sqrt (disc (a := (α+β)*(mol.energy (f n) - E0)+2*γ*l (f n)^2-L) (c := m) (b := 2*(∫ x, probe x * φ x * f n x) + ((α-β)*(X n - E0*o n)+(L+2*α*E0-2*L1)*o n)) fun t => by
      --> t : ℝ
      --> ⊢ 0 ≤ … * t ^ 2 + 2 * ((2 * ∫ (x : Fin 6 → Space), probe x * φ x * f n x) + ((α - β) * (X n - E0 * o n) + (L + 2 * α * E0 - 2 * L1) * o n)) * t + m
      have := add_le_add (H1 _ (T n t 1)) (H3 _ (T n t (-1))); simp only [NQ, LQ, hX, VQ] at this; rw [hm]; /-> ⊢ 0 ≤ … + ((α + β) * (mol.energy φ - E0) + 2 * γ * l φ ^ 2 - L) -/ linarith)
    --> k : |(2 * ∫ (x : Fin 6 → Space), probe x * φ x * f n x) + ((α - β) * (X n - E0 * o n) + (L + 2 * α * E0 - 2 * L1) * o n)| ≤ √(((α + β) * (mol.energy (f n) - E0) + 2 * γ * l (f n) ^ 2 - L) * m)
    have j := sqrt_le_sqrt (A _ (fs n) (by linarith [fe n, (δp n).2, min_le_left ε 1]))
    --> j : √a ≤ √((fun ψ => (∫ (x : Fin 6 → Space), (probe * φ) x * ψ x) ^ 2) (f n))
    simp only [sqrt_sq_eq_abs, Pi.mul_apply] at j
    --> j : √a ≤ |∫ (x : Fin 6 → Space), probe x * φ x * f n x|
    have : ∀ x y : ℝ, 2*|x| ≤ |2*x+y|+|y| := by intros; /-> ⊢ 2 * |x✝| ≤ |2 * x✝ + y✝| + |y✝| -/ grind
    linarith [this (∫ x, probe x * φ x * f n x) ((α-β)*(X n - E0*o n)+(L+2*α*E0-2*L1)*o n)]) (by fun_prop)
  --> I3 : 0 ≤ √(((α + β) * 0 + 2 * γ * p ^ 2 - L) * m) + |(α - β) * 0 + (L + 2 * α * E0 - 2 * L1) * 0| - 2 * √a
  simp only [mul_zero, add_zero, zero_add, sub_zero, abs_zero, sub_nonneg] at I1 I2 I3
  --> I1 : (p ^ 2 + l φ ^ 2) ^ 2 ≤ p ^ 2 + l φ ^ 2
  --> I2 : ∀ (t w : ℝ), 0 ≤ t ^ 2 * (2 * γ * p ^ 2 - L) + w ^ 2 * m + 2 * t * w * (2 * γ * p * l φ)
  --> I3 : 2 * √a ≤ √((2 * γ * p ^ 2 - L) * m)
  have J2 := disc (a := 2*γ*p^2-L) (b := 2*γ*p*l φ) (c := m) fun t => by linarith [I2 t 1]
  --> J2 : (2 * γ * p * l φ) ^ 2 ≤ (2 * γ * p ^ 2 - L) * m
  have J1 : p^2+l φ^2 ≤ 1 := by clear * - I1; nlinarith
  have J3 := alg (d := 2*γ*p^2-L) (Y := 2*γ*l φ^2) (D := 2*γ-L) hL (by linarith [I2 1 0]) (by positivity) (mul_nonneg ha.le e0) (by linarith [mul_le_mul_of_nonneg_left J1 g0]) (by linarith) (by rw [hm] at J2; /-> J2 : (2 * γ * p * l φ) ^ 2 ≤ (2 * γ * p ^ 2 - L) * ((α + β) * (mol.energy φ - E0) + 2 * γ * l φ ^ 2 - L)  ⊢ L * (2 * γ * p ^ 2 - L + 2 * γ * l φ ^ 2) ≤ (α + β) * (mol.energy φ - E0) * (2 * γ * p ^ 2 - L) -/ linarith)
  --> J3 : (2 * γ * p ^ 2 - L) * ((α + β) * (mol.energy φ - E0) + 2 * γ * l φ ^ 2 - L) ≤ (2 * γ - L) * ((α + β) * (mol.energy φ - E0))
  rw [le_sqrt (by positivity) ((sq_nonneg _).trans J2), mul_pow, sq_sqrt', hm] at I3
  --> I3 : 2 ^ 2 * max a 0 ≤ (2 * γ * p ^ 2 - L) * ((α + β) * (mol.energy φ - E0) + 2 * γ * l φ ^ 2 - L)
  show a ≤ B/2*(mol.energy φ - E0)
  linarith [le_max_left a 0, mul_le_mul_of_nonneg_right hB e0]

-- Left out here: 18 repetitive declarations (FF, F_m0, F_m1, …, F_box).
end
end
section
lemma F_frob [FF] : (((Numerics.«Frob»)) ≤ ((0.0000005 : ℝ) ^ (2 : ℕ))) := FF.h.2.2.2.2.2.2.2.2.2.2.2.2.2.2.2.2.2.1

-- Left out here: 12 repetitive declarations (F_big, F_inv, F_one, …, F_fin).
open MeasureTheory Finset Real Numerics
noncomputable section
lemma rr_pos (k) : 0 < rr k := by unfold rr; /-> ⊢ 0 < 4e-7 * rexp (↑k / 2500) -/ positivity
lemma inv_tan {r s : ℝ} (h : 0 < r) (k : 0 < s) : 1/s - (r^2-s^2)/(2*s^3) ≤ 1/r := by
  have : 1/r - (1/s - (r^2-s^2)/(2*s^3)) = (r-s)^2*(r+2*s)/(2*s^3*r) := by field_simp; /-> ⊢ s ^ 3 * 2 - r * (s ^ 2 * 2 - (r ^ 2 - s ^ 2)) = (r - s) ^ 2 * (r + s * 2) -/ ring
  rw [← sub_nonneg, this]; /-> ⊢ 0 ≤ (r - s) ^ 2 * (r + 2 * s) / (2 * s ^ 3 * r) -/ positivity
lemma tail_g {w a u v : ℝ} (p : 0 ≤ a) (h : u ≤ v) : (if a = 0 then w else -|w| * exp (-a*u)) ≤ w * exp (-a*v) := by
  split_ifs with z; /-> z : a = 0  ⊢ w ≤ w * rexp (-a * v) -/ · simp [z]
  --> z : ¬a = 0  ⊢ -|w| * rexp (-a * u) ≤ w * rexp (-a * v)
  have : exp (-a*v) ≤ exp (-a*u) := exp_le_exp.2 (by nlinarith)
  nlinarith [neg_abs_le w, abs_nonneg w, exp_pos (-a*v)]
lemma mul_lo {w x y e : ℝ} (h : |x-y| ≤ e) : w*y - |w| * e ≤ w*x := by
  linarith [neg_abs_le (w*(x-y)), abs_mul w (x-y), mul_le_mul_of_nonneg_left h (abs_nonneg w)]
lemma radial {r : ℝ} (p : 0 < r) : ∃ k < 70002, ∃ t, (0 ≤ t ∧ t ≤ 1) ∧ (∀ w {a}, 0 ≤ a → Mix t (lg w a k) (w * exp (-a*r^2))) ∧ Mix t (lp1 k) (1/r) ∧ Mix t (ln1 k) (5e-7*(1/r^2)-1/r) ∧ Mix t (lu k) (r^2) := by
  rcases le_or_gt r (rr 0) with h | h
  --> h : r ≤ rr 0
  · refine ⟨0, by simp, 0, by simp, fun w a q => ?_, by simpa [Mix, lp1] using inv_anti₀ p h, ?_, by simp [Mix, lu, sq_nonneg]⟩
    --> w a : ℝ;  q : 0 ≤ a  ⊢ Mix 0 (lg w a 0) (w * rexp (-a * r ^ 2))
    · have x : a*r^2 ≤ a*rr 0^2 := by gcongr
      have y : 0 ≤ a*r^2 := by positivity
      have := mul_lo (w := w) (x := exp (-(a*r^2))) (y := 1) (e := a*rr 0^2) (abs_le.2 ⟨by linarith [add_one_le_exp (-(a*r^2))], by linarith [exp_le_one_iff.2 (neg_nonpos.2 y)]⟩)
      --> this : w * 1 - |w| * (a * rr 0 ^ 2) ≤ w * rexp (-(a * r ^ 2))
      simp [Mix, lg]; /-> ⊢ w ≤ w * rexp (-(a * r ^ 2)) + |w| * a * rr 0 ^ 2 -/ linarith
    --> ⊢ Mix 0 (ln1 0) (5e-7 * (1 / r ^ 2) - 1 / r)
    · simp [rr] at h; simp [Mix, ln1]; field_simp; /-> h : r ≤ 4e-7  ⊢ r ≤ 5e-7 -/ linarith
  --> h : rr 0 < r
  rcases le_or_gt (rr 70000) r with k | k
  --> k : rr 70000 ≤ r
  · have q := rr_pos 70000
    --> q : 0 < rr 70000
    have u : rr 70000^2 ≤ r^2 := by gcongr
    refine ⟨70001, by simp, 0, by simp, fun w a q => by simpa [Mix, lg] using tail_g (w := w) q u, by simp [Mix, lp1, p.le], ?_, by simpa [Mix, lu] using u⟩
    --> ⊢ Mix 0 (ln1 70001) (5e-7 * (1 / r ^ 2) - 1 / r)
    simp [Mix, ln1]; /-> ⊢ r⁻¹ ≤ 5e-7 * (r ^ 2)⁻¹ + (rr 70000)⁻¹ -/ linarith [inv_anti₀ q k, inv_nonneg.2 (sq_nonneg r)]
  --> k : r < rr 70000
  obtain ⟨n, hn, h, k⟩ : ∃ n < 70000, rr n ≤ r ∧ r < rr (n+1) := by
    generalize 70000 = N at k ⊢
    --> N : ℕ;  k : r < rr N  ⊢ ∃ n < N, rr n ≤ r ∧ r < rr (n + 1)
    induction N with
    --> k : r < rr 0  ⊢ ∃ n < 0, rr n ≤ r ∧ r < rr (n + 1)
    | zero => linarith
    --> ih : r < rr N → ∃ n < N, rr n ≤ r ∧ r < rr (n + 1);  k : r < rr (N + 1)
    --> ⊢ ∃ n < N + 1, rr n ≤ r ∧ r < rr (n + 1)
    | succ N ih => rcases le_or_gt (rr N) r with a | a; /-> a : rr N ≤ r -/ exacts [⟨N, by omega, a, k⟩, (ih a).imp fun _ h => ⟨by omega, h.2⟩]
  have q := rr_pos n
  --> q : 0 < rr n
  have q' := rr_pos (n+1)
  --> q' : 0 < rr (n + 1)
  have D : 0 ≤ rr (n+1)^2 - rr n^2 := by nlinarith
  obtain ⟨t, t0, t1, e⟩ : ∃ t, 0 ≤ t ∧ t ≤ 1 ∧ r^2 = rr n^2 + t*(rr (n+1)^2-rr n^2) := by
    have : 0 < rr (n+1)^2 - rr n^2 := by nlinarith
    exact ⟨(r^2-rr n^2)/(rr (n+1)^2-rr n^2), div_nonneg (by nlinarith) D, (div_le_one this).2 (by nlinarith), by field_simp; /-> ⊢ r ^ 2 = rr n ^ 2 + (r ^ 2 - rr n ^ 2) -/ ring⟩
  have c1 : ¬ n+1 > 70000 := by omega
  have c2 : min (n+1) 70000 = n+1 := by omega
  refine ⟨n+1, by omega, t, ⟨t0, t1⟩, fun w a a0 => ?_, ?_, ?_, ?_⟩ <;> simp only [Mix, lg, lp1, ln1, lu, c1, c2, Nat.add_one_ne_zero, if_false, Nat.add_sub_cancel, add_zero, Nat.cast_zero, Nat.cast_one]
  --> w a : ℝ;  a0 : 0 ≤ a
  --> ⊢ (1 - t) * (rexp (-a * rr n ^ 2) * (w * (1 - a * (rr (n + 1) ^ 2 - rr n ^ 2) * 0) - |w| * (a * (rr (n + 1) ^ 2 - rr n ^ 2)) ^ 2)) + t * (rexp (-a * rr n ^ 2) * (w * (1 - a * (rr (n + 1) ^ 2 - rr n ^ 2) * 1) - |w| * (a * (rr (n + 1) ^ 2 - rr n ^ 2)) ^ 2)) ≤ w * rexp (-a * r ^ 2)
  · have z0 := mul_nonneg a0 D
    --> z0 : 0 ≤ a * (rr (n + 1) ^ 2 - rr n ^ 2)
    rw [e, mul_add, exp_add, mul_left_comm (-a), neg_mul a (_ - _), mul_neg]
    --> ⊢ … ≤ w * (rexp (-a * rr n ^ 2) * rexp (-(t * (a * (rr (n + 1) ^ 2 - rr n ^ 2)))))
    generalize a*(rr (n+1)^2-rr n^2) = z at *
    --> z : ℝ;  z0 : 0 ≤ z
    --> ⊢ (1 - t) * (rexp (-a * rr n ^ 2) * (w * (1 - z * 0) - |w| * z ^ 2)) + t * (rexp (-a * rr n ^ 2) * (w * (1 - z * 1) - |w| * z ^ 2)) ≤ w * (rexp (-a * rr n ^ 2) * rexp (-(t * z)))
    have y := mul_nonneg t0 z0
    --> y : 0 ≤ t * z
    have : (t*z)^2 ≤ z^2 := by gcongr; /-> ⊢ t * z ≤ z -/ exact mul_le_of_le_one_left z0 t1
    have : exp (-(t*z)) ≤ 1 - t*z + (t*z)^2 := by
      generalize t*z = x at y; rw [exp_neg]; refine (inv_anti₀ (by positivity) (add_one_le_exp x)).trans ?_; field_simp; /-> x : ℝ;  y : 0 ≤ x  ⊢ 1 ≤ (x + 1) * (1 - x + x ^ 2) -/ linarith [pow_nonneg y 3]
    linear_combination exp (-a*rr n^2) * mul_lo (w := w) (x := exp (-(t*z))) (y := 1-t*z) (e := z^2) (abs_le.2 ⟨by linarith [add_one_le_exp (-(t*z)), sq_nonneg z], by linarith⟩)
  --> ⊢ (1 - t) * (1 / rr n - (rr n ^ 2 - rr n ^ 2) / (2 * rr n ^ 3)) + t * (1 / rr n - (rr (n + 1) ^ 2 - rr n ^ 2) / (2 * rr n ^ 3)) ≤ 1 / r
  · linear_combination inv_tan p q + e/(2*rr n^3)
  --> ⊢ (1 - t) * (5e-7 * (2 / rr n ^ 2 - rr n ^ 2 / rr n ^ 4) - 1 / rr n) + t * (5e-7 * (2 / rr n ^ 2 - rr (n + 1) ^ 2 / rr n ^ 4) - 1 / rr (n + 1)) ≤ 5e-7 * (1 / r ^ 2) - 1 / r
  · have : 2/rr n^2 - r^2/rr n^4 ≤ 1/r^2 := by field_simp; /-> ⊢ r ^ 2 * (2 * rr n ^ 2 - r ^ 2) ≤ rr n ^ 4 -/ linarith [sq_nonneg (r^2-rr n^2)]
    linear_combination 5e-7*this + mul_le_mul_of_nonneg_left (inv_tan q p) (sub_nonneg.2 t1) + t*inv_tan q' p + e*(5e-7/rr n^4 - 1/(2*r^3))
  --> ⊢ (1 - t) * rr n ^ 2 + t * rr (n + 1) ^ 2 ≤ r ^ 2
  · linarith
lemma rad0 {f : ℝ → ℝ} {b} (c : Continuous f) (h : ∀ r, 0 < r → b ≤ f r) {r} (p : 0 ≤ r) : b ≤ f r :=
  closure_minimal (s := Set.Ioi 0) h (isClosed_le continuous_const c) (by rwa [closure_Ioi])
def KS (s : ℕ) (r : ℝ) := ∑ j ∈ range (kn s), kw s j * exp (-ka s j * r^2)
lemma ka_nn (s j) : 0 ≤ ka s j := abs_nonneg _
lemma oa_nn (o) : 0 ≤ oa o := by unfold oa; /-> ⊢ 0 ≤ if o < 2 then 0 else |doa o| -/ positivity
lemma ra_pos (o) : 0 < ra o := by unfold ra; /-> ⊢ 0 < |dra o| + 1 / 1024 -/ positivity
lemma al_pos (o) : 0 < al o := by unfold al; /-> ⊢ 0 < |dal o| + 1 / 1024 -/ positivity
lemma fa_pos (f o) : 0 < fa f o := add_pos_of_pos_of_nonneg (al_pos _) (oa_nn _)
lemma KS_bd {A : Type} [MeasureSpace A] [SigmaFinite (volume : Measure A)] (s) {r : A → ℝ} (m : Measurable r) : Bd fun x => KS s (r x) := .sum _ fun _ => (bd_gauss (ka_nn _ _) m).cm _
lemma mix_k {t k} {r : ℝ} (h : ∀ w {a}, 0 ≤ a → Mix t (lg w a k) (w * exp (-a*r^2))) (s c) : Mix t (lk s c k) (c * KS s r) := by
  simp only [KS, mul_sum, ← mul_assoc]; /-> ⊢ Mix t (lk s c k) (∑ x ∈ range (kn s), c * kw s x * rexp (-ka s x * r ^ 2)) -/ exact Mix.sum _ fun _ => h _ (ka_nn _ _)
lemma zc_eq : zc = cz := rfl
lemma zn_eq : zn = Zn := by ext; /-> x✝ : ℕ  ⊢ zn x✝ = Zn x✝ -/ simp [zn, Zn]
lemma de_eq (i j) : de i j = if i = j then 1 else 0 := by simp [de]
lemma mo_eq (u v n) : mo u v n 0 1 u = mom u v n := by
  have : ∀ k, mo u v n k (mom u v k) (mom u v (k+1)) = mom u v (k+n) := by
    induction n with
    --> ⊢ ∀ (k : ℕ), mo u v 0 k (mom u v k) (mom u v (k + 1)) = mom u v (k + 0)
    | zero => intro k; rw [mo]; /-> k : ℕ  ⊢ (if 0 = 0 then mom u v k else if 0 = 1 then mom u v (k + 1) else mo u v (0 - 1) (k + 1) (mom u v (k + 1)) (u * mom u v (k + 1) + ↑(k + 1) * v * mom u v k)) = mom u v (k + 0) -/ simp
    --> h : ∀ (k : ℕ), mo u v n k (mom u v k) (mom u v (k + 1)) = mom u v (k + n)
    --> ⊢ ∀ (k : ℕ), mo u v (n + 1) k (mom u v k) (mom u v (k + 1)) = mom u v (k + (n + 1))
    | succ n h => intro k; rw [mo]; by_cases z : n = 0; /-> k : ℕ;  z : n = 0  ⊢ (if n + 1 = 0 then mom u v k else if n + 1 = 1 then mom u v (k + 1) else mo u v (n + 1 - 1) (k + 1) (mom u v (k + 1)) (u * mom u v (k + 1) + ↑(k + 1) * v * mom u v k)) = mom u v (k + (n + 1)) -/ · simp [z]
                  --> k : ℕ;  z : ¬n = 0
                  --> ⊢ (if n + 1 = 0 then mom u v k else if n + 1 = 1 then mom u v (k + 1) else mo u v (n + 1 - 1) (k + 1) (mom u v (k + 1)) (u * mom u v (k + 1) + ↑(k + 1) * v * mom u v k)) = mom u v (k + (n + 1))
                  rw [if_neg (by omega), if_neg (by omega), show k+(n+1) = k+1+n by omega, ← h]; /-> ⊢ … = mo u v n (k + 1) (mom u v (k + 1)) (mom u v (k + 1 + 1)) -/ simp [mom]
  simpa [mom] using this 0
lemma gi_eq {a} (h : 0 < a) (b c l) : ∫ x, gp a b c l x = gi a b c l := by
  simp only [gp_int h, gi, mo_eq, mul_one_div]; congr 3; /-> ⊢ c + b ^ 2 / (4 * a) = c + b * (b / (2 * a)) / 2 -/ ring
lemma jg0_eq {t a a'} (ht : 0 ≤ t) (h : 0 < a) (k : 0 < a') (b c l b' c' m) : J1 t (gp a b c l) (gp a' b' c' m) = jg0 t a b c l a' b' c' m := by
  have p : 0 < a + a'*t/(a'+t) := by positivity
  rw [J1_gp k ht _ _ _ fun _ _ _ => by simpa only [gp_mul] using (gp_n p ..).i]
  --> ⊢ ∑ k ∈ range (m + 1), √(π / (a' + t)) * (↑(m.choose k) * (t / (a' + t)) ^ k * mom (b' / (2 * (a' + t))) (1 / (2 * (a' + t))) (m - k)) * ∫ (x : ℝ), gp a b c l x * gp (a' * t / (a' + t)) (b' * t / (a' + t)) (c' + b' ^ 2 / (4 * (a' + t))) k x = jg0 t a b c l a' b' c' m
  have e : t*(0.5/(a'+t)+0.5/(a'+t)) = t/(a'+t) := by ring
  have q : ∀ x : ℝ, 0.5/x = 1/(2*x) := fun _ => by ring
  simp only [gp_mul, gp_int p, jg0, cho, mo_eq, e, ← mul_div_assoc _ t]
  simp only [q, mul_one_div]
  rw [ite_eq_right_iff.2 (by rintro rfl; simp [mom]), mul_sum]
  have r : 0 < a'+t := by positivity
  generalize a + a'*t/(a'+t) = A at *; generalize a'+t = B at *
  --> A : ℝ;  p : 0 < A;  B : ℝ;  e : t * (0.5 / B + 0.5 / B) = t / B;  r : 0 < B  ⊢ (long)
  have s : twopi * √(1/(2*B)/(2*A)) = √(π/B) * √(π/A) := by
    rw [twopi, ← sqrt_sq two_pi_pos.le, ← sqrt_mul (by positivity), ← sqrt_mul (by positivity)]; congr 1; /-> ⊢ (2 * π) ^ 2 * (1 / (2 * B) / (2 * A)) = π / B * (π / A) -/ ring
  rw [s]; generalize b + b'*t/B = b; congr! 1
  --> a✝ : x✝ ∈ range (m + 1)
  --> ⊢ √(π / B) * (↑(m.choose x✝) * (t / B) ^ x✝ * mom (b' / (2 * B)) (1 / (2 * B)) (m - x✝)) * (√(π / A) * rexp (c + (c' + b' ^ 2 / (4 * B)) + b ^ 2 / (4 * A)) * mom (b / (2 * A)) (1 / (2 * A)) (l + x✝)) = √(π / B) * √(π / A) * rexp (c + c' + (b' * (b' / (2 * B)) + b * (b / (2 * A))) * 0.5) * (↑(m.choose x✝) * (t / B) ^ x✝ * mom (b' / (2 * B)) (1 / (2 * B)) (m - x✝) * mom (b / (2 * A)) (1 / (2 * A)) (l + x✝))
  rw [show c+(c'+b'^2/(4*B))+b^2/(4*A) = c+c'+(b'*(b'/(2*B))+b*(b/(2*A)))*0.5 by ring]; /-> ⊢ … * (√(π / A) * … * …) = √(π / B) * √(π / A) * rexp (c + c' + (b' * (b' / (2 * B)) + b * (b / (2 * A))) * 0.5) * (↑(m.choose x✝) * (t / B) ^ x✝ * mom (b' / (2 * B)) (1 / (2 * B)) (m - x✝) * mom (b / (2 * A)) (1 / (2 * A)) (l + x✝)) -/ ring
lemma jg_eq {t a a'} (ht : 0 ≤ t) (h : 0 < a) (k : 0 < a') (b c l b' c' m) : J1 t (gp a b c l) (gp a' b' c' m) = jg t a b c l a' b' c' m := by
  unfold jg; split_ifs; exact jg0_eq ht h k ..; rw [J1_comm ht (gp_n h ..) (gp_n k ..)]; /-> h✝ : ¬m ≤ l  ⊢ J1 t (gp a' b' c' m) (gp a b c l) = jg0 t a' b' c' m a b c l -/ exact jg0_eq ht k h ..
lemma az_d {a} (h : 0 < a) (b c x) : HasDerivAt (az a b c) (gp a b c 0 x) x := by
  have e : ∀ x, HasDerivAt Numerics.erf (2/√π * exp (-x^2)) x := fun x => ((by fun_prop : Continuous fun t : ℝ => exp (-t^2)).integral_hasStrictDerivAt 0 x).hasDerivAt.const_mul _
  have := ((e _).comp x (((hasDerivAt_id' x).sub_const (b/(2*a))).const_mul √a)).const_mul (√π/(2*√a) * exp (c+b^2/(4*a)))
  --> this : HasDerivAt (fun y => √π / (2 * √a) * rexp (c + b ^ 2 / (4 * a)) * (erf ∘ fun y => √a * (y - b / (2 * a))) y) (√π / (2 * √a) * rexp (c + b ^ 2 / (4 * a)) * (2 / √π * rexp (-(√a * (x - b / (2 * a))) ^ 2) * (√a * 1))) x
  refine this.congr_deriv ?_
  --> ⊢ √π / (2 * √a) * rexp (c + b ^ 2 / (4 * a)) * (2 / √π * rexp (-(√a * (x - b / (2 * a))) ^ 2) * (√a * 1)) = gp a b c 0 x
  rw [gp, show -a*x^2+b*x+c = (c+b^2/(4*a)) + -(√a*(x-b/(2*a)))^2 by rw [mul_pow, sq_sqrt h.le]; field_simp; ring, exp_add (c+_)]
  --> ⊢ … = x ^ 0 * (rexp (c + b ^ 2 / (4 * a)) * rexp (-(√a * (x - b / (2 * a))) ^ 2))
  generalize exp (c+_) = u; generalize exp (-_) = v; /-> u v : ℝ  ⊢ √π / (2 * √a) * u * (2 / √π * v * (√a * 1)) = x ^ 0 * (u * v) -/ field_simp
lemma am_d {a} (h : 0 < a) (b c n x) : HasDerivAt (fun x => am a b x (az a b c x) (exp (-a*x^2+b*x+c)) n) (gp a b c n x) x := by
  induction n using Nat.strong_induction_on with | _ n ih
  --> ih : ∀ m < n, HasDerivAt (fun x => am a b x (az a b c x) (rexp (-a * x ^ 2 + b * x + c)) m) (gp a b c m x) x
  cases n with
  --> ih : ∀ m < 0, HasDerivAt (fun x => am a b x (az a b c x) (rexp (-a * x ^ 2 + b * x + c)) m) (gp a b c m x) x
  --> ⊢ HasDerivAt (fun x => am a b x (az a b c x) (rexp (-a * x ^ 2 + b * x + c)) 0) (gp a b c 0 x) x
  | zero => unfold am; /-> ⊢ HasDerivAt (fun x => if 0 = 0 then az a b c x else ((b * am a b x (az a b c x) (rexp (-a * x ^ 2 + b * x + c)) (0 - 1) + if 0 = 1 then 0 else ↑(0 - 1) * am a b x (az a b c x) (rexp (-a * x ^ 2 + b * x + c)) (0 - 2)) - x ^ (0 - 1) * rexp (-a * x ^ 2 + b * x + c)) / (2 * a)) (gp a b c 0 x) x -/ simpa using az_d h b c x
  | succ n =>
    --> ih : ∀ m < n + 1, HasDerivAt (fun x => am a b x (az a b c x) (rexp (-a * x ^ 2 + b * x + c)) m) (gp a b c m x) x
    --> ⊢ HasDerivAt (fun x => am a b x (az a b c x) (rexp (-a * x ^ 2 + b * x + c)) (n + 1)) (gp a b c (n + 1) x) x
    have := ((((ih n (by omega)).const_mul b).fun_add ((ih (n-1) (by omega)).const_mul (n:ℝ))).fun_sub (gp_d a b c n x)).div_const (2*a)
    --> this : HasDerivAt (fun x => (b * am a b x (az a b c x) (rexp (-a * x ^ 2 + b * x + c)) n + ↑n * am a b x (az a b c x) (rexp (-a * x ^ 2 + b * x + c)) (n - 1) - gp a b c n x) / (2 * a)) ((b * gp a b c n x + ↑n * gp a b c (n - 1) x - gd a b c n x) / (2 * a)) x
    refine (this.congr_deriv (by unfold gd; field_simp; ring)).congr_of_eventuallyEq (.of_forall fun y => ?_)
    --> y : ℝ
    --> ⊢ … y = (fun x => (b * am a b x (az a b c x) (rexp (-a * x ^ 2 + b * x + c)) n + ↑n * am a b x (az a b c x) (rexp (-a * x ^ 2 + b * x + c)) (n - 1) - gp a b c n x) / (2 * a)) y
    dsimp only; rw [am]; by_cases z : n = 0 <;> simp [z, gp]
def Q1 (t : ℕ) : BF (NS ℝ) := if t = 0 then ip else JB (ra_pos t).le
def Q3 (t : ℕ) : BF (NS Space) := if t = 0 then ip else QB (ra_pos t).le
lemma Q1_comm (t f g) : Q1 t f g = Q1 t g f := by
  unfold Q1; split_ifs; exact ip_comm _ _; simp only [JB_eq]; /-> h✝ : ¬t = 0  ⊢ J1 (ra t) f.f g.f = J1 (ra t) g.f f.f -/ exact J1_comm (ra_pos t).le f.n g.n
lemma Q3_comm (t f g) : Q3 t f g = Q3 t g f := by unfold Q3; split_ifs; /-> h✝ : t = 0  ⊢ (ip f) g = (ip g) f -/ exacts [ip_comm _ _, QB_comm ..]
def T3 (f : ℕ → NS ℝ) := t3 fun i => f i
lemma Q3_T (t f g) : Q3 t (T3 f) (T3 g) = Q1 t (f 0) (g 0) * Q1 t (f 1) (g 1) * Q1 t (f 2) (g 2) := by
  unfold Q3 Q1 T3; /-> ⊢ ((if t = 0 then ip else QB ⋯) (t3 fun i => f ↑i)) (t3 fun i => g ↑i) = ((if t = 0 then ip else JB ⋯) (f 0)) (g 0) * ((if t = 0 then ip else JB ⋯) (f 1)) (g 1) * ((if t = 0 then ip else JB ⋯) (f 2)) (g 2) -/ split_ifs <;> simp [ip_t3, QB_t3, Fin.prod_univ_three]
lemma T3_f (f x) : (T3 f).f x = (f 0).f (x 0) * (f 1).f (x 1) * (f 2).f (x 2) := by simp [T3, t3_f, Fin.prod_univ_three]
lemma Q3_0 : ip = Q3 0 := rfl
def of0 (f o l : ℕ) : NS ℝ := .mk _ (gp_n (fa_pos f o) (fb f o) (fc f o) l)
def ofn (f o : ℕ) : NS ℝ := if o = 0 then ∑ k ∈ range 5, dco f k • of0 f o (dg f + k - 2) else of0 f o (dg f)
lemma fn_f (f) : (ofn f 1).f = gp (al (sh f)) (be (sh f)) (ga (sh f)) (dg f) := by simp [ofn, of0, fa, fb, fc, oa]
lemma gauss_gp (a z x : ℝ) : exp (-a*(x-z)^2) = gp a (2*a*z) (-(a*z^2)) 0 x := by simp only [gp, pow_zero, one_mul]; congr 1; /-> ⊢ -a * (x - z) ^ 2 = -a * x ^ 2 + 2 * a * z * x + -(a * z ^ 2) -/ ring
lemma ofn_f {o} (h : o ≠ 0) (f x) : (ofn f o).f x = (ofn f 1).f x * exp (-oa o*(x-cz (opc o))^2) := by
  rw [fn_f, gauss_gp, gp_mul, ofn, if_neg h]; /-> ⊢ (of0 f o (dg f)).f x = gp (al (sh f) + oa o) (be (sh f) + 2 * oa o * cz (opc o)) (ga (sh f) + -(oa o * cz (opc o) ^ 2)) (dg f + 0) x -/ rfl
lemma ofn_0 (f x) : (ofn f 0).f x = gdd (al (sh f)) (be (sh f)) (ga (sh f)) (dg f) x := by
  simp only [ofn, if_true, NS.sum_f, NS.smul_f]
  --> ⊢ ∑ i ∈ range 5, dco f i * (of0 f 0 (dg f + i - 2)).f x = gdd (al (sh f)) (be (sh f)) (ga (sh f)) (dg f) x
  simp [sum_range_succ, of0, fa, fb, fc, oa, dco, gdd, gd]
  rcases dg f with _|_|n <;> simp <;> ring
lemma qq_eq (t f o g p) : qq t f o g p = Q1 t (ofn f o) (ofn g p) := by
  have a : ∀ l m, qq0 t f o l g p m = Q1 t (of0 f o l) (of0 g p m) := fun l m => by
    --> l m : ℕ  ⊢ qq0 t f o l g p m = ((Q1 t) (of0 f o l)) (of0 g p m)
    unfold qq0 Q1 of0; split_ifs
    --> h✝ : t = 0
    --> ⊢ gi (fa f o + fa g p) (fb f o + fb g p) (fc f o + fc g p) (l + m) = (ip (NS.mk (gp (fa f o) (fb f o) (fc f o) l) ⋯)) (NS.mk (gp (fa g p) (fb g p) (fc g p) m) ⋯)
    · simp only [ip_eq, NS.mk_f, gp_mul, gi_eq (add_pos (fa_pos f o) (fa_pos g p))]
    --> h✝ : ¬t = 0
    --> ⊢ jg (rat t) (fa f o) (fb f o) (fc f o) l (fa g p) (fb g p) (fc g p) m = ((JB ⋯) (NS.mk (gp (fa f o) (fb f o) (fc f o) l) ⋯)) (NS.mk (gp (fa g p) (fb g p) (fc g p) m) ⋯)
    · rw [JB_eq]; /-> ⊢ … = J1 (ra t) ….f ….f -/ exact (jg_eq (ra_pos t).le (fa_pos _ _) (fa_pos _ _) ..).symm
  simp only [qq, qq1, a, ofn]; split_ifs <;> simp only [← bf_r, ← bf_l]
def prim (a : ℕ) := T3 fun d => ofn (fx a d) 1
def oprim (a j : ℕ) := T3 fun d => ofn (fx a d) (tp j d)
def dfn (f : ℕ) : NS ℝ := .mk _ (gd_n (al_pos (sh f)) (be (sh f)) (ga (sh f)) (dg f))
def dprim (a : ℕ) (k : Fin 3) := t3 fun i => if i = k then dfn (fx a k) else ofn (fx a i) 1
lemma prim_j (a) : Jet (prim a) (dprim a) :=
  ⟨t3_c _ fun _ => by rw [fn_f]; fun_prop, fun k => t3_c _ fun i => by split_ifs; exact gd_c _ _ _ _; rw [fn_f]; /-> h✝ : ¬i = k  ⊢ Continuous (gp (al (sh (fx a ↑i))) (be (sh (fx a ↑i))) (ga (sh (fx a ↑i))) (dg (fx a ↑i))) -/ fun_prop,
    fun k => t3_line _ k _ fun x => by rw [fn_f]; /-> ⊢ HasDerivAt (gp (al (sh (fx a ↑k))) (be (sh (fx a ↑k))) (ga (sh (fx a ↑k))) (dg (fx a ↑k))) ((dfn (fx a ↑k)).f x) x -/ exact gp_d ..⟩
lemma prim_lap (a) {f d} (j : Jet f d) : ∑ k, ip (dprim a k) (d k) = - ∑ k ∈ range 3, ip (oprim a k) f := by
  rw [sum_range, ← sum_neg_distrib]; refine sum_congr rfl fun k _ => ?_
  --> k : Fin 3;  x✝ : k ∈ univ  ⊢ (ip (dprim a k)) (d k) = -(ip (oprim a ↑k)) f
  simp only [ip_eq]
  --> ⊢ ∫ (x : Space), (dprim a k).f x * (d k).f x = -∫ (x : Space), (oprim a ↑k).f x * f.f x
  refine ibp (fun x => ?_) (j.l k) ((NS.n _).mul (NS.n _)).i ((NS.n _).mul (NS.n _)).i ((NS.n _).mul (NS.n _)).i
  --> x : Space  ⊢ HasLineDerivAt ℝ (dprim a k).f ((oprim a ↑k).f x) x (ee k)
  refine HasDerivAt.congr_deriv (t3_line _ k (ofn (fx a k) 0) (fun x => by rw [ofn_0, if_pos rfl]; exact gd_d ..) x) ?_
  --> ⊢ (t3 fun i => if i = k then ofn (fx a ↑k) 0 else if i = k then dfn (fx a ↑k) else ofn (fx a ↑i) 1).f x = (oprim a ↑k).f x
  unfold oprim T3; congr 2; ext1 i; /-> i : Fin 3  ⊢ (if i = k then ofn (fx a ↑k) 0 else …) = (fun d => ofn (fx a d) (tp (↑k) d)) ↑i -/ by_cases h : i = k <;> simp [tp, h, Fin.val_inj]
def CF (c : ℕ) (x : ℕ → ℝ) := ∑ i ∈ range (cn c), x i • prim (cp c i)
def dCF (c : ℕ) (x : ℕ → ℝ) (k) := ∑ i ∈ range (cn c), x i • dprim (cp c i) k
lemma CF_j (c x) : Jet (CF c x) (dCF c x) := .sum _ (fun _ => prim_j _) _
lemma cf_l (B : BF (NS Space)) (c) (x : ℕ → ℝ) (g) : ∑ i ∈ range (cn c), x i * B (prim (cp c i)) g = B (CF c x) g := (bf_l ..).symm
lemma cf_r (B : BF (NS Space)) (c) (x : ℕ → ℝ) (g) : ∑ i ∈ range (cn c), x i * B g (prim (cp c i)) = B g (CF c x) := (bf_r ..).symm
lemma Sp_eq (a b) : Sp a b = ip (prim a) (prim b) := by simp only [Sp, TK, qq_eq, Q3_0, prim, Q3_T]
lemma gs {V : Type} [AddCommGroup V] [Module ℝ V] (B : BF V) (s : ∀ x y, B x y = B y x) (M) (c u : ℕ → V) (h : ∀ p < M, u p = c p - ∑ q ∈ range p, (B (c p) (u q) / B (c q) (u q)) • u q)
    (n : ∀ p < M, 0 < B (c p) (u p)) : ∀ p < M, ∀ q < M, B ((1/√(B (c p) (u p))) • u p) ((1/√(B (c q) (u q))) • u q) = if p = q then 1 else 0 := by
  have K : ∀ p < M, (∀ q < p, B (u p) (u q) = 0) ∧ B (u p) (u p) = B (c p) (u p) := by
    intro p; induction p using Nat.strong_induction_on with | _ p ih
    --> p : ℕ;  ih : ∀ m < p, m < M → (∀ q < m, (B (u m)) (u q) = 0) ∧ (B (u m)) (u m) = (B (c m)) (u m)
    --> ⊢ p < M → (∀ q < p, (B (u p)) (u q) = 0) ∧ (B (u p)) (u p) = (B (c p)) (u p)
    intro m
    --> m : p < M
    have a : ∀ q < p, B (u p) (u q) = 0 := fun q l => by
      --> q : ℕ;  l : q < p  ⊢ (B (u p)) (u q) = 0
      rw [h p m, map_sub, LinearMap.sub_apply, bf_l, sum_eq_single_of_mem q (mem_range.2 l), (ih q l (by omega)).2, div_mul_cancel₀ _ (n q (by omega)).ne', sub_self]
      --> ⊢ ∀ b ∈ range p, b ≠ q → (B (c p)) (u b) / (B (c b)) (u b) * (B (u b)) (u q) = 0
      intro r i e; rw [mem_range] at i
      --> r : ℕ;  i : r < p;  e : r ≠ q  ⊢ (B (c p)) (u r) / (B (c r)) (u r) * (B (u r)) (u q) = 0
      rcases e.lt_or_gt with e | e
      --> e : r < q
      · rw [s (u r), (ih q l (by omega)).1 r e, mul_zero]
      --> e : q < r
      · rw [(ih r i (by omega)).1 q e, mul_zero]
    refine ⟨a, ?_⟩; nth_rw 1 [h p m]
    --> ⊢ (B (c p - ∑ q ∈ range p, ((B (c p)) (u q) / (B (c q)) (u q)) • u q)) (u p) = (B (c p)) (u p)
    rw [map_sub, LinearMap.sub_apply, bf_l, sum_eq_zero fun q l => by rw [s (u q), a q (mem_range.1 l), mul_zero], sub_zero]
  intro p a q b
  --> p : ℕ;  a : p < M;  q : ℕ;  b : q < M
  rcases lt_trichotomy p q with e | rfl | e
  --> e : p < q
  · simp [e.ne, s (u p), (K q b).1 p e]
  --> b : p < M
  --> ⊢ (B ((1 / √((B (c p)) (u p))) • u p)) ((1 / √((B (c p)) (u p))) • u p) = if p = p then 1 else 0
  · have := n p a; simp [(K p a).2]; field_simp; /-> this : 0 < (B (c p)) (u p)  ⊢ (B (c p)) (u p) = √((B (c p)) (u p)) ^ 2 -/ rw [sq_sqrt this.le]
  --> e : q < p
  · simp [e.ne', (K p a).1 q e]
def KB (s : ℕ) : BF (NS Space) := ∑ t ∈ range (kn s), kw s t • QB (ka_nn s t)
def Ef (s : ℕ) (f g h k : NS Space) := KB s (ml f g) (ml h k)
lemma ml_comm {A : Type} [MeasureSpace A] (f g : NS A) : ml f g = ml g f := by ext; /-> x✝ : A  ⊢ ((ml f) g).f x✝ = ((ml g) f).f x✝ -/ simp [mul_comm]
lemma Ef12 (s f g h k) : Ef s f g h k = Ef s g f h k := by rw [Ef, ml_comm f]; /-> ⊢ ((KB s) ((ml g) f)) ((ml h) k) = Ef s g f h k -/ rfl
lemma Ef34 (s f g h k) : Ef s f g h k = Ef s f g k h := by rw [Ef, ml_comm h]; /-> ⊢ ((KB s) ((ml f) g)) ((ml k) h) = Ef s f g k h -/ rfl
lemma Efs (s f g h k) : Ef s f g h k = Ef s h k f g := by simp [Ef, KB, QB_comm _ (ml f g)]
lemma Ef3 (s f g k c) (x : ℕ → ℝ) : ∑ i ∈ range (cn c), x i * Ef s f g (prim (cp c i)) k = Ef s f g (CF c x) k := by simp [Ef, CF]
lemma Ef4 (s f g k c) (x : ℕ → ℝ) : ∑ i ∈ range (cn c), x i * Ef s f g k (prim (cp c i)) = Ef s f g k (CF c x) := by simp [Ef, CF]
lemma KS2 (s) : Bd fun p : Space × Space => KS s ‖p.1-p.2‖ := KS_bd s (by fun_prop)
lemma KB_eq (s f g) : KB s f g = ∫ p : Space × Space, KS s ‖p.1-p.2‖ * (f.f p.1 * g.f p.2) := by
  simp only [KB, LinearMap.sum_apply, LinearMap.smul_apply, smul_eq_mul, QB_eq, KS, sum_mul, mul_assoc, ← integral_const_mul]
  --> ⊢ ∑ d ∈ range (kn s), ∫ (a : Space × Space), kw s d * (rexp (-ka s d * ‖a.1 - a.2‖ ^ 2) * (f.f a.1 * g.f a.2)) = ∫ (p : Space × Space), ∑ x ∈ range (kn s), kw s x * (rexp (-ka s x * ‖p.1 - p.2‖ ^ 2) * (f.f p.1 * g.f p.2))
  exact (integral_finset_sum _ fun _ _ => (((bd_g2 (ka_nn _ _)).nice (f.n.tens g.n)).cm _).i).symm
lemma ml_fn (f g) : (ml (ofn f 1) (ofn g 1)).f = gp (al (sh f)+al (sh g)) (be (sh f)+be (sh g)) (ga (sh f)+ga (sh g)) (dg f+dg g) := by ext; /-> x✝ : ℝ  ⊢ ((ml (ofn f 1)) (ofn g 1)).f x✝ = gp (al (sh f) + al (sh g)) (be (sh f) + be (sh g)) (ga (sh f) + ga (sh g)) (dg f + dg g) x✝ -/ simp [fn_f, gp_mul]
lemma gprim (a : ℝ) (c) (x : Space) : exp (-a*‖x-Rn c‖^2) = exp (-a*(x 0-cz 0)^2) * exp (-a*(x 1-cz 0)^2) * exp (-a*(x 2-cz c)^2) := by
  rw [gauss3, Fin.prod_univ_three]; /-> ⊢ rexp (-a * (x.ofLp 0 - (Rn c).ofLp 0) ^ 2) * rexp (-a * (x.ofLp 1 - (Rn c).ofLp 1) ^ 2) * rexp (-a * (x.ofLp 2 - (Rn c).ofLp 2) ^ 2) = … -/ rfl
lemma psd_tri {n} {X Y : ℕ → ℕ → ℝ} (h : psd n fun i j => if j ≤ i then ((if j < i then 2 else 1 : ℕ) : ℝ) * X i j else 0) (s : ∀ i j, Y i j = Y j i) (e : ∀ i < n, ∀ j ≤ i, X i j = Y i j) : psd n Y := by
  intro x
  have := add_nonneg (h x) ((h x).trans_eq sum_comm)
  refine nonneg_of_mul_nonneg_right (this.trans_eq ?_) two_pos
  --> ⊢ ∑ i ∈ range n, ∑ j ∈ range n, x i * (fun i j => if j ≤ i then ↑(if j < i then 2 else 1) * X i j else 0) i j * x j + ∑ y ∈ range n, ∑ x_1 ∈ range n, x x_1 * (fun i j => if j ≤ i then ↑(if j < i then 2 else 1) * X i j else 0) x_1 y * x y = 2 * …
  simp only [← sum_add_distrib, mul_sum]; refine sum_congr rfl fun i a => sum_congr rfl fun j b => ?_
  --> i : ℕ;  a : i ∈ range n;  j : ℕ;  b : j ∈ range n
  --> ⊢ (x i * …) * x j + (x j * if i ≤ j then ↑(if i < j then 2 else 1) * X j i else 0) * x i = 2 * (x i * Y i j * x j)
  rw [mem_range] at a b
  --> a : i < n;  b : j < n
  rcases lt_trichotomy i j with l | rfl | l
  --> l : i < j
  · simp [l, l.le, l.not_ge, e j b i l.le, s j i]; /-> ⊢ x j * (2 * Y i j) * x i = 2 * (x i * Y i j * x j) -/ ring
  --> b : i < n
  --> ⊢ (x i * if i ≤ i then ↑(if i < i then 2 else 1) * X i i else 0) * x i + (x i * if i ≤ i then ↑(if i < i then 2 else 1) * X i i else 0) * x i = 2 * (x i * Y i i * x i)
  · simp [e i a i le_rfl]; /-> ⊢ x i * Y i i * x i + x i * Y i i * x i = 2 * (x i * Y i i * x i) -/ ring
  --> l : j < i
  · simp [l, l.le, l.not_ge, e i a j l.le]; /-> ⊢ x i * (2 * Y i j) * x j = 2 * (x i * Y i j * x j) -/ ring
lemma qf_de (n) (x : ℕ → ℝ) : ∑ i ∈ range n, ∑ j ∈ range n, x i * de i j * x j = ∑ i ∈ range n, x i^2 :=
  sum_congr rfl fun i h => by simp [de_eq, mem_range.1 h, sq]
end
end
section
open MeasureTheory Finset Real Numerics
noncomputable section
def orbL (p : ℕ) := CF (ocL p) (CoL p)
lemma orbL_d (p) : CF (ocL p) (CoL p) = orbL p := rfl
lemma orbL_o [FF] : ∀ p < MoL, ∀ q < MoL, ip (orbL p) (orbL q) = if p = q then 1 else 0 := by
  let c := fun p => CF (ocL p) (dCL p)
  let u := fun p => ∑ j ∈ range MoL, TgL p j • c j
  have a : ∀ p q, ∑ j ∈ range MoL, TgL q j * OvL p j = ip (c p) (u q) := fun p q => by simp only [OvL, Sp_eq, cf_r, cf_l, u, bf_r, c]
  have b : ∀ p < MoL, orbL p = (1/√(ip (c p) (u p))) • u p := fun p h => by
    --> p : ℕ;  h : p < MoL  ⊢ orbL p = (1 / √((ip (c p)) (u p))) • u p
    simp only [orbL, CF, CoL, NgL, a, mul_smul, ← smul_sum, sum_smul]; congr 1
    --> ⊢ ∑ x ∈ range (cn (ocL p)), ∑ x_1 ∈ range MoL, TgL p x_1 • dCL x_1 x • prim (cp (ocL p) x) = u p
    rw [sum_comm]; refine sum_congr rfl fun j m => ?_
    --> j : ℕ;  m : j ∈ range MoL
    --> ⊢ ∑ x ∈ range (cn (ocL p)), TgL p j • dCL j x • prim (cp (ocL p) x) = TgL p j • c j
    rcases (F_gsL p h).2 j (mem_range.1 m) with e | e <;> simp [c, CF, e, smul_sum]
  intro p x q y; rw [b p x, b q y]
  --> p : ℕ;  x : p < MoL;  q : ℕ;  y : q < MoL
  --> ⊢ (ip ((1 / √((ip (c p)) (u p))) • u p)) ((1 / √((ip (c q)) (u q))) • u q) = if p = q then 1 else 0
  refine gs ip ip_comm MoL c u (fun p h => ?_) (fun p h => a p p ▸ (F_gsL p h).1) p x q y
  --> x : p✝ < MoL;  h : p < MoL  ⊢ u p = c p - ∑ q ∈ range p, ((ip (c p)) (u q) / (ip (c q)) (u q)) • u q
  show ∑ j ∈ range MoL, TgL p j • c j = _
  --> ⊢ ∑ j ∈ range MoL, TgL p j • c j = c p - ∑ q ∈ range p, ((ip (c p)) (u q) / (ip (c q)) (u q)) • u q
  conv_lhs => enter [2, j]; rw [TgL]
  --> ⊢ ∑ j ∈ range MoL, (↑(if j = p then 1 else 0) - ∑ q ∈ range p, ((∑ j ∈ range MoL, TgL q j * OvL p j) / ∑ j ∈ range MoL, TgL q j * OvL q j) * TgL q j) • c j = …
  simp only [a, sub_smul, sum_sub_distrib, sum_smul, mul_smul]; congr 1
  --> ⊢ ∑ x ∈ range MoL, ↑(if x = p then 1 else 0) • c x = c p
  · simp [h]
  --> ⊢ ∑ x ∈ range MoL, ∑ x_1 ∈ range p, ((ip (c p)) (u x_1) / (ip (c x_1)) (u x_1)) • TgL x_1 x • c x = …
  · rw [sum_comm]; simp only [← smul_sum]; /-> ⊢ ∑ x ∈ range p, ((ip (c p)) (u x) / (ip (c x)) (u x)) • ∑ x_1 ∈ range MoL, TgL x x_1 • c x_1 = … -/ rfl
lemma J4L_eq (t f g h j) : J4L t f g h j = JB (ka_nn 0 t) (ml (ofn f 1) (ofn g 1)) (ml (ofn h 1) (ofn j 1)) := by
  rw [JB_eq, ml_fn, ml_fn, jg_eq (ka_nn _ _) (add_pos (al_pos _) (al_pos _)) (add_pos (al_pos _) (al_pos _))]; /-> ⊢ J4L t f g h j = jg (ka 0 t) (al (sh f) + al (sh g)) (be (sh f) + be (sh g)) (ga (sh f) + ga (sh g)) (dg f + dg g) (al (sh h) + al (sh j)) (be (sh h) + be (sh j)) (ga (sh h) + ga (sh j)) (dg h + dg j) -/ rfl
lemma JTL_eq {a b c d x} (h : 0 < id4L a b c d x) (t) : JTL (id4L a b c d x - 1) t = dkw 0 t * J4L t (fx a x) (fx b x) (fx c x) (fx d x) := by
  have O : ∀ {f g}, okL f g = 1 → PaL (pfL f g) = al (sh f) + al (sh g) ∧ PbL (pfL f g) = be (sh f) + be (sh g) ∧ PcL (pfL f g) = ga (sh f) + ga (sh g) ∧ plL (pfL f g) = dg f + dg g := by
    intro f g h; unfold okL at h; split_ifs at h with k
    --> f g : ℕ
    --> k : (psL (pfL f g) = sh f ∧ ptL (pfL f g) = sh g ∨ psL (pfL f g) = sh g ∧ ptL (pfL f g) = sh f) ∧ plL (pfL f g) = dg f + dg g
    --> h : 1 = 1
    obtain ⟨k | k, l⟩ := k <;> simp [PaL, PbL, PcL, k, l, add_comm]
  simp only [id4L] at h ⊢; split_ifs at h ⊢ with k
  --> k : okL (fx a x) (fx b x) = 1 ∧ okL (fx c x) (fx d x) = 1 ∧ (k1L (keyL (pfL (fx a x) (fx b x)) (pfL (fx c x) (fx d x))) = pfL (fx a x) (fx b x) ∧ k2L (keyL (pfL (fx a x) (fx b x)) (pfL (fx c x) (fx d x))) = pfL (fx c x) (fx d x) ∨ k1L (keyL (pfL (fx a x) (fx b x)) (pfL (fx c x) (fx d x))) = pfL (fx c x) (fx d x) ∧ k2L (keyL (pfL (fx a x) (fx b x)) (pfL (fx c x) (fx d x))) = pfL (fx a x) (fx b x))
  --> h : 0 < keyL (pfL (fx a x) (fx b x)) (pfL (fx c x) (fx d x)) + 1
  --> ⊢ JTL (keyL (pfL (fx a x) (fx b x)) (pfL (fx c x) (fx d x)) + 1 - 1) t = …
  · obtain ⟨u, v, k | k⟩ := k
    --> u : okL (fx a x) (fx b x) = 1;  v : okL (fx c x) (fx d x) = 1
    --> k : k1L (keyL (pfL (fx a x) (fx b x)) (pfL (fx c x) (fx d x))) = pfL (fx a x) (fx b x) ∧ k2L (keyL (pfL (fx a x) (fx b x)) (pfL (fx c x) (fx d x))) = pfL (fx c x) (fx d x)
    · simp only [Nat.add_sub_cancel, JTL, k, O u, O v]; /-> ⊢ dkw 0 t * jg (ka 0 t) (al (sh (fx a x)) + al (sh (fx b x))) (be (sh (fx a x)) + be (sh (fx b x))) (ga (sh (fx a x)) + ga (sh (fx b x))) (dg (fx a x) + dg (fx b x)) (al (sh (fx c x)) + al (sh (fx d x))) (be (sh (fx c x)) + be (sh (fx d x))) (ga (sh (fx c x)) + ga (sh (fx d x))) (dg (fx c x) + dg (fx d x)) = … -/ rfl
    --> u : okL (fx a x) (fx b x) = 1;  v : okL (fx c x) (fx d x) = 1
    --> k : k1L (keyL (pfL (fx a x) (fx b x)) (pfL (fx c x) (fx d x))) = pfL (fx c x) (fx d x) ∧ k2L (keyL (pfL (fx a x) (fx b x)) (pfL (fx c x) (fx d x))) = pfL (fx a x) (fx b x)
    · rw [J4L_eq, JB_eq, J1_comm (ka_nn _ _) (NS.n _) (NS.n _), ← JB_eq (ka_nn 0 t), ← J4L_eq]; simp only [Nat.add_sub_cancel, JTL, k, O u, O v]; /-> ⊢ dkw 0 t * jg (ka 0 t) (al (sh (fx c x)) + al (sh (fx d x))) (be (sh (fx c x)) + be (sh (fx d x))) (ga (sh (fx c x)) + ga (sh (fx d x))) (dg (fx c x) + dg (fx d x)) (al (sh (fx a x)) + al (sh (fx b x))) (be (sh (fx a x)) + be (sh (fx b x))) (ga (sh (fx a x)) + ga (sh (fx b x))) (dg (fx a x) + dg (fx b x)) = dkw 0 t * J4L t (fx c x) (fx d x) (fx a x) (fx b x) -/ rfl
  --> k : ¬(okL (fx a x) (fx b x) = 1 ∧ okL (fx c x) (fx d x) = 1 ∧ (k1L (keyL (pfL (fx a x) (fx b x)) (pfL (fx c x) (fx d x))) = pfL (fx a x) (fx b x) ∧ k2L (keyL (pfL (fx a x) (fx b x)) (pfL (fx c x) (fx d x))) = pfL (fx c x) (fx d x) ∨ k1L (keyL (pfL (fx a x) (fx b x)) (pfL (fx c x) (fx d x))) = pfL (fx c x) (fx d x) ∧ k2L (keyL (pfL (fx a x) (fx b x)) (pfL (fx c x) (fx d x))) = pfL (fx a x) (fx b x)))
  --> h : 0 < 0  ⊢ JTL (0 - 1) t = dkw 0 t * J4L t (fx a x) (fx b x) (fx c x) (fx d x)
  · omega
lemma EEL_eq (a b c d) : EEL a b c d = Ef 0 (prim a) (prim b) (prim c) (prim d) := by
  simp only [EEL]; rw [ite_eq_right_iff.2 fun h => by simp only [JTL_eq h.1, JTL_eq h.2.1, JTL_eq h.2.2, kw]; congr! 1; /-> h : 0 < id4L a b c d 0 ∧ 0 < id4L a b c d 1 ∧ 0 < id4L a b c d 2;  a✝ : x✝ ∈ range (kn 0)  ⊢ dkw 0 x✝ * J4L x✝ (fx a 0) (fx b 0) (fx c 0) (fx d 0) * (dkw 0 x✝ * J4L x✝ (fx a 1) (fx b 1) (fx c 1) (fx d 1)) * (dkw 0 x✝ * J4L x✝ (fx a 2) (fx b 2) (fx c 2) (fx d 2)) = dkw 0 x✝ ^ 3 * (J4L x✝ (fx a 0) (fx b 0) (fx c 0) (fx d 0) * J4L x✝ (fx a 1) (fx b 1) (fx c 1) (fx d 1) * J4L x✝ (fx a 2) (fx b 2) (fx c 2) (fx d 2)) -/ ring]
  --> ⊢ ∑ t ∈ range (kn 0), kw 0 t * (J4L t (fx a 0) (fx b 0) (fx c 0) (fx d 0) * J4L t (fx a 1) (fx b 1) (fx c 1) (fx d 1) * J4L t (fx a 2) (fx b 2) (fx c 2) (fx d 2)) = …
  simp [Ef, KB, prim, T3, ml_t3, QB_t3, J4L_eq, Fin.prod_univ_three]
lemma g0L_eq (k l) : g0L k l = EEL (paL k) (pbL k) (paL l) (pbL l) := by
  unfold g0L; split_ifs with h j
  --> h : dfL k l ≤ pnL k / 2 ∧ nxL k (dfL k l) = l
  --> ⊢ t0L k (dfL k l) = EEL (paL k) (pbL k) (paL l) (pbL l)
  · rw [t0L, if_pos h.1, h.2]
  --> h : ¬(dfL k l ≤ pnL k / 2 ∧ nxL k (dfL k l) = l);  j : dfL l k ≤ pnL l / 2 ∧ nxL l (dfL l k) = k
  --> ⊢ t0L l (dfL l k) = EEL (paL k) (pbL k) (paL l) (pbL l)
  · rw [t0L, if_pos j.1, j.2, EEL_eq, EEL_eq, Efs]
  --> h : ¬(dfL k l ≤ pnL k / 2 ∧ nxL k (dfL k l) = l);  j : ¬(dfL l k ≤ pnL l / 2 ∧ nxL l (dfL l k) = k)
  --> ⊢ EEL (paL k) (pbL k) (paL l) (pbL l) = EEL (paL k) (pbL k) (paL l) (pbL l)
  · rfl
lemma RaL_eq (k a b) : RaL k a b = Ef 0 (prim (paL k)) (prim (pbL k)) (prim a) (prim b) := by
  simp only [RaL, g0L_eq, EEL_eq, ite_eq_right_iff]; rintro (h | h) <;> rw [h.1, h.2]; /-> h : paL (pidL a b) = b ∧ pbL (pidL a b) = a  ⊢ Ef 0 (prim (paL k)) (prim (pbL k)) (prim b) (prim a) = Ef 0 (prim (paL k)) (prim (pbL k)) (prim a) (prim b) -/ exact Ef34 ..
lemma g2aL_eq (k p q) : g2aL k p q = Ef 0 (prim (paL k)) (prim (pbL k)) (orbL p) (orbL q) := by
  have a : ∀ a p, g1aL k a p = f1aL k a p := fun a p => ite_eq_right_iff.2 fun h => by rw [t1aL, if_pos h.1, h.2.1, h.2.2]
  simp only [g2aL, t2aL, f2aL, a, f1aL, RaL_eq, Ef4, Ef3, orbL_d, ite_eq_right_iff]
  --> ⊢ yidL p q < ynL (pkL k) ∧ (yaL (pkL k) (yidL p q) = p ∧ ybL (pkL k) (yidL p q) = q ∨ yaL (pkL k) (yidL p q) = q ∧ ybL (pkL k) (yidL p q) = p) → (if yidL p q < ynL (pkL k) then Ef 0 (prim (paL k)) (prim (pbL k)) (orbL (yaL (pkL k) (yidL p q))) (orbL (ybL (pkL k) (yidL p q))) else 0) = …
  rintro ⟨l, h | h⟩ <;> rw [if_pos l, h.1, h.2]; /-> l : yidL p q < ynL (pkL k);  h : yaL (pkL k) (yidL p q) = q ∧ ybL (pkL k) (yidL p q) = p  ⊢ Ef 0 (prim (paL k)) (prim (pbL k)) (orbL q) (orbL p) = Ef 0 (prim (paL k)) (prim (pbL k)) (orbL p) (orbL q) -/ exact Ef34 ..
lemma EOL_eq (p q a b) : EOL p q a b = Ef 0 (orbL p) (orbL q) (prim a) (prim b) := by
  simp only [EOL, EEL_eq, Ef4, Ef3]; /-> ⊢ Ef 0 (prim a) (prim b) (CF (ocL p) (CoL p)) (CF (ocL q) (CoL q)) = Ef 0 (orbL p) (orbL q) (prim a) (prim b) -/ exact Efs ..
lemma RbL_eq (k a b) : RbL k a b = Ef 0 (orbL (zaL k)) (orbL (zbL k)) (prim a) (prim b) := by
  simp only [RbL, g2aL_eq, EOL_eq, ite_eq_right_iff]; rintro (h | h) <;> rw [h.1, h.2, Efs]; /-> h : paL (pidL a b) = b ∧ pbL (pidL a b) = a  ⊢ Ef 0 (orbL (zaL k)) (orbL (zbL k)) (prim b) (prim a) = Ef 0 (orbL (zaL k)) (orbL (zbL k)) (prim a) (prim b) -/ exact Ef34 ..
lemma g2bL_eq (k p q) : g2bL k p q = Ef 0 (orbL (zaL k)) (orbL (zbL k)) (orbL p) (orbL q) := by
  have a : ∀ a p, g1bL k a p = f1bL k a p := fun a p => ite_eq_right_iff.2 fun h => by rw [t1bL, if_pos h.1, h.2.1, h.2.2]
  simp only [g2bL, t2bL, f2bL, a, f1bL, RbL_eq, Ef4, Ef3, orbL_d, ite_eq_right_iff]
  --> ⊢ yidL p q < ynL (zkL k) ∧ (yaL (zkL k) (yidL p q) = p ∧ ybL (zkL k) (yidL p q) = q ∨ yaL (zkL k) (yidL p q) = q ∧ ybL (zkL k) (yidL p q) = p) → (if yidL p q < ynL (zkL k) then Ef 0 (orbL (zaL k)) (orbL (zbL k)) (orbL (yaL (zkL k) (yidL p q))) (orbL (ybL (zkL k) (yidL p q))) else 0) = …
  rintro ⟨l, h | h⟩ <;> rw [if_pos l, h.1, h.2]; /-> l : yidL p q < ynL (zkL k);  h : yaL (zkL k) (yidL p q) = q ∧ ybL (zkL k) (yidL p q) = p  ⊢ Ef 0 (orbL (zaL k)) (orbL (zbL k)) (orbL q) (orbL p) = Ef 0 (orbL (zaL k)) (orbL (zbL k)) (orbL p) (orbL q) -/ exact Ef34 ..
lemma eriL_eq (p q r s) : eriL p q r s = Ef 0 (orbL p) (orbL q) (orbL r) (orbL s) := by
  simp only [eriL, g2bL_eq, EOL_eq, Ef4, Ef3, orbL_d, ite_eq_right_iff]; rintro (h | h) <;> rw [h.1, h.2]; /-> h : zaL (zidL p q) = q ∧ zbL (zidL p q) = p  ⊢ Ef 0 (orbL q) (orbL p) (orbL r) (orbL s) = Ef 0 (orbL p) (orbL q) (orbL r) (orbL s) -/ exact Ef12 ..

def orbU (p : ℕ) := CF (ocU p) (CoU p)
lemma orbU_d (p) : CF (ocU p) (CoU p) = orbU p := rfl
lemma orbU_o [FF] : ∀ p < MoU, ∀ q < MoU, ip (orbU p) (orbU q) = if p = q then 1 else 0 := by
  let c := fun p => CF (ocU p) (dCU p)
  let u := fun p => ∑ j ∈ range MoU, TgU p j • c j
  have a : ∀ p q, ∑ j ∈ range MoU, TgU q j * OvU p j = ip (c p) (u q) := fun p q => by simp only [OvU, Sp_eq, cf_r, cf_l, u, bf_r, c]
  have b : ∀ p < MoU, orbU p = (1/√(ip (c p) (u p))) • u p := fun p h => by
    --> p : ℕ;  h : p < MoU  ⊢ orbU p = (1 / √((ip (c p)) (u p))) • u p
    simp only [orbU, CF, CoU, NgU, a, mul_smul, ← smul_sum, sum_smul]; congr 1
    --> ⊢ ∑ x ∈ range (cn (ocU p)), ∑ x_1 ∈ range MoU, TgU p x_1 • dCU x_1 x • prim (cp (ocU p) x) = u p
    rw [sum_comm]; refine sum_congr rfl fun j m => ?_
    --> j : ℕ;  m : j ∈ range MoU
    --> ⊢ ∑ x ∈ range (cn (ocU p)), TgU p j • dCU j x • prim (cp (ocU p) x) = TgU p j • c j
    rcases (F_gsU p h).2 j (mem_range.1 m) with e | e <;> simp [c, CF, e, smul_sum]
  intro p x q y; rw [b p x, b q y]
  --> p : ℕ;  x : p < MoU;  q : ℕ;  y : q < MoU
  --> ⊢ (ip ((1 / √((ip (c p)) (u p))) • u p)) ((1 / √((ip (c q)) (u q))) • u q) = if p = q then 1 else 0
  refine gs ip ip_comm MoU c u (fun p h => ?_) (fun p h => a p p ▸ (F_gsU p h).1) p x q y
  --> x : p✝ < MoU;  h : p < MoU  ⊢ u p = c p - ∑ q ∈ range p, ((ip (c p)) (u q) / (ip (c q)) (u q)) • u q
  show ∑ j ∈ range MoU, TgU p j • c j = _
  --> ⊢ ∑ j ∈ range MoU, TgU p j • c j = c p - ∑ q ∈ range p, ((ip (c p)) (u q) / (ip (c q)) (u q)) • u q
  conv_lhs => enter [2, j]; rw [TgU]
  --> ⊢ ∑ j ∈ range MoU, (↑(if j = p then 1 else 0) - ∑ q ∈ range p, ((∑ j ∈ range MoU, TgU q j * OvU p j) / ∑ j ∈ range MoU, TgU q j * OvU q j) * TgU q j) • c j = …
  simp only [a, sub_smul, sum_sub_distrib, sum_smul, mul_smul]; congr 1
  --> ⊢ ∑ x ∈ range MoU, ↑(if x = p then 1 else 0) • c x = c p
  · simp [h]
  --> ⊢ ∑ x ∈ range MoU, ∑ x_1 ∈ range p, ((ip (c p)) (u x_1) / (ip (c x_1)) (u x_1)) • TgU x_1 x • c x = …
  · rw [sum_comm]; simp only [← smul_sum]; /-> ⊢ ∑ x ∈ range p, ((ip (c p)) (u x) / (ip (c x)) (u x)) • ∑ x_1 ∈ range MoU, TgU x x_1 • c x_1 = … -/ rfl
lemma J4U_eq (t f g h j) : J4U t f g h j = JB (ka_nn 1 t) (ml (ofn f 1) (ofn g 1)) (ml (ofn h 1) (ofn j 1)) := …  -- left out, as it's much like another proof
lemma JTU_eq {a b c d x} (h : 0 < id4U a b c d x) (t) : JTU (id4U a b c d x - 1) t = dkw 1 t * J4U t (fx a x) (fx b x) (fx c x) (fx d x) := by
  have O : ∀ {f g}, okU f g = 1 → PaU (pfU f g) = al (sh f) + al (sh g) ∧ PbU (pfU f g) = be (sh f) + be (sh g) ∧ PcU (pfU f g) = ga (sh f) + ga (sh g) ∧ plU (pfU f g) = dg f + dg g := by
    intro f g h; unfold okU at h; split_ifs at h with k
    --> f g : ℕ
    --> k : (psU (pfU f g) = sh f ∧ ptU (pfU f g) = sh g ∨ psU (pfU f g) = sh g ∧ ptU (pfU f g) = sh f) ∧ plU (pfU f g) = dg f + dg g
    --> h : 1 = 1
    obtain ⟨k | k, l⟩ := k <;> simp [PaU, PbU, PcU, k, l, add_comm]
  simp only [id4U] at h ⊢; split_ifs at h ⊢ with k
  --> k : okU (fx a x) (fx b x) = 1 ∧ okU (fx c x) (fx d x) = 1 ∧ (k1U (keyU (pfU (fx a x) (fx b x)) (pfU (fx c x) (fx d x))) = pfU (fx a x) (fx b x) ∧ k2U (keyU (pfU (fx a x) (fx b x)) (pfU (fx c x) (fx d x))) = pfU (fx c x) (fx d x) ∨ k1U (keyU (pfU (fx a x) (fx b x)) (pfU (fx c x) (fx d x))) = pfU (fx c x) (fx d x) ∧ k2U (keyU (pfU (fx a x) (fx b x)) (pfU (fx c x) (fx d x))) = pfU (fx a x) (fx b x))
  --> h : 0 < keyU (pfU (fx a x) (fx b x)) (pfU (fx c x) (fx d x)) + 1
  --> ⊢ JTU (keyU (pfU (fx a x) (fx b x)) (pfU (fx c x) (fx d x)) + 1 - 1) t = …
  · obtain ⟨u, v, k | k⟩ := k
    --> u : okU (fx a x) (fx b x) = 1;  v : okU (fx c x) (fx d x) = 1
    --> k : k1U (keyU (pfU (fx a x) (fx b x)) (pfU (fx c x) (fx d x))) = pfU (fx a x) (fx b x) ∧ k2U (keyU (pfU (fx a x) (fx b x)) (pfU (fx c x) (fx d x))) = pfU (fx c x) (fx d x)
    · simp only [Nat.add_sub_cancel, JTU, k, O u, O v]; /-> ⊢ dkw 1 t * jg (ka 1 t) (al (sh (fx a x)) + al (sh (fx b x))) (be (sh (fx a x)) + be (sh (fx b x))) (ga (sh (fx a x)) + ga (sh (fx b x))) (dg (fx a x) + dg (fx b x)) (al (sh (fx c x)) + al (sh (fx d x))) (be (sh (fx c x)) + be (sh (fx d x))) (ga (sh (fx c x)) + ga (sh (fx d x))) (dg (fx c x) + dg (fx d x)) = … -/ rfl
    --> u : okU (fx a x) (fx b x) = 1;  v : okU (fx c x) (fx d x) = 1
    --> k : k1U (keyU (pfU (fx a x) (fx b x)) (pfU (fx c x) (fx d x))) = pfU (fx c x) (fx d x) ∧ k2U (keyU (pfU (fx a x) (fx b x)) (pfU (fx c x) (fx d x))) = pfU (fx a x) (fx b x)
    · rw [J4U_eq, JB_eq, J1_comm (ka_nn _ _) (NS.n _) (NS.n _), ← JB_eq (ka_nn 1 t), ← J4U_eq]; simp only [Nat.add_sub_cancel, JTU, k, O u, O v]; /-> ⊢ dkw 1 t * jg (ka 1 t) (al (sh (fx c x)) + al (sh (fx d x))) (be (sh (fx c x)) + be (sh (fx d x))) (ga (sh (fx c x)) + ga (sh (fx d x))) (dg (fx c x) + dg (fx d x)) (al (sh (fx a x)) + al (sh (fx b x))) (be (sh (fx a x)) + be (sh (fx b x))) (ga (sh (fx a x)) + ga (sh (fx b x))) (dg (fx a x) + dg (fx b x)) = dkw 1 t * J4U t (fx c x) (fx d x) (fx a x) (fx b x) -/ rfl
  --> k : ¬(okU (fx a x) (fx b x) = 1 ∧ okU (fx c x) (fx d x) = 1 ∧ (k1U (keyU (pfU (fx a x) (fx b x)) (pfU (fx c x) (fx d x))) = pfU (fx a x) (fx b x) ∧ k2U (keyU (pfU (fx a x) (fx b x)) (pfU (fx c x) (fx d x))) = pfU (fx c x) (fx d x) ∨ k1U (keyU (pfU (fx a x) (fx b x)) (pfU (fx c x) (fx d x))) = pfU (fx c x) (fx d x) ∧ k2U (keyU (pfU (fx a x) (fx b x)) (pfU (fx c x) (fx d x))) = pfU (fx a x) (fx b x)))
  --> h : 0 < 0  ⊢ JTU (0 - 1) t = dkw 1 t * J4U t (fx a x) (fx b x) (fx c x) (fx d x)
  · omega
lemma EEU_eq (a b c d) : EEU a b c d = Ef 1 (prim a) (prim b) (prim c) (prim d) := by
  simp only [EEU]; rw [ite_eq_right_iff.2 fun h => by simp only [JTU_eq h.1, JTU_eq h.2.1, JTU_eq h.2.2, kw]; congr! 1; /-> h : 0 < id4U a b c d 0 ∧ 0 < id4U a b c d 1 ∧ 0 < id4U a b c d 2;  a✝ : x✝ ∈ range (kn 1)  ⊢ dkw 1 x✝ * J4U x✝ (fx a 0) (fx b 0) (fx c 0) (fx d 0) * (dkw 1 x✝ * J4U x✝ (fx a 1) (fx b 1) (fx c 1) (fx d 1)) * (dkw 1 x✝ * J4U x✝ (fx a 2) (fx b 2) (fx c 2) (fx d 2)) = dkw 1 x✝ ^ 3 * (J4U x✝ (fx a 0) (fx b 0) (fx c 0) (fx d 0) * J4U x✝ (fx a 1) (fx b 1) (fx c 1) (fx d 1) * J4U x✝ (fx a 2) (fx b 2) (fx c 2) (fx d 2)) -/ ring]
  --> ⊢ ∑ t ∈ range (kn 1), kw 1 t * (J4U t (fx a 0) (fx b 0) (fx c 0) (fx d 0) * J4U t (fx a 1) (fx b 1) (fx c 1) (fx d 1) * J4U t (fx a 2) (fx b 2) (fx c 2) (fx d 2)) = …
  simp [Ef, KB, prim, T3, ml_t3, QB_t3, J4U_eq, Fin.prod_univ_three]
lemma g0U_eq (k l) : g0U k l = EEU (paU k) (pbU k) (paU l) (pbU l) := by
  unfold g0U; split_ifs with h j
  --> h : dfU k l ≤ pnU k / 2 ∧ nxU k (dfU k l) = l
  --> ⊢ t0U k (dfU k l) = EEU (paU k) (pbU k) (paU l) (pbU l)
  · rw [t0U, if_pos h.1, h.2]
  --> h : ¬(dfU k l ≤ pnU k / 2 ∧ nxU k (dfU k l) = l);  j : dfU l k ≤ pnU l / 2 ∧ nxU l (dfU l k) = k
  --> ⊢ t0U l (dfU l k) = EEU (paU k) (pbU k) (paU l) (pbU l)
  · rw [t0U, if_pos j.1, j.2, EEU_eq, EEU_eq, Efs]
  --> h : ¬(dfU k l ≤ pnU k / 2 ∧ nxU k (dfU k l) = l);  j : ¬(dfU l k ≤ pnU l / 2 ∧ nxU l (dfU l k) = k)
  --> ⊢ EEU (paU k) (pbU k) (paU l) (pbU l) = EEU (paU k) (pbU k) (paU l) (pbU l)
  · rfl
lemma RaU_eq (k a b) : RaU k a b = Ef 1 (prim (paU k)) (prim (pbU k)) (prim a) (prim b) := by
  simp only [RaU, g0U_eq, EEU_eq, ite_eq_right_iff]; rintro (h | h) <;> rw [h.1, h.2]; /-> h : paU (pidU a b) = b ∧ pbU (pidU a b) = a  ⊢ Ef 1 (prim (paU k)) (prim (pbU k)) (prim b) (prim a) = Ef 1 (prim (paU k)) (prim (pbU k)) (prim a) (prim b) -/ exact Ef34 ..
lemma g2aU_eq (k p q) : g2aU k p q = Ef 1 (prim (paU k)) (prim (pbU k)) (orbU p) (orbU q) := by
  have a : ∀ a p, g1aU k a p = f1aU k a p := fun a p => ite_eq_right_iff.2 fun h => by rw [t1aU, if_pos h.1, h.2.1, h.2.2]
  simp only [g2aU, t2aU, f2aU, a, f1aU, RaU_eq, Ef4, Ef3, orbU_d, ite_eq_right_iff]
  --> ⊢ yidU p q < ynU (pkU k) ∧ (yaU (pkU k) (yidU p q) = p ∧ ybU (pkU k) (yidU p q) = q ∨ yaU (pkU k) (yidU p q) = q ∧ ybU (pkU k) (yidU p q) = p) → (if yidU p q < ynU (pkU k) then Ef 1 (prim (paU k)) (prim (pbU k)) (orbU (yaU (pkU k) (yidU p q))) (orbU (ybU (pkU k) (yidU p q))) else 0) = …
  rintro ⟨l, h | h⟩ <;> rw [if_pos l, h.1, h.2]; /-> l : yidU p q < ynU (pkU k);  h : yaU (pkU k) (yidU p q) = q ∧ ybU (pkU k) (yidU p q) = p  ⊢ Ef 1 (prim (paU k)) (prim (pbU k)) (orbU q) (orbU p) = Ef 1 (prim (paU k)) (prim (pbU k)) (orbU p) (orbU q) -/ exact Ef34 ..
lemma EOU_eq (p q a b) : EOU p q a b = Ef 1 (orbU p) (orbU q) (prim a) (prim b) := by
  simp only [EOU, EEU_eq, Ef4, Ef3]; /-> ⊢ Ef 1 (prim a) (prim b) (CF (ocU p) (CoU p)) (CF (ocU q) (CoU q)) = Ef 1 (orbU p) (orbU q) (prim a) (prim b) -/ exact Efs ..
lemma RbU_eq (k a b) : RbU k a b = Ef 1 (orbU (zaU k)) (orbU (zbU k)) (prim a) (prim b) := by
  simp only [RbU, g2aU_eq, EOU_eq, ite_eq_right_iff]; rintro (h | h) <;> rw [h.1, h.2, Efs]; /-> h : paU (pidU a b) = b ∧ pbU (pidU a b) = a  ⊢ Ef 1 (orbU (zaU k)) (orbU (zbU k)) (prim b) (prim a) = Ef 1 (orbU (zaU k)) (orbU (zbU k)) (prim a) (prim b) -/ exact Ef34 ..
lemma g2bU_eq (k p q) : g2bU k p q = Ef 1 (orbU (zaU k)) (orbU (zbU k)) (orbU p) (orbU q) := by
  have a : ∀ a p, g1bU k a p = f1bU k a p := fun a p => ite_eq_right_iff.2 fun h => by rw [t1bU, if_pos h.1, h.2.1, h.2.2]
  simp only [g2bU, t2bU, f2bU, a, f1bU, RbU_eq, Ef4, Ef3, orbU_d, ite_eq_right_iff]
  --> ⊢ yidU p q < ynU (zkU k) ∧ (yaU (zkU k) (yidU p q) = p ∧ ybU (zkU k) (yidU p q) = q ∨ yaU (zkU k) (yidU p q) = q ∧ ybU (zkU k) (yidU p q) = p) → (if yidU p q < ynU (zkU k) then Ef 1 (orbU (zaU k)) (orbU (zbU k)) (orbU (yaU (zkU k) (yidU p q))) (orbU (ybU (zkU k) (yidU p q))) else 0) = …
  rintro ⟨l, h | h⟩ <;> rw [if_pos l, h.1, h.2]; /-> l : yidU p q < ynU (zkU k);  h : yaU (zkU k) (yidU p q) = q ∧ ybU (zkU k) (yidU p q) = p  ⊢ Ef 1 (orbU (zaU k)) (orbU (zbU k)) (orbU q) (orbU p) = Ef 1 (orbU (zaU k)) (orbU (zbU k)) (orbU p) (orbU q) -/ exact Ef34 ..
lemma eriU_eq (p q r s) : eriU p q r s = Ef 1 (orbU p) (orbU q) (orbU r) (orbU s) := by
  simp only [eriU, g2bU_eq, EOU_eq, Ef4, Ef3, orbU_d, ite_eq_right_iff]; rintro (h | h) <;> rw [h.1, h.2]; /-> h : zaU (zidU p q) = q ∧ zbU (zidU p q) = p  ⊢ Ef 1 (orbU q) (orbU p) (orbU r) (orbU s) = Ef 1 (orbU p) (orbU q) (orbU r) (orbU s) -/ exact Ef12 ..
end
end
section
open MeasureTheory Finset Real Numerics
noncomputable section
lemma ee_le [FF] {r} (p : 0 < r) : 1/r ≤ KS 1 r + 5e-7*(1/r^2) := by
  obtain ⟨k, l, t, i, g, -, n, -⟩ := radial p
  --> k : ℕ;  l : k < 70002;  t : ℝ;  i : 0 ≤ t ∧ t ≤ 1
  --> g : ∀ (w : ℝ) {a : ℝ}, 0 ≤ a → Mix t (lg w a k) (w * rexp (-a * r ^ 2))
  --> n : Mix t (ln1 k) (5e-7 * (1 / r ^ 2) - 1 / r)
  linarith [((mix_k g 1 1).add n).le i (F_ee k l)]
lemma mi_le [FF] {r} (p : 0 < r) : KS 3 r ≤ 1/r := by
  obtain ⟨k, l, t, i, g, n, -⟩ := radial p
  --> k : ℕ;  l : k < 70002;  t : ℝ;  i : 0 ≤ t ∧ t ≤ 1
  --> g : ∀ (w : ℝ) {a : ℝ}, 0 ≤ a → Mix t (lg w a k) (w * rexp (-a * r ^ 2));  n : Mix t (lp1 k) (1 / r)
  linarith [((mix_k g 3 (-1)).add n).le i (F_mi k l)]
def vU (x : Space) := ∑ c ∈ range 3, -Zn c * KS 3 ‖x - Rn c‖
lemma vU_bd : Bd vU := .sum _ fun _ => (KS_bd 3 (by fun_prop)).cm _
lemma WI_sum {A : Type} [MeasureSpace A] {ι} (s : Finset ι) (c : ι → ℝ) {w : ι → A → ℝ} (h : ∀ i, Bd (w i)) (b : Bd fun x => ∑ i ∈ s, c i * w i x) (f g) : WI b f g = ∑ i ∈ s, c i * WI (h i) f g := by
  simp only [WI_eq, sum_mul, mul_assoc, ← integral_const_mul]
  --> ⊢ ∫ (x : A), ∑ x_1 ∈ s, c x_1 * (w x_1 x * (f.f x * g.f x)) = ∑ i ∈ s, ∫ (a : A), c i * (w i a * (f.f a * g.f a))
  exact integral_finset_sum _ fun i _ => (((h i).nice (f.n.mul g.n)).cm _).i
lemma Hp_eq (a b) : Hp a b = 0.50001 * ∑ k, ip (dprim a k) (dprim b k) + WI vU_bd (prim a) (prim b) := by
  rw [prim_lap a (prim_j b), Hp]; congr 1
  --> ⊢ -0.50001 * ∑ j ∈ range 3, TK (fx a 0) (fx b 0) 0 (tp j 0) * TK (fx a 1) (fx b 1) 0 (tp j 1) * TK (fx a 2) (fx b 2) 0 (tp j 2) = 0.50001 * -∑ k ∈ range 3, (ip (oprim a k)) (prim b)
  · simp only [TK, qq_eq, Q3_0, oprim, prim, Q3_T]; /-> ⊢ -0.50001 * ∑ x ∈ range 3, ((Q1 0) (ofn (fx a 0) (tp x 0))) (ofn (fx b 0) 1) * ((Q1 0) (ofn (fx a 1) (tp x 1))) (ofn (fx b 1) 1) * ((Q1 0) (ofn (fx a 2) (tp x 2))) (ofn (fx b 2) 1) = 0.50001 * -∑ x ∈ range 3, ((Q1 0) (ofn (fx a 0) (tp x 0))) (ofn (fx b 0) 1) * ((Q1 0) (ofn (fx a 1) (tp x 1))) (ofn (fx b 1) 1) * ((Q1 0) (ofn (fx a 2) (tp x 2))) (ofn (fx b 2) 1) -/ ring
  --> ⊢ ∑ c ∈ range 3, -zn c * ∑ j ∈ range (kn 3), kw 3 j * (V1 (fx a 0) (fx b 0) (if 0 = 2 then c else 0) j * V1 (fx a 1) (fx b 1) (if 1 = 2 then c else 0) j * V1 (fx a 2) (fx b 2) (if 2 = 2 then c else 0) j) = ((WI vU_bd) (prim a)) (prim b)
  refine Eq.trans ?_ (WI_sum _ _ (fun _ => KS_bd 3 (by fun_prop)) vU_bd _ _).symm
  --> ⊢ … = ∑ i ∈ range 3, -Zn i * ((WI ⋯) (prim a)) (prim b)
  rw [zn_eq]; congr! 2 with c
  --> c : ℕ;  a✝ : c ∈ range 3  ⊢ … = ((WI ⋯) (prim a)) (prim b)
  refine Eq.trans ?_ (WI_sum _ _ (fun _ => bd_gauss (ka_nn 3 _) (by fun_prop)) _ _ _).symm
  --> ⊢ … = ∑ i ∈ range (kn 3), kw 3 i * ((WI ⋯) (prim a)) (prim b)
  congr! 2 with j
  --> j : ℕ;  a✝ : j ∈ range (kn 3)  ⊢ … * … = ((WI ⋯) (prim a)) (prim b)
  have : ∀ f g c, V1 f g c j = ∫ x, (ml (ofn f 1) (ofn g 1)).f x * exp (-ka 3 j*(x-cz c)^2) := fun f g c => by
    --> a✝¹ : c✝ ∈ range 3;  f g : ℕ
    --> ⊢ V1 f g c j = ∫ (x : ℝ), ((ml (ofn f 1)) (ofn g 1)).f x * rexp (-ka 3 j * (x - cz c) ^ 2)
    simp only [ml_fn, gauss_gp, gp_mul]; rw [gi_eq (add_pos_of_pos_of_nonneg (add_pos (al_pos _) (al_pos _)) (ka_nn _ _))]; /-> ⊢ V1 f g c j = gi (al (sh f) + al (sh g) + ka 3 j) (be (sh f) + be (sh g) + 2 * ka 3 j * cz c) (ga (sh f) + ga (sh g) + -(ka 3 j * cz c ^ 2)) (dg f + dg g + 0) -/ rfl
  have I := int3 fun i x => (ml (ofn (fx a i) 1) (ofn (fx b i) 1)).f x * exp (-ka 3 j*(x-cz (if i.1 = 2 then c else 0))^2)
  --> I : ∫ (x : Space), ∏ i, ((ml (ofn (fx a ↑i) 1)) (ofn (fx b ↑i) 1)).f (x.ofLp i) * rexp (-ka 3 j * (x.ofLp i - cz (if ↑i = 2 then c else 0)) ^ 2) = ∏ i, ∫ (x : ℝ), ((ml (ofn (fx a ↑i) 1)) (ofn (fx b ↑i) 1)).f x * rexp (-ka 3 j * (x - cz (if ↑i = 2 then c else 0)) ^ 2)
  simp only [← this, Fin.prod_univ_three] at I
  refine I.symm.trans ?_
  --> ⊢ ∫ (x : Space), ((ml (ofn (fx a ↑0) 1)) (ofn (fx b ↑0) 1)).f (x.ofLp 0) * rexp (-ka 3 j * (x.ofLp 0 - cz (if ↑0 = 2 then c else 0)) ^ 2) * (((ml (ofn (fx a ↑1) 1)) (ofn (fx b ↑1) 1)).f (x.ofLp 1) * rexp (-ka 3 j * (x.ofLp 1 - cz (if ↑1 = 2 then c else 0)) ^ 2)) * (((ml (ofn (fx a ↑2) 1)) (ofn (fx b ↑2) 1)).f (x.ofLp 2) * rexp (-ka 3 j * (x.ofLp 2 - cz (if ↑2 = 2 then c else 0)) ^ 2)) = ((WI ⋯) (prim a)) (prim b)
  simp only [WI_eq, gprim, prim, T3_f]; congr! 2; simp; /-> x✝ : Space  ⊢ (long) -/ ring
def dU' (p) := dCF (ocU p) (CoU p)
lemma Hu_eq (p q) : Hu p q = 0.50001 * ∑ k, ip (dU' p k) (dU' q k) + WI vU_bd (orbU p) (orbU q) := by
  simp only [Hu, Hp_eq, dU', dCF, orbU, CF, bf_ss, Fin.sum_univ_three, mul_sum, ← sum_add_distrib]; congr! 2; /-> a✝¹ : x✝¹ ∈ range (cn (ocU p));  a✝ : x✝ ∈ range (cn (ocU q))  ⊢ (long) -/ ring
def PT (f : Fin 6 → NS Space) : NS Cf := .mk _ (Nice.pi fun i => (f i).n)
lemma ip_PT (f g) : ip (PT f) (PT g) = ∏ i, ip (f i) (g i) := by
  simp only [ip_eq, PT, NS.mk_f, ← prod_mul_distrib]; /-> ⊢ ∫ (x : Cf), ∏ x_1, (f x_1).f (x x_1) * (g x_1).f (x x_1) = ∏ x, ∫ (x_1 : Space), (f x).f x_1 * (g x).f x_1 -/ exact integral_fintype_prod_volume_eq_prod fun i x => (f i).f x * (g i).f x
lemma b1 (i : Fin 6) : Bd fun x : Cf => vU (x i) := vU_bd.comp (measurable_pi_apply i)
lemma b2 (i j : Fin 6) : Bd fun x : Cf => KS 1 ‖x i - x j‖ := KS_bd 1 (by fun_prop)
lemma W1_PT (i f g) : WI (b1 i) (PT f) (PT g) = ∏ k, if k = i then WI vU_bd (f k) (g k) else ip (f k) (g k) := by
  have := integral_fintype_prod_volume_eq_prod fun k x => (if k = i then vU x else 1) * ((f k).f x * (g k).f x)
  --> this : ∫ (x : Fin 6 → Space), ∏ i_1, (if i_1 = i then vU (x i_1) else 1) * ((f i_1).f (x i_1) * (g i_1).f (x i_1)) = ∏ i_1, ∫ (x : Space), (if i_1 = i then vU x else 1) * ((f i_1).f x * (g i_1).f x)
  simp only [prod_mul_distrib, prod_ite_eq', mem_univ, if_true] at this
  --> this : ∫ (x : Fin 6 → Space), vU (x i) * ((∏ x_1, (f x_1).f (x x_1)) * ∏ x_1, (g x_1).f (x x_1)) = …
  refine this.trans (prod_congr rfl fun k _ => ?_); /-> k : Fin 6;  x✝ : k ∈ univ  ⊢ ∫ (x : Space), (if k = i then vU x else 1) * ((f k).f x * (g k).f x) = … -/ split_ifs <;> rfl
lemma W2_PT {i j} (h : i ≠ j) (f g) : WI (b2 i j) (PT f) (PT g) = Ef 1 (f i) (g i) (f j) (g j) * ∏ k, if k = i ∨ k = j then 1 else ip (f k) (g k) := by
  obtain ⟨σ, rfl, rfl⟩ : ∃ σ : P6, σ 0 = i ∧ σ 1 = j := ⟨Equiv.swap (Equiv.swap 0 i 1) j * Equiv.swap 0 i, by revert i j; /-> ⊢ ∀ {i j : Fin 6}, i ≠ j → (Equiv.swap ((Equiv.swap 0 i) 1) j * Equiv.swap 0 i) 0 = i ∧ (Equiv.swap ((Equiv.swap 0 i) 1) j * Equiv.swap 0 i) 1 = j -/ decide⟩
  --> ⊢ ((WI ⋯) (PT f)) (PT g) = Ef 1 (f (σ 0)) (g (σ 0)) (f (σ 1)) (g (σ 1)) * ∏ k, if k = σ 0 ∨ k = σ 1 then 1 else (ip (f k)) (g k)
  rw [WI_eq, ← mp_int ((mp_perm σ.symm).comp (mp_cons2 4)) ((b2 _ _).nice ((NS.n _).mul (NS.n _))).b.m, ← Equiv.prod_comp σ, Fin.prod_univ_succ, Fin.prod_univ_succ, Ef, KB_eq]
  have e : ∀ k : Fin 4, k.succ.succ ≠ (1 : Fin 6) := by decide
  simp only [σ.injective.eq_iff, Fin.succ_ne_zero, e, Fin.succ_zero_eq_one, true_or, or_true, or_self, if_true, if_false, one_mul, ip_eq]
  rw [← integral_fintype_prod_volume_eq_prod, ← integral_prod_mul]; congr 1; ext p
  --> p : (Space × Space) × (Fin 4 → Space)  ⊢ (long)
  simp only [PT, NS.mk_f, ← prod_mul_distrib]; rw [← Equiv.prod_comp σ, Fin.prod_univ_succ, Fin.prod_univ_succ]; simp; /-> ⊢ KS 1 ‖p.1.1 - p.1.2‖ * ((f (σ 0)).f p.1.1 * (g (σ 0)).f p.1.1 * ((f (σ 1)).f p.1.2 * (g (σ 1)).f p.1.2 * ∏ x, (f (σ x.succ.succ)).f (p.2 x) * (g (σ x.succ.succ)).f (p.2 x))) = KS 1 ‖p.1.1 - p.1.2‖ * ((f (σ 0)).f p.1.1 * (g (σ 0)).f p.1.1 * ((f (σ 1)).f p.1.2 * (g (σ 1)).f p.1.2)) * ∏ i, (f (σ i.succ.succ)).f (p.2 i) * (g (σ i.succ.succ)).f (p.2 i) -/ ring
def TO (t : Fin 6 → ℕ) := PT fun i => orbU (t i)
def dTO (t : Fin 6 → ℕ) (i k) := PT fun j => if j = i then dU' (t j) k else orbU (t j)
def S6 (t u : Fin 6 → ℕ) := ∏ k, de (t k) (u k)
def E6 (t u : Fin 6 → ℕ) := ∑ i, Hu (t i) (u i) * (∏ k, if k = i then 1 else de (t k) (u k)) + ∑ i, ∑ j ∈ Iio i, eriU (t i) (u i) (t j) (u j) * ∏ k, if k = i ∨ k = j then 1 else de (t k) (u k)
lemma orb_sm (p) : ContDiff ℝ (⊤ : ℕ∞) (orbU p).f := by
  show ContDiff ℝ _ fun x => (orbU p).f x
  --> ⊢ ContDiff ℝ ↑⊤ fun x => (orbU p).f x
  simp only [orbU, CF, NS.sum_f, NS.smul_f, prim, T3_f, fn_f, gp]; fun_prop
lemma trial [FF] {ι : Type} (s : Finset ι) (c : ι → ℝ) (t : ι → Fin 6 → ℕ) (ht : ∀ a i, t a i < MoU) (P : Pauli 3 (∑ a ∈ s, c a • TO (t a)).f) {N H E : ℝ}
    (hN : ∑ a ∈ s, ∑ b ∈ s, c a * S6 (t a) (t b) * c b = N) (hH : ∑ a ∈ s, ∑ b ∈ s, c a * E6 (t a) (t b) * c b = H) (p : 0 < N) (l : H/N + 8.5/2.507 < E) : ∃ g, mol.IsState g ∧ mol.energy g ≤ E := by
  set Φ := ∑ a ∈ s, c a • TO (t a) with hΦ
  have O : ∀ a b i, ip (orbU (t a i)) (orbU (t b i)) = de (t a i) (t b i) := fun a b i => by rw [orbU_o _ (ht _ _) _ (ht _ _), de_eq]
  have e : Φ.f = fun x => ∑ a ∈ s, c a * ∏ i, (orbU (t a i)).f (x i) := by ext; /-> x✝ : Cf  ⊢ Φ.f x✝ = ∑ a ∈ s, c a * ∏ i, (orbU (t a i)).f (x✝ i) -/ simp [Φ, TO, PT]
  have d : ContDiff ℝ (⊤ : ℕ∞) Φ.f := e ▸ .sum fun a _ => contDiff_const.mul (contDiff_prod fun i _ => (orb_sm _).comp (by fun_prop))
  have D : ∀ i k x, fderiv ℝ Φ.f x (dv i k) = (∑ a ∈ s, c a • dTO (t a) i k).f x := fun i k x => by
    --> i : Fin 6;  k : Fin 3;  x : Cf  ⊢ (fderiv ℝ Φ.f x) (dv i k) = (∑ a ∈ s, c a • dTO (t a) i k).f x
    refine ((d.differentiable (by simp) x).hasFDerivAt.hasLineDerivAt _).unique ?_
    --> ⊢ HasLineDerivAt ℝ Φ.f ((∑ a ∈ s, c a • dTO (t a) i k).f x) x (dv i k)
    simp only [e, HasLineDerivAt, NS.sum_f, NS.smul_f, dv, Pi.add_apply, Pi.smul_apply, Pi.single_apply]
    --> ⊢ HasDerivAt (fun t_1 => ∑ x_1 ∈ s, c x_1 * ∏ x_2, (orbU (t x_1 x_2)).f (x x_2 + t_1 • if x_2 = i then ee k else 0)) (∑ i_1 ∈ s, c i_1 * (dTO (t i_1) i k).f x) 0
    refine .fun_sum fun a _ => .const_mul _ ((prod_line (fun i => (orbU (t a i)).f) x i _ _ ((CF_j _ _).l k _)).congr_deriv ?_)
    --> a : ι;  x✝ : a ∈ s
    --> ⊢ (∏ i_1, if i_1 = i then (dCF (ocU (t a i)) (CoU (t a i)) k).f (x i) else (orbU (t a i_1)).f (x i_1)) = (dTO (t a) i k).f x
    rw [dTO, PT, NS.mk_f]; refine prod_congr rfl fun j _ => ?_
    --> j : Fin 6;  x✝ : j ∈ univ
    --> ⊢ (if j = i then … else (orbU (t a j)).f (x j)) = (if j = i then dU' (t a j) k else orbU (t a j)).f (x j)
    by_cases h : j = i <;> simp [h, dU']
  have n : Nm Φ.f = N := by rw [Nm, ← ip_sq, hΦ, bf_ss, ← hN]; /-> ⊢ ∑ i ∈ s, ∑ j ∈ s, c i * (ip (TO (t i))) (TO (t j)) * c j = ∑ a ∈ s, ∑ b ∈ s, c a * S6 (t a) (t b) * c b -/ simp only [TO, ip_PT, O, S6]
  have M := ((HM.sum univ fun i _ => .sum (Iio i) fun j _ => Φ.n.hm (b2 i j)).add (.sum univ fun i _ => Φ.n.hm (b1 i))).add (Φ.n.hc (8.5/2.507))
  --> M : HM Φ.f (fun x => ∑ i, ∑ i_1 < i, KS 1 ‖x i - x i_1‖ + ∑ i, vU (x i) + 8.5 / 2.507) (∑ i, ∑ i_1 < i, mean (fun x => KS 1 ‖x i - x i_1‖) Φ.f + ∑ i, mean (fun x => vU (x i)) Φ.f + 8.5 / 2.507 * ∫ (x : Cf), Φ.f x ^ 2)
  refine cutoff d Φ.n (by simp only [D]; exact fun _ _ => NS.n _) P (((Bd.sum univ fun i => .sum (Iio i) (b2 i)).add (.sum univ b1)).add (.const (8.5/2.507))) (fun x r => ?_) (n ▸ p) ?_
  --> x : Cf;  r : Reg x
  --> ⊢ mol.potential x ≤ ∑ i, ∑ i_1 < i, KS 1 ‖x i - x i_1‖ + ∑ i, vU (x i) + 8.5 / 2.507 + 5e-7 * ∑ i, ∑ j < i, 1 / ‖x i - x j‖ ^ 2
  · have a := sum_le_sum (s := univ) fun i _ => sum_le_sum fun j m => ee_le (r.2 i j m)
    --> a : ∑ i, ∑ i_1 < i, 1 / ‖x i - x i_1‖ ≤ ∑ i, ∑ i_1 < i, (KS 1 ‖x i - x i_1‖ + 5e-7 * (1 / ‖x i - x i_1‖ ^ 2))
    have b : _ ≤ ∑ i, vU (x i) := sum_le_sum fun i _ => sum_le_sum fun c _ => mul_le_mul_of_nonpos_left (mi_le (r.1 i c)) (neg_nonpos.2 (Zn_nn c))
    --> b : ∑ i, ∑ i_1 ∈ range 3, -Zn i_1 * (1 / ‖x i - Rn i_1‖) ≤ ∑ i, vU (x i)
    simp only [sum_add_distrib, ← mul_sum] at a; rw [pot_eq]; /-> a : ∑ i, ∑ i_1 < i, 1 / ‖x i - x i_1‖ ≤ ∑ x_1, ∑ x_2 < x_1, KS 1 ‖x x_1 - x x_2‖ + 5e-7 * ∑ i, ∑ i_1 < i, 1 / ‖x i - x i_1‖ ^ 2  ⊢ ∑ i, ∑ j < i, 1 / ‖x i - x j‖ + ∑ i, ∑ c ∈ range 3, -Zn c * (1 / ‖x i - Rn c‖) + 8.5 / 2.507 ≤ … -/ linarith
  --> ⊢ 0.50001 * ∑ i, TT Φ.f i + mean (fun x => ∑ i, ∑ i_1 < i, KS 1 ‖x i - x i_1‖ + ∑ i, vU (x i) + 8.5 / 2.507) Φ.f < E * Nm Φ.f
  have W : ∀ {w} (b : Bd w), mean w Φ.f = WI b Φ Φ := fun b => by simp only [mean, WI_eq, sq]
  have K : 0.50001 * ∑ i, TT Φ.f i + ∑ i, ∑ j ∈ Iio i, WI (b2 i j) Φ Φ + ∑ i, WI (b1 i) Φ Φ = H := by
    simp only [TT, D, ← ip_sq]; simp only [sumI]; simp only [Fin.sum_univ_six, Fin.sum_univ_three]; simp only [hΦ, bf_ss, ← hH, mul_sum, ← sum_add_distrib]
    refine sum_congr rfl fun a _ => sum_congr rfl fun b _ => ?_
    --> a : ι;  x✝¹ : a ∈ s;  b : ι;  x✝ : b ∈ s  ⊢ (long)
    simp only [E6, sumI, TO, dTO, ip_PT, W1_PT, Hu_eq, eriU_eq, Fin.sum_univ_three]
    simp [W2_PT, Fin.sum_univ_six, Fin.prod_univ_six, O]; ring
  rw [M.2, ← Nm, n]; simp only [W (b1 _), W (b2 _ _)]
  --> ⊢ 0.50001 * ∑ i, TT Φ.f i + (∑ x, ∑ x_1 < x, ((WI ⋯) Φ) Φ + ∑ x, ((WI ⋯) Φ) Φ + 8.5 / 2.507 * N) < E * N
  rw [← lt_sub_iff_add_lt, div_lt_iff₀ p] at l; /-> l : H < (E - 8.5 / 2.507) * N -/ linarith
def pe (σ : Fin 6) (i : Fin 3) : ℕ := ![![0,1,2],![1,2,0],![2,0,1],![1,0,2],![0,2,1],![2,1,0]] σ i
def pg (σ : Fin 6) : ℝ := ![1,1,1,-1,-1,-1] σ
def sv (a : ℕ) (σ) (i) := st a (pe σ i)
def j6 (u v : Fin 3 → ℕ) : Fin 6 → ℕ := ![u 0, u 1, u 2, v 0, v 1, v 2]
def AS (a b : ℕ) (F : (Fin 3 → ℕ) → (Fin 3 → ℕ) → ℝ) := ∑ σ, ∑ τ, pg σ * pg τ * F (sv a σ) (sv b τ)
lemma AS_add (a b) (F G : _ → _ → ℝ) : AS a b (fun u v => F u v + G u v) = AS a b F + AS a b G := by simp only [AS, mul_add, sum_add_distrib]
lemma AS_l (a b) (c : ℝ) (F : _ → _ → ℝ) : AS a b (fun u v => c * F u v) = c * AS a b F := by simp only [AS, mul_sum, mul_left_comm c]
lemma AS_r (a b) (c : ℝ) (F : _ → _ → ℝ) : AS a b (fun u v => F u v * c) = AS a b F * c := by simp only [mul_comm _ c, AS_l]
def S3 (u v : Fin 3 → ℕ) := de (u 0) (v 0) * de (u 1) (v 1) * de (u 2) (v 2)
def L3 (f : ℕ → ℕ → ℝ) (u v : Fin 3 → ℕ) := f (u 0) (v 0) * de (u 1) (v 1) * de (u 2) (v 2) + de (u 0) (v 0) * f (u 1) (v 1) * de (u 2) (v 2) + de (u 0) (v 0) * de (u 1) (v 1) * f (u 2) (v 2)
def E3 (u v : Fin 3 → ℕ) := L3 Hu u v + de (u 0) (v 0) * eriU (u 2) (v 2) (u 1) (v 1) + de (u 1) (v 1) * eriU (u 2) (v 2) (u 0) (v 0) + de (u 2) (v 2) * eriU (u 1) (v 1) (u 0) (v 0)
lemma st34 (a) : st a 3 = st a 0 ∧ st a 4 = st a 1 := ⟨rfl, rfl⟩
lemma eriU_s (p q r s) : eriU p q r s = eriU r s p q := by simp only [eriU_eq]; /-> ⊢ Ef 1 (orbU p) (orbU q) (orbU r) (orbU s) = Ef 1 (orbU r) (orbU s) (orbU p) (orbU q) -/ exact Efs ..
lemma AS_S (a b) : AS a b S3 = 6 * s3 a b := by simp [AS, S3, s3, cof, sum_range_succ, Fin.sum_univ_six, sv, pe, pg, st34]; ring
lemma AS_L (a b f) : AS a b (L3 f) = 6 * ∑ i ∈ range 3, ∑ j ∈ range 3, cof a b i j * f (st a i) (st b j) := by
  simp [AS, L3, cof, sum_range_succ, Fin.sum_univ_six, sv, pe, pg, st34]; ring
lemma AS_E (a b) : AS a b E3 = 6 * en3 a b := by
  have : ∀ p q (x : ℝ), (if p = q then x else 0) = de p q * x := by simp [de_eq]
  have s := eriU_s
  --> s : ∀ (p q r s : ℕ), eriU p q r s = eriU r s p q
  simp only [en3, this]; simp [AS, E3, L3, cof, sum_range_succ, Fin.sum_univ_six, sv, pe, pg, st34, s]; ring
lemma AS_6 (a b c d) : AS a b (fun u v => AS c d fun x y => E6 (j6 u x) (j6 v y)) = 36 * eld a b c d := by
  have e : ∀ u v x y, E6 (j6 u x) (j6 v y) = E3 u v * S3 x y + S3 u v * E3 x y + L3 (fun r s => L3 (eriU r s) u v) x y := by
    intros; simp only [E6, sumI]; simp [Fin.sum_univ_six, Fin.prod_univ_six, j6, E3, L3, S3]; /-> u✝ v✝ x✝ y✝ : Fin 3 → ℕ  ⊢ (long) -/ ring
  have z : ∀ x y : ℝ, (if x = 0 then 0 else x*y) = x*y := by simp +contextual
  simp only [eld, z]
  --> ⊢ … = 36 * (s3 c d * en3 a b + s3 a b * en3 c d + if ab a b = 0 ∨ ab c d = 0 then 0 else ∑ x ∈ range 3, ∑ x_1 ∈ range 3, cof a b x x_1 * ∑ x_2 ∈ range 3, ∑ x_3 ∈ range 3, cof c d x_2 x_3 * eriU (st a x) (st b x_1) (st c x_2) (st d x_3))
  rw [ite_eq_right_iff.2]
  --> ⊢ … = 36 * (s3 c d * en3 a b + s3 a b * en3 c d + …)
  · simp only [e, AS_add, AS_l, AS_r, AS_L, AS_S, AS_E, sum_range_succ, sum_range_zero, zero_add, fun i j k l => eriU_s (st c i) (st d j) (st a k) (st b l)]; ring
  --> ⊢ ab a b = 0 ∨ ab c d = 0 → 0 = …
  · have : ∀ {a b}, ab a b = 0 → ∀ i ∈ range 3, ∀ j ∈ range 3, cof a b i j = 0 := fun h => by
      --> h : ab a✝ b✝ = 0  ⊢ ∀ i ∈ range 3, ∀ j ∈ range 3, cof a✝ b✝ i j = 0
      simpa (disch := intros; positivity) only [ab, sum_eq_zero_iff_of_nonneg, abs_eq_zero] using h
    rintro (h | h) <;> simp +contextual only [sum_congr rfl, this h, zero_mul, sum_const_zero, mul_zero]
lemma Etr_eq : Etr = ∑ x ∈ range nd, dc x * ∑ y ∈ range nd, dc y * eld (du x) (du y) (dd x) (dd y) := by
  suffices ∀ P : ℝ → Prop, P (∑ x ∈ range nd, dc x * ∑ y ∈ range nd, dc y * eld (du x) (du y) (dd x) (dd y)) → P Etr from this (· = _) rfl
  --> ⊢ ∀ (P : ℝ → Prop), P (∑ x ∈ range nd, dc x * ∑ y ∈ range nd, dc y * eld (du x) (du y) (dd x) (dd y)) → P Etr
  intro P h; unfold Etr
  --> P : ℝ → Prop;  h : P (∑ x ∈ range nd, dc x * ∑ y ∈ range nd, dc y * eld (du x) (du y) (dd x) (dd y))
  --> ⊢ (long)
  extract_lets -underBinder -merge +onlyGivenNames a; have e : a = JJU := rfl; clear_value a; subst e
  extract_lets -underBinder -merge +onlyGivenNames a; have e : a = PaU := rfl; clear_value a; subst e
  extract_lets -underBinder -merge +onlyGivenNames a; have e : a = PbU := rfl; clear_value a; subst e
  extract_lets -underBinder -merge +onlyGivenNames a; have e : a = PcU := rfl; clear_value a; subst e
  extract_lets -underBinder -merge +onlyGivenNames a; have e : a = k1U := rfl; clear_value a; subst e
  extract_lets -underBinder -merge +onlyGivenNames a; have e : a = k2U := rfl; clear_value a; subst e
  extract_lets -underBinder -merge +onlyGivenNames a; have e : a = JTU := rfl; clear_value a; subst e
  extract_lets -underBinder -merge +onlyGivenNames a; have e : a = okU := rfl; clear_value a; subst e
  extract_lets -underBinder -merge +onlyGivenNames a; have e : a = keyU := rfl; clear_value a; subst e
  extract_lets -underBinder -merge +onlyGivenNames a; have e : a = id4U := rfl; clear_value a; subst e
  extract_lets -underBinder -merge +onlyGivenNames a; have e : a = J4U := rfl; clear_value a; subst e
  extract_lets -underBinder -merge +onlyGivenNames a; have e : a = EEU := rfl; clear_value a; subst e
  extract_lets -underBinder -merge +onlyGivenNames a; have e : a = nxU := rfl; clear_value a; subst e
  extract_lets -underBinder -merge +onlyGivenNames a; have e : a = dfU := rfl; clear_value a; subst e
  extract_lets -underBinder -merge +onlyGivenNames a; have e : a = t0U := rfl; clear_value a; subst e
  extract_lets -underBinder -merge +onlyGivenNames a; have e : a = g0U := rfl; clear_value a; subst e
  extract_lets -underBinder -merge +onlyGivenNames a; have e : a = RaU := rfl; clear_value a; subst e
  extract_lets -underBinder -merge +onlyGivenNames a; have e : a = f1aU := rfl; clear_value a; subst e
  extract_lets -underBinder -merge +onlyGivenNames a; have e : a = t1aU := rfl; clear_value a; subst e
  extract_lets -underBinder -merge +onlyGivenNames a; have e : a = g1aU := rfl; clear_value a; subst e
  extract_lets -underBinder -merge +onlyGivenNames a; have e : a = f2aU := rfl; clear_value a; subst e
  extract_lets -underBinder -merge +onlyGivenNames a; have e : a = t2aU := rfl; clear_value a; subst e
  extract_lets -underBinder -merge +onlyGivenNames a; have e : a = g2aU := rfl; clear_value a; subst e
  extract_lets -underBinder -merge +onlyGivenNames a; have e : a = EOU := rfl; clear_value a; subst e
  extract_lets -underBinder -merge +onlyGivenNames a; have e : a = RbU := rfl; clear_value a; subst e
  extract_lets -underBinder -merge +onlyGivenNames a; have e : a = f1bU := rfl; clear_value a; subst e
  extract_lets -underBinder -merge +onlyGivenNames a; have e : a = t1bU := rfl; clear_value a; subst e
  extract_lets -underBinder -merge +onlyGivenNames a; have e : a = g1bU := rfl; clear_value a; subst e
  extract_lets -underBinder -merge +onlyGivenNames a; have e : a = f2bU := rfl; clear_value a; subst e
  extract_lets -underBinder -merge +onlyGivenNames a; have e : a = t2bU := rfl; clear_value a; subst e
  extract_lets -underBinder -merge +onlyGivenNames a; have e : a = g2bU := rfl; clear_value a; subst e
  extract_lets -underBinder -merge +onlyGivenNames a; have e : a = eriU := rfl; clear_value a; subst e
  extract_lets -underBinder -merge +onlyGivenNames a; have e : a = en3 := rfl; clear_value a; subst e
  extract_lets -underBinder -merge +onlyGivenNames a; have e : a = eld := rfl; clear_value a; subst e
  --> ⊢ P (∑ x ∈ range nd, dc x * ∑ y ∈ range nd, dc y * eld (du x) (du y) (dd x) (dd y))
  exact h
lemma upper [FF] : ∃ g, mol.IsState g ∧ mol.energy g ≤ Eup := by
  obtain ⟨m, n, l⟩ := F_up
  --> m : 0 < MoU;  n : 0 < Ntr;  l : Etr / Ntr + 8.5 / 2.507 < Eup
  have R : ∀ (F : _ → _ → ℝ) (G : ℕ → ℕ → ℕ → ℕ → ℝ), (∀ a b c d, AS a b (fun u v => AS c d fun x y => F (j6 u x) (j6 v y)) = 36 * G a b c d) →
      ∑ a ∈ range nd ×ˢ (univ : Finset (Fin 6 × Fin 6)), ∑ b ∈ range nd ×ˢ (univ : Finset (Fin 6 × Fin 6)), (dc a.1/6 * pg a.2.1 * pg a.2.2) * F (j6 (sv (du a.1) a.2.1) (sv (dd a.1) a.2.2)) (j6 (sv (du b.1) b.2.1) (sv (dd b.1) b.2.2)) * (dc b.1/6 * pg b.2.1 * pg b.2.2)
      = ∑ x ∈ range nd, dc x * ∑ y ∈ range nd, dc y * G (du x) (du y) (dd x) (dd y) := by
    intro F G h
    --> F : (Fin 6 → ℕ) → (Fin 6 → ℕ) → ℝ;  G : ℕ → ℕ → ℕ → ℕ → ℝ
    --> h : ∀ (a b c d : ℕ), (AS a b fun u v => AS c d fun x y => F (j6 u x) (j6 v y)) = 36 * G a b c d
    have : ∀ a b c d, G a b c d = 1/36 * AS a b (fun u v => AS c d fun x y => F (j6 u x) (j6 v y)) := by simp [h]
    simp only [sum_product, this, AS, mul_sum]; refine sum_congr rfl fun x _ => ?_
    --> x : ℕ;  x✝ : x ∈ range nd
    --> ⊢ ∑ x_1, ∑ x_2 ∈ range nd, ∑ x_3, dc x / 6 * pg x_1.1 * pg x_1.2 * F (j6 (sv (du x) x_1.1) (sv (dd x) x_1.2)) (j6 (sv (du x_2) x_3.1) (sv (dd x_2) x_3.2)) * (dc x_2 / 6 * pg x_3.1 * pg x_3.2) = ∑ x_1 ∈ range nd, ∑ x_2, ∑ x_3, ∑ x_4, ∑ i, dc x * (dc x_1 * (1 / 36 * (pg x_2 * pg x_3 * (pg x_4 * pg i * F (j6 (sv (du x) x_2) (sv (dd x) x_4)) (j6 (sv (du x_1) x_3) (sv (dd x_1) i))))))
    rw [sum_comm]; refine sum_congr rfl fun y _ => ?_
    --> y : ℕ;  x✝ : y ∈ range nd
    --> ⊢ ∑ x_1, ∑ x_2, dc x / 6 * pg x_1.1 * pg x_1.2 * F … (j6 (sv (du y) x_2.1) (sv (dd y) x_2.2)) * (dc y / 6 * pg x_2.1 * pg x_2.2) = ∑ x_1, ∑ x_2, ∑ x_3, ∑ i, dc x * (dc y * (1 / 36 * (pg x_1 * pg x_2 * (pg x_3 * pg i * F (j6 (sv (du x) x_1) (sv (dd x) x_3)) (j6 (sv (du y) x_2) (sv (dd y) i))))))
    simp only [Fintype.sum_prod_type]; rw [s3c]; congr! 4; /-> x✝³ : Fin 6;  a✝³ : x✝³ ∈ univ;  x✝² : Fin 6;  a✝² : x✝² ∈ univ;  x✝¹ : Fin 6;  a✝¹ : x✝¹ ∈ univ;  x✝ : Fin 6;  a✝ : x✝ ∈ univ  ⊢ dc x / 6 * pg x✝³ * pg x✝¹ * F (j6 (sv (du x) x✝³) (sv (dd x) x✝¹)) (j6 (sv (du y) x✝²) (sv (dd y) x✝)) * (dc y / 6 * pg x✝² * pg x✝) = dc x * (dc y * (1 / 36 * (pg x✝³ * pg x✝² * (pg x✝¹ * pg x✝ * F (j6 (sv (du x) x✝³) (sv (dd x) x✝¹)) (j6 (sv (du y) x✝²) (sv (dd y) x✝)))))) -/ ring
  refine trial _ _ _ (fun a i => ?_) ?_ (R S6 (fun a b c d => s3 a b * s3 c d) fun a b c d => ?_) (R E6 _ AS_6) n (Etr_eq ▸ l)
  --> a : ℕ × Fin 6 × Fin 6;  i : Fin 6  ⊢ j6 (sv (du a.1) a.2.1) (sv (dd a.1) a.2.2) i < MoU
  · fin_cases i <;> exact Nat.mod_lt _ m
  --> ⊢ Pauli 3 (∑ a ∈ range nd ×ˢ univ, (dc a.1 / 6 * pg a.2.1 * pg a.2.2) • TO (j6 (sv (du a.1) a.2.1) (sv (dd a.1) a.2.2))).f
  · intro i j h e x
    --> i j : Fin 6;  h : i ≠ j;  e : ↑i < 3 ↔ ↑j < 3;  x : Fin 6 → Space
    --> ⊢ … (x ∘ ⇑(Equiv.swap i j)) = -(∑ a ∈ range nd ×ˢ univ, (dc a.1 / 6 * pg a.2.1 * pg a.2.2) • TO (j6 (sv (du a.1) a.2.1) (sv (dd a.1) a.2.2))).f x
    simp only [NS.sum_f, sum_product]; rw [← sum_neg_distrib]; refine sum_congr rfl fun a _ => ?_
    --> a : ℕ;  x✝ : a ∈ range nd
    --> ⊢ ∑ i_1, ((dc a / 6 * pg i_1.1 * pg i_1.2) • TO (j6 (sv (du a) i_1.1) (sv (dd a) i_1.2))).f (x ∘ ⇑(Equiv.swap i j)) = -∑ i, ((dc a / 6 * pg i.1 * pg i.2) • TO (j6 (sv (du a) i.1) (sv (dd a) i.2))).f x
    let D := fun (a : ℕ) (x y z : Space) => ∑ σ, pg σ * ((orbU (sv a σ 0)).f x * (orbU (sv a σ 1)).f y * (orbU (sv a σ 2)).f z)
    have : ∀ x : Cf, ∑ p : Fin 6 × Fin 6, ((dc a/6 * pg p.1 * pg p.2) • TO (j6 (sv (du a) p.1) (sv (dd a) p.2))).f x = dc a/6 * (D (du a) (x 0) (x 1) (x 2) * D (dd a) (x 3) (x 4) (x 5)) := fun x => by
      --> x : Cf
      --> ⊢ ∑ p, ((dc a / 6 * pg p.1 * pg p.2) • TO (j6 (sv (du a) p.1) (sv (dd a) p.2))).f x = dc a / 6 * (D (du a) (x 0) (x 1) (x 2) * D (dd a) (x 3) (x 4) (x 5))
      simp only [D, sum_mul_sum, Fintype.sum_prod_type]; simp only [mul_sum]; congr! 2; simp [TO, PT, j6, Fin.prod_univ_six]; /-> a✝¹ : x✝¹ ∈ univ;  a✝ : x✝ ∈ univ  ⊢ (long) -/ ring
    rw [this, this]; clear this R l n
    --> ⊢ dc a / 6 * (D (du a) ((x ∘ ⇑(Equiv.swap i j)) 0) ((x ∘ ⇑(Equiv.swap i j)) 1) ((x ∘ ⇑(Equiv.swap i j)) 2) * D (dd a) ((x ∘ ⇑(Equiv.swap i j)) 3) ((x ∘ ⇑(Equiv.swap i j)) 4) ((x ∘ ⇑(Equiv.swap i j)) 5)) = -(dc a / 6 * (D (du a) (x 0) (x 1) (x 2) * D (dd a) (x 3) (x 4) (x 5)))
    fin_cases i <;> fin_cases j <;> first | exact absurd rfl h | exact absurd e (by decide) | (simp [Equiv.swap_apply_def, D, Fin.sum_univ_six, sv, pe, pg]; ring)
  --> a b c d : ℕ  ⊢ (AS a b fun u v => AS c d fun x y => S6 (j6 u x) (j6 v y)) = 36 * (s3 a b * s3 c d)
  · have : ∀ u v x y, S6 (j6 u x) (j6 v y) = S3 u v * S3 x y := by intros; simp [S6, S3, j6, Fin.prod_univ_six]; /-> u✝ v✝ x✝ y✝ : Fin 3 → ℕ  ⊢ de (u✝ 0) (v✝ 0) * de (u✝ 1) (v✝ 1) * de (u✝ 2) (v✝ 2) * de (x✝ 0) (y✝ 0) * de (x✝ 1) (y✝ 1) * de (x✝ 2) (y✝ 2) = de (u✝ 0) (v✝ 0) * de (u✝ 1) (v✝ 1) * de (u✝ 2) (v✝ 2) * (de (x✝ 0) (y✝ 0) * de (x✝ 1) (y✝ 1) * de (x✝ 2) (y✝ 2)) -/ ring
    simp only [this, AS_l, AS_r, AS_S]; /-> ⊢ 6 * s3 a b * (6 * s3 c d) = 36 * (s3 a b * s3 c d) -/ ring
end
end
section
open MeasureTheory Finset Real Numerics
noncomputable section
def vL (s : ℕ) (x : Space) := ∑ j ∈ range nv, vw s j * exp (-oa (j+1) * ‖x - Rn (opc (j+1))‖^2)
lemma vL_bd (s) : Bd (vL s) := .sum _ fun _ => (bd_gauss (oa_nn _) (by fun_prop)).cm _
def AP (s a : ℕ) := ∑ j ∈ range nJ, tw s j • oprim a j
lemma AP_eq [FF] (s a) {f d} (j : Jet f d) : ip (AP s a) f = 0.499987 * ∑ k, ip (dprim a k) (d k) + WI (vL_bd s) (prim a) f := by
  rw [prim_lap a j, AP, bf_l, nJ, sum_range_add]; congr 1
  --> ⊢ ∑ x ∈ range 3, tw s x * (ip (oprim a x)) f = 0.499987 * -∑ k ∈ range 3, (ip (oprim a k)) f
  · simp [sum_range_succ, tw]; /-> ⊢ -(0.499987 * (ip (oprim a 0)) f) + -(0.499987 * (ip (oprim a 1)) f) + -(0.499987 * (ip (oprim a 2)) f) = 0.499987 * (-(ip (oprim a 2)) f + (-(ip (oprim a 1)) f + -(ip (oprim a 0)) f)) -/ ring
  --> ⊢ ∑ x ∈ range nv, tw s (3 + x) * (ip (oprim a (3 + x))) f = ((WI ⋯) (prim a)) f
  rw [← bf_l, ip_eq, WI_eq]; congr 1; ext x; rw [← mul_assoc, vL, NS.sum_f]; congr 1; rw [sum_mul]; refine sum_congr rfl fun j m => ?_
  --> x : Space;  j : ℕ;  m : j ∈ range nv
  --> ⊢ (tw s (3 + j) • oprim a (3 + j)).f x = vw s j * rexp (-oa (j + 1) * ‖x - Rn (opc (j + 1))‖ ^ 2) * (prim a).f x
  obtain ⟨a, b, c, -⟩ := F_xo j (mem_range.1 m)
  --> a : oa (xo j) = oa (j + 1);  b : opc (xo j) = 0;  c : 0 < xo j
  --> ⊢ (tw s (3 + j) • oprim a✝ (3 + j)).f x = … * (prim a✝).f x
  rw [gprim]; simp [tw, oprim, prim, T3_f, tp, show 3+j-2 = j+1 by omega, ofn_f c.ne', ofn_f j.succ_ne_zero, a, b]; ring
def iv (i : ℕ) := ind (ep (il i)) (ep (ih i))
def bx (s b : ℕ) := T3 fun d => iv (bi s b d)
lemma dist3 (x : Space) (c) : ‖x - Rn c‖^2 = ∑ d : Fin 3, (x d - zc (if d.1 = 2 then c else 0))^2 := by rw [nsq, Fin.sum_univ_three]; /-> ⊢ (x - Rn c).ofLp 0 ^ 2 + (x - Rn c).ofLp 1 ^ 2 + (x - Rn c).ofLp 2 ^ 2 = (x.ofLp 0 - zc (if ↑0 = 2 then c else 0)) ^ 2 + (x.ofLp 1 - zc (if ↑1 = 2 then c else 0)) ^ 2 + (x.ofLp 2 - zc (if ↑2 = 2 then c else 0)) ^ 2 -/ rfl
lemma vlo_le {s n} {x : Space} (h : ∀ i : Fin 3, xl s n i < x i ∧ x i ≤ xh s n i) : vlo s n ≤ vL s x := by
  refine sum_le_sum fun j _ => ?_
  --> j : ℕ;  x✝ : j ∈ range nv
  --> ⊢ min (vw s j * rexp (-oa (j + 1) * ∑ d ∈ range 3, dlo (xl s n d) (xh s n d) (zc (if d = 2 then opc (j + 1) else 0)))) (vw s j * rexp (-oa (j + 1) * ∑ d ∈ range 3, dhi (xl s n d) (xh s n d) (zc (if d = 2 then opc (j + 1) else 0)))) ≤ vw s j * rexp (-oa (j + 1) * ‖x - Rn (opc (j + 1))‖ ^ 2)
  simp only [sum_range, dist3, neg_mul]
  --> ⊢ min (vw s j * rexp (-(oa (j + 1) * ∑ i, dlo (xl s n ↑i) (xh s n ↑i) (zc (if ↑i = 2 then opc (j + 1) else 0))))) (vw s j * rexp (-(oa (j + 1) * ∑ i, dhi (xl s n ↑i) (xh s n ↑i) (zc (if ↑i = 2 then opc (j + 1) else 0))))) ≤ vw s j * rexp (-(oa (j + 1) * ∑ x_1, (x.ofLp x_1 - zc (if ↑x_1 = 2 then opc (j + 1) else 0)) ^ 2))
  have := oa_nn (j+1)
  --> this : 0 ≤ oa (j + 1)
  rcases le_total 0 (vw s j) with p | p
  --> p : 0 ≤ vw s j
  · refine min_le_of_right_le ?_; gcongr 5 with d
    --> d : Fin 3;  a✝ : d ∈ univ
    --> ⊢ (x.ofLp d - zc (if ↑d = 2 then opc (j + 1) else 0)) ^ 2 ≤ dhi (xl s n ↑d) (xh s n ↑d) (zc (if ↑d = 2 then opc (j + 1) else 0))
    obtain ⟨a, b⟩ := h d; /-> a : xl s n ↑d < x.ofLp d;  b : x.ofLp d ≤ xh s n ↑d -/ exact sq_le_sq' (by grind) (by grind)
  --> p : vw s j ≤ 0
  · refine min_le_of_left_le (mul_le_mul_of_nonpos_left ?_ p); gcongr 4 with d
    --> d : Fin 3;  a✝ : d ∈ univ
    --> ⊢ dlo (xl s n ↑d) (xh s n ↑d) (zc (if ↑d = 2 then opc (j + 1) else 0)) ≤ (x.ofLp d - zc (if ↑d = 2 then opc (j + 1) else 0)) ^ 2
    obtain ⟨a, b⟩ := h d; rw [dlo, sq_le_sq]; /-> a : xl s n ↑d < x.ofLp d;  b : x.ofLp d ≤ xh s n ↑d  ⊢ |max 0 (max (xl s n ↑d - …) (zc (if ↑d = 2 then opc (j + 1) else 0) - xh s n ↑d))| ≤ |x.ofLp d - zc (if ↑d = 2 then opc (j + 1) else 0)| -/ grind
lemma ip_le {f g h k : NS Space} (l : ∀ x, f.f x * g.f x ≤ h.f x * k.f x) : ip f g ≤ ip h k := by
  simp only [ip_eq]; /-> ⊢ ∫ (x : Space), f.f x * g.f x ≤ ∫ (x : Space), h.f x * k.f x -/ exact integral_mono (f.n.mul g.n).i (h.n.mul k.n).i l
lemma bw_pos [FF] {s b} (hs : s < 2) (hb : b < nbx s) : 0 < bw s b := by
  obtain ⟨a, h⟩ := F_box s hs b hb
  --> a : 0 < bv s b;  h : ∀ d < 3, 0 < wid (bi s b d) ∧ wid (bi s b d) ^ 2 * bv s b ≤ 9.61 * kz s
  exact div_pos a (mul_pos (mul_pos (h 0 (by simp)).1 (h 1 (by simp)).1) (h 2 (by simp)).1)
lemma crude [FF] {s} (hs : s < 2) {f d} (j : Jet f d) : sone s * ip f f ≤ kz s * ∑ k, ip (d k) (d k) + WI (vL_bd s) f f + ∑ b ∈ range (nbx s), bw s b * ip (bx s b) f^2 := by
  let G := ∑ k, ml (d k) (d k)
  let V : NS Space := .mk _ ((vL_bd s).nice (f.n.mul f.n))
  let F := kz s • G + V - sone s • ml f f
  have k0 := (F_sg s hs).1
  --> k0 : 0 ≤ kz s
  have Ff : ∀ x, F.f x = kz s * G.f x + (vL s x - sone s) * (f.f x * f.f x) := fun x => by simp [F, V]; /-> x : Space  ⊢ kz s * G.f x + vL s x * (f.f x * f.f x) - sone s * (f.f x * f.f x) = kz s * G.f x + (vL s x - sone s) * (f.f x * f.f x) -/ ring
  have F0 : ∀ x, sone s ≤ vL s x → 0 ≤ F.f x := fun x h => by
    --> x : Space;  h : sone s ≤ vL s x  ⊢ 0 ≤ F.f x
    rw [Ff]; /-> ⊢ 0 ≤ kz s * G.f x + (vL s x - sone s) * (f.f x * f.f x) -/ exact add_nonneg (mul_nonneg k0 (by simp only [G, NS.sum_f]; exact sum_nonneg fun _ _ => mul_self_nonneg _)) (mul_nonneg (sub_nonneg.2 h) (mul_self_nonneg _))
  let B := fun n => Bx (fun i => xl s n i) fun i => xh s n i
  let S := fun n => ∑ b ∈ range n, bw s b * ip (bx s b) f^2
  have K : ∀ n < nn s + 1, S (nlo s n) ≤ ip (B n) F + S (nhi s n) := by
    intro n; induction n using Nat.strong_induction_on with | _ n H
    --> n : ℕ;  H : ∀ m < n, m < nn s + 1 → S (nlo s m) ≤ (ip (B m)) F + S (nhi s m)
    --> ⊢ n < nn s + 1 → S (nlo s n) ≤ (ip (B n)) F + S (nhi s n)
    intro l; have T := (F_tree s hs n l).2
    --> l : n < nn s + 1
    split_ifs at T with t1 t2
    --> t1 : nty s n = 3;  T : sone s ≤ vlo s n ∧ nlo s n = nhi s n
    · have : ip (B n) 0 ≤ ip (B n) F := ip_le fun x => by
        --> x : Space  ⊢ (B n).f x * NS.f 0 x ≤ (B n).f x * F.f x
        simp only [B, Bx_f]; split_ifs with h; simpa using F0 x (T.1.trans (vlo_le h)); /-> h : ¬∀ (i : Fin 3), xl s n ↑i < x.ofLp i ∧ x.ofLp i ≤ xh s n ↑i  ⊢ 0 * NS.f 0 x ≤ 0 * F.f x -/ simp
      simpa [T.2] using this
    --> t1 : ¬nty s n = 3;  t2 : nty s n > 3
    --> T : nhi s n = nlo s n + 1 ∧ nlo s n < nbx s ∧ sone s ≤ vlo s n + bv s (nlo s n) ∧ ∀ d < 3, xl s n d = ep (il (bi s (nlo s n) d)) ∧ xh s n d = ep (ih (bi s (nlo s n) d))
    · obtain ⟨a, b, c, e⟩ := T
      --> a : nhi s n = nlo s n + 1;  b : nlo s n < nbx s;  c : sone s ≤ vlo s n + bv s (nlo s n)
      --> e : ∀ d < 3, xl s n d = ep (il (bi s (nlo s n) d)) ∧ xh s n d = ep (ih (bi s (nlo s n) d))
      obtain ⟨p, w⟩ := F_box s hs _ b
      --> p : 0 < bv s (nlo s n)
      --> w : ∀ d < 3, 0 < wid (bi s (nlo s n) d) ∧ wid (bi s (nlo s n) d) ^ 2 * bv s (nlo s n) ≤ 9.61 * kz s
      have E : B n = bx s (nlo s n) := by simp only [B, (e _ (Fin.is_lt _)).1, (e _ (Fin.is_lt _)).2]; /-> ⊢ (Bx (fun i => ep (il (bi s (nlo s n) ↑i))) fun i => ep (ih (bi s (nlo s n) ↑i))) = bx s (nlo s n) -/ rfl
      have x : ip (B n) (kz s • G - bv s (nlo s n) • ml f f) ≤ ip (B n) F := ip_le fun x => by
        --> x : Space  ⊢ (B n).f x * (kz s • G - bv s (nlo s n) • (ml f) f).f x ≤ (B n).f x * F.f x
        simp only [B, Bx_f]; split_ifs with h
        --> h : ∀ (i : Fin 3), xl s n ↑i < x.ofLp i ∧ x.ofLp i ≤ xh s n ↑i
        --> ⊢ 1 * (kz s • G - bv s (nlo s n) • (ml f) f).f x ≤ 1 * F.f x
        · rw [Ff]; simp; /-> ⊢ kz s * G.f x ≤ kz s * G.f x + (vL s x - sone s) * (f.f x * f.f x) + bv s (nlo s n) * (f.f x * f.f x) -/ nlinarith [vlo_le h, mul_self_nonneg (f.f x)]
        --> h : ¬∀ (i : Fin 3), xl s n ↑i < x.ofLp i ∧ x.ofLp i ≤ xh s n ↑i
        --> ⊢ 0 * (kz s • G - bv s (nlo s n) • (ml f) f).f x ≤ 0 * F.f x
        · simp
      have y : ip (bx s (nlo s n)) _ ≤ ip (bx s (nlo s n)) f^2 / (∏ i : Fin 3, wid (bi s (nlo s n) i)) + _ * ip (bx s (nlo s n)) G :=
        _root_.box (C := kz s / bv s (nlo s n)) (fun i => sub_pos.1 (w i i.2).1) (fun i => by rw [← mul_div_assoc, le_div_iff₀ p]; exact (w i i.2).2) j
      --> y : (ip (bx s (nlo s n))) ((ml f) f) ≤ (ip (bx s (nlo s n))) f ^ 2 / ∏ i, wid (bi s (nlo s n) ↑i) + kz s / bv s (nlo s n) * (ip (bx s (nlo s n))) G
      have z := mul_le_mul_of_nonneg_left y p.le
      --> z : bv s (nlo s n) * (ip (bx s (nlo s n))) ((ml f) f) ≤ bv s (nlo s n) * ((ip (bx s (nlo s n))) f ^ 2 / ∏ i, wid (bi s (nlo s n) ↑i) + kz s / bv s (nlo s n) * (ip (bx s (nlo s n))) G)
      rw [mul_add, ← mul_assoc, mul_div_cancel₀ _ p.ne', Fin.prod_univ_three] at z
      --> z : … ≤ bv s (nlo s n) * ((ip (bx s (nlo s n))) f ^ 2 / (wid (bi s (nlo s n) ↑0) * wid (bi s (nlo s n) ↑1) * wid (bi s (nlo s n) ↑2))) + kz s * (ip (bx s (nlo s n))) G
      simp only [map_sub, map_smul, smul_eq_mul, E] at x; simp only [S, a, sum_range_succ, E]; rw [bw]
      --> x : kz s * (ip (bx s (nlo s n))) G - bv s (nlo s n) * (ip (bx s (nlo s n))) ((ml f) f) ≤ (ip (bx s (nlo s n))) F
      --> ⊢ ∑ b ∈ range (nlo s n), bw s b * (ip (bx s b)) f ^ 2 ≤ (ip (bx s (nlo s n))) F + (∑ x ∈ range (nlo s n), bw s x * (ip (bx s x)) f ^ 2 + bv s (nlo s n) / (wid (bi s (nlo s n) 0) * wid (bi s (nlo s n) 1) * wid (bi s (nlo s n) 2)) * (ip (bx s (nlo s n))) f ^ 2)
      simp only [Fin.val_zero, Fin.val_one, Fin.val_two] at z; /-> z : … ≤ bv s (nlo s n) * ((ip (bx s (nlo s n))) f ^ 2 / (wid (bi s (nlo s n) 0) * wid (bi s (nlo s n) 1) * wid (bi s (nlo s n) 2))) + kz s * (ip (bx s (nlo s n))) G -/ linear_combination x + z
    --> t1 : ¬nty s n = 3;  t2 : ¬nty s n > 3
    --> T : nl s n < n ∧ nr s n < n ∧ nlo s (nl s n) = nlo s n ∧ nhi s (nl s n) = nlo s (nr s n) ∧ nhi s (nr s n) = nhi s n ∧ ∀ d < 3, xl s (nl s n) d = xl s n d ∧ xh s (nr s n) d = xh s n d ∧ if d = nty s n then xh s (nl s n) d = xl s (nr s n) d ∧ xl s n d ≤ xh s (nl s n) d ∧ xh s (nl s n) d ≤ xh s n d else xh s (nl s n) d = xh s n d ∧ xl s (nr s n) d = xl s n d
    · obtain ⟨a, b, c, e, g, h⟩ := T
      --> a : nl s n < n;  b : nr s n < n;  c : nlo s (nl s n) = nlo s n;  e : nhi s (nl s n) = nlo s (nr s n)
      --> g : nhi s (nr s n) = nhi s n
      --> h : ∀ d < 3, xl s (nl s n) d = xl s n d ∧ xh s (nr s n) d = xh s n d ∧ if d = nty s n then xh s (nl s n) d = xl s (nr s n) d ∧ xl s n d ≤ xh s (nl s n) d ∧ xh s (nl s n) d ≤ xh s n d else xh s (nl s n) d = xh s n d ∧ xl s (nr s n) d = xl s n d
      have x := H _ a (by omega); have y := H _ b (by omega)
      --> x : S (nlo s (nl s n)) ≤ (ip (B (nl s n))) F + S (nhi s (nl s n))
      --> y : S (nlo s (nr s n)) ≤ (ip (B (nr s n))) F + S (nhi s (nr s n))
      have : B n = B (nl s n) + B (nr s n) := Bx_split ⟨nty s n, by omega⟩ fun i => by simpa only [Fin.ext_iff] using h i i.2
      rw [c, e] at x; rw [g] at y; rw [this, map_add, LinearMap.add_apply]; /-> x : S (nlo s n) ≤ (ip (B (nl s n))) F + S (nlo s (nr s n));  y : S (nlo s (nr s n)) ≤ (ip (B (nr s n))) F + S (nhi s n)  ⊢ S (nlo s n) ≤ (ip (B (nl s n))) F + (ip (B (nr s n))) F + S (nhi s n) -/ linarith
  obtain ⟨a, b, c, e⟩ := F_root s hs
  --> a : nlo s (nn s) = 0;  b : nhi s (nn s) = nbx s
  --> c : ∀ d < 3, xl s (nn s) d ≤ -2003 ∧ 2003 ≤ xh s (nn s) d
  --> e : sone s ≤ ∑ j ∈ range nv, if oa (j + 1) = 0 then vw s j else -|vw s j| * rexp (-oa (j + 1) * ↑(2000 ^ 2))
  have x := K _ (lt_add_one _); rw [a, b] at x
  --> x : S 0 ≤ (ip (B (nn s))) F + S (nbx s)
  have y : ip (B (nn s)) F ≤ WL (.const 1) F := by
    rw [ip_eq]; refine integral_mono ((NS.n _).mul F.n).i (F.n.cm 1).i fun x => ?_
    --> x : Space  ⊢ (B (nn s)).f x * F.f x ≤ (fun x => 1) x * F.f x
    simp only [B, Bx_f]; split_ifs with h; /-> h : ∀ (i : Fin 3), xl s (nn s) ↑i < x.ofLp i ∧ x.ofLp i ≤ xh s (nn s) ↑i  ⊢ 1 * F.f x ≤ 1 * F.f x -/ · rfl
    --> h : ¬∀ (i : Fin 3), xl s (nn s) ↑i < x.ofLp i ∧ x.ofLp i ≤ xh s (nn s) ↑i  ⊢ 0 * F.f x ≤ 1 * F.f x
    rw [zero_mul, one_mul]; refine F0 x (e.trans (sum_le_sum fun j _ => tail_g (oa_nn _) ?_))
    --> j : ℕ;  x✝ : j ∈ range nv  ⊢ ↑(2000 ^ 2) ≤ ‖x - Rn (opc (j + 1))‖ ^ 2
    obtain ⟨i, h⟩ := not_forall.1 h
    --> i : Fin 3;  h : ¬(xl s (nn s) ↑i < x.ofLp i ∧ x.ofLp i ≤ xh s (nn s) ↑i)
    rw [dist3]; refine le_trans ?_ (single_le_sum (fun _ _ => sq_nonneg _) (mem_univ i))
    --> ⊢ ↑(2000 ^ 2) ≤ (x.ofLp i - zc (if ↑i = 2 then opc (j + 1) else 0)) ^ 2
    have z : ∀ c, |zc c| ≤ 3 := fun c => by unfold zc; /-> c : ℕ  ⊢ |if c = 0 then 0 else if c = 1 then -2.507 else 2.507| ≤ 3 -/ split_ifs <;> norm_num [abs_le]
    have z := abs_le.1 (z (if i.1 = 2 then opc (j+1) else 0)); have c := c i i.2
    --> z : -3 ≤ zc (if ↑i = 2 then opc (j + 1) else 0) ∧ zc (if ↑i = 2 then opc (j + 1) else 0) ≤ 3
    --> c : xl s (nn s) ↑i ≤ -2003 ∧ 2003 ≤ xh s (nn s) ↑i
    rw [Nat.cast_pow, sq_le_sq, Nat.abs_cast, le_abs]; push_cast
    --> ⊢ 2000 ≤ x.ofLp i - … ∨ 2000 ≤ -(x.ofLp i - zc (if ↑i = 2 then opc (j + 1) else 0))
    rcases not_and_or.1 h with h | h; right; linarith; left; /-> h : ¬x.ofLp i ≤ xh s (nn s) ↑i  ⊢ 2000 ≤ x.ofLp i - zc (if ↑i = 2 then opc (j + 1) else 0) -/ linarith
  have v : WL (.const 1) V = WI (vL_bd s) f f := by simp [WL, WI_eq, V]
  have i : ∀ f : NS Space, WL (.const 1) (ml f f) = ip f f := fun _ => rfl
  conv_rhs at y => simp only [F, G, map_sub, map_add, map_smul, map_sum, v, i, smul_eq_mul]
  --> y : (ip (B (nn s))) F ≤ kz s * ∑ x, (ip (d x)) (d x) + ((WI ⋯) f) f - sone s * (ip f) f
  simp only [S, sum_range_zero] at x; /-> x : 0 ≤ (ip (B (nn s))) F + ∑ b ∈ range (nbx s), bw s b * (ip (bx s b)) f ^ 2 -/ linarith
def QS (n : ℕ) (w : ℕ → ℝ) : BF (NS Space) := ∑ t ∈ range n, w t • Q3 t
lemma QS_eq (n w f g) : QS n w f g = ∑ t ∈ range n, w t * Q3 t f g := by simp [QS]
lemma QS_comm (n w f g) : QS n w f g = QS n w g f := by simp only [QS_eq, Q3_comm _ f]
def RS (w : ℕ → ℝ) (r : ℝ) := ∑ t ∈ range NB, w t * rw1 t * exp (-re1 t * r^2)
lemma re_nn (t) : 0 ≤ re1 t := by have := ra_pos t; unfold re1; /-> this : 0 < ra t  ⊢ 0 ≤ if t = 0 then 0 else 1 / (4 * ra t) -/ positivity
lemma RS_bd (w) : Bd fun p : Space => RS w (2*π*‖p‖) := .sum _ fun _ => (bd_gauss (re_nn _) (by fun_prop)).cm _
lemma QS_FT (w f) : QS NB w f f = ∫ p, RS w (2*π*‖p‖) * ‖FT f p‖^2 := by
  simp only [QS_eq, RS, sum_mul]
  --> ⊢ ∑ t ∈ range NB, w t * ((Q3 t) f) f = ∫ (p : Space), ∑ i ∈ range NB, w i * rw1 i * rexp (-re1 i * (2 * π * ‖p‖) ^ 2) * ‖FT f p‖ ^ 2
  rw [integral_finset_sum _ fun _ _ => ((bd_gauss (re_nn _) (by fun_prop)).cm _).int (planch f).1]
  --> ⊢ ∑ t ∈ range NB, w t * ((Q3 t) f) f = ∑ i ∈ range NB, ∫ (a : Space), w i * rw1 i * rexp (-re1 i * (2 * π * ‖a‖) ^ 2) * ‖FT f a‖ ^ 2
  refine sum_congr rfl fun t _ => ?_
  --> t : ℕ;  x✝ : t ∈ range NB
  --> ⊢ w t * ((Q3 t) f) f = ∫ (a : Space), w t * rw1 t * rexp (-re1 t * (2 * π * ‖a‖) ^ 2) * ‖FT f a‖ ^ 2
  simp only [mul_assoc (w t), integral_const_mul]; congr 1
  --> ⊢ ((Q3 t) f) f = ∫ (a : Space), rw1 t * rexp (-re1 t * (2 * π * ‖a‖) ^ 2) * ‖FT f a‖ ^ 2
  unfold Q3 rw1 re1; split_ifs; simp [(planch f).2]; /-> h✝ : ¬t = 0  ⊢ ((QB ⋯) f) f = ∫ (a : Space), √(π / ra t) ^ 3 * rexp (-(1 / (4 * ra t)) * (2 * π * ‖a‖) ^ 2) * ‖FT f a‖ ^ 2 -/ exact QB_FT (ra_pos t) f
abbrev VV := NS Space × NS Space
def GG (s : ℕ) : BF VV := (QS NB (rb s)).compl₁₂ (.fst ..) (.fst ..) + (QS NA (rd s) - QS NB (rb s)).compl₁₂ (.snd ..) (.snd ..)
lemma GG_eq (s u v) : GG s u v = QS NB (rb s) u.1 v.1 + (QS NA (rd s) u.2 v.2 - QS NB (rb s) u.2 v.2) := rfl
lemma GG_comm (s u v) : GG s u v = GG s v u := by simp only [GG_eq, QS_comm _ _ u.1, QS_comm _ _ u.2]
lemma GG_le [FF] {s} (hs : s < 2) {f d} (j : Jet f d) (u : VV) : 2 * ip u.1 f ≤ GG s u u + ((0.499987 - kz s) * ∑ k, ip (d k) (d k) + sone s * ip f f) := by
  obtain ⟨-, k, s0, -⟩ := F_sg s hs
  --> k : kz s ≤ 0.4;  s0 : 0 ≤ sone s
  have k : 0 ≤ 0.499987 - kz s := by linarith
  have a := resolv j u.1 (RS_bd (rb s)) k s0 fun p => rad0 (f := fun r => RS (rb s) r * ((0.499987-kz s)*r^2+sone s)) (by unfold RS; fun_prop) (fun r p => by
    --> p✝ : Space;  r : ℝ;  p : 0 < r  ⊢ 1 ≤ RS (rb s) r * ((0.499987 - kz s) * r ^ 2 + sone s)
    obtain ⟨n, l, t, i, g, -, -, m⟩ := radial p
    --> n : ℕ;  l : n < 70002;  t : ℝ;  i : 0 ≤ t ∧ t ≤ 1
    --> g : ∀ (w : ℝ) {a : ℝ}, 0 ≤ a → Mix t (lg w a n) (w * rexp (-a * r ^ 2));  m : Mix t (lu n) (r ^ 2)
    rw [mul_comm]; exact ((m.cm k).add (.c _)).mul (.sum _ fun _ => g _ (re_nn _)) i (F_rb n l s hs)) (by positivity)
  --> a : 2 * (ip u.1) f ≤ (∫ (p : Space), RS (rb s) (2 * π * ‖p‖) * ‖FT u.1 p‖ ^ 2) + ((0.499987 - kz s) * ∑ i, (ip (d i)) (d i) + sone s * (ip f) f)
  have b : 0 ≤ QS NB (fun t => (if t < NA then rd s t else 0) - rb s t) u.2 u.2 := by
    rw [QS_FT]; refine integral_nonneg fun p => mul_nonneg (rad0 (by unfold RS; fun_prop) (fun r p => ?_) (by positivity)) (sq_nonneg _)
    --> p✝ : Space;  r : ℝ;  p : 0 < r  ⊢ 0 ≤ RS (fun t => (if t < NA then rd s t else 0) - rb s t) r
    obtain ⟨n, l, t, i, g, -⟩ := radial p
    --> n : ℕ;  l : n < 70002;  t : ℝ;  i : 0 ≤ t ∧ t ≤ 1
    --> g : ∀ (w : ℝ) {a : ℝ}, 0 ≤ a → Mix t (lg w a n) (w * rexp (-a * r ^ 2))
    exact (Mix.sum _ fun _ => g _ (re_nn _)).le i (F_rd n l s hs)
  have c : QS NB (fun t => (if t < NA then rd s t else 0) - rb s t) u.2 u.2 = QS NA (rd s) u.2 u.2 - QS NB (rb s) u.2 u.2 := by simp [QS_eq, NA, NB, sum_range_succ]; ring
  rw [← QS_FT] at a; rw [GG_eq]; /-> a : 2 * (ip u.1) f ≤ ((QS NB (rb s)) u.1) u.1 + ((0.499987 - kz s) * ∑ i, (ip (d i)) (d i) + sone s * (ip f) f)  ⊢ 2 * (ip u.1) f ≤ ((QS NB (rb s)) u.1) u.1 + (((QS NA (rd s)) u.2) u.2 - ((QS NB (rb s)) u.2) u.2) + … -/ linarith
lemma TB_eq {i} (h : 0 < wid i) (f t o) : TB i f t o = Q1 t (iv i) (ofn f o) := by
  have l := (sub_pos.1 h).le
  --> l : ep (il i) ≤ ep (ih i)
  have a : ∀ n, Q1 t (iv i) (of0 f o n) = an0 t f o n (ep (ih i)) - an0 t f o n (ep (il i)) := fun n => by
    --> n : ℕ  ⊢ ((Q1 t) (iv i)) (of0 f o n) = an0 t f o n (ep (ih i)) - an0 t f o n (ep (il i))
    unfold Q1 an0 of0 iv; split_ifs
    --> h✝ : t = 0
    --> ⊢ (ip (ind (ep (il i)) (ep (ih i)))) (NS.mk (gp (fa f o) (fb f o) (fc f o) n) ⋯) = am (fa f o) (fb f o) (ep (ih i)) (az (fa f o) (fb f o) (fc f o) (ep (ih i))) (rexp (-fa f o * ep (ih i) ^ 2 + fb f o * ep (ih i) + fc f o)) n - am (fa f o) (fb f o) (ep (il i)) (az (fa f o) (fb f o) (fc f o) (ep (il i))) (rexp (-fa f o * ep (il i) ^ 2 + fb f o * ep (il i) + fc f o)) n
    · rw [ip_eq]; /-> ⊢ ∫ (x : ℝ), (ind (ep (il i)) (ep (ih i))).f x * ….f x = … -/ exact ind_ftc l (am_d (fa_pos f o) _ _ _) (gp_c ..)
    --> h✝ : ¬t = 0
    --> ⊢ ((JB ⋯) (ind (ep (il i)) (ep (ih i)))) (NS.mk (gp (fa f o) (fb f o) (fc f o) n) ⋯) = ag (rat t) (fa f o) (fb f o) (fc f o) n (ep (ih i)) - ag (rat t) (fa f o) (fb f o) (fc f o) n (ep (il i))
    have p := fa_pos f o; have q := ra_pos t
    --> p : 0 < fa f o;  q : 0 < ra t
    have r : 0 < fa f o * ra t / (fa f o + ra t) := by positivity
    rw [JB_eq, NS.mk_f, J1_gp p q.le _ _ _ fun _ _ _ => ((NS.n _).mul (gp_n r ..)).i]
    --> ⊢ ∑ k ∈ range (n + 1), √(π / (fa f o + ra t)) * (↑(n.choose k) * (ra t / (fa f o + ra t)) ^ k * mom (fb f o / (2 * (fa f o + ra t))) (1 / (2 * (fa f o + ra t))) (n - k)) * ∫ (x : ℝ), (ind (ep (il i)) (ep (ih i))).f x * gp (fa f o * ra t / (fa f o + ra t)) (fb f o * ra t / (fa f o + ra t)) (fc f o + fb f o ^ 2 / (4 * (fa f o + ra t))) k x = …
    simp only [ind_ftc l (am_d r _ _ _) (gp_c ..), ag, rat, mo_eq, mul_sub, sum_sub_distrib]
  simp only [TB, TE, ofn]; /-> ⊢ ((if o = 0 then ∑ k ∈ range 5, dco f k * an0 t f o (dg f + k - 2) (ep (ih i)) else an0 t f o (dg f) (ep (ih i))) - if o = 0 then ∑ k ∈ range 5, dco f k * an0 t f o (dg f + k - 2) (ep (il i)) else an0 t f o (dg f) (ep (il i))) = ((Q1 t) (iv i)) (if o = 0 then ∑ k ∈ range 5, dco f k • of0 f o (dg f + k - 2) else of0 f o (dg f)) -/ split_ifs <;> simp only [bf_r, a, mul_sub, sum_sub_distrib]
lemma BB_eq {i j} (h : 0 < wid i) (k : 0 < wid j) (t) : BB i j t = Q1 t (iv i) (iv j) := by
  simp only [BB, Q1, iv]; split_ifs
  --> h✝ : t = 0
  --> ⊢ max (min (ep (ih i)) (ep (ih j)) - max (ep (il i)) (ep (il j))) 0 = (ip (ind (ep (il i)) (ep (ih i)))) (ind (ep (il j)) (ep (ih j)))
  · simp only [ip_eq, ind, NS.mk_f, ← Set.inter_indicator_mul, Set.Ioc_inter_Ioc]; /-> ⊢ … = ∫ (x : ℝ), (Set.Ioc (max (ep (il i)) (ep (il j))) (min (ep (ih i)) (ep (ih j)))).indicator (fun j => 1 j * 1 j) x -/ simp [integral_indicator]
  --> h✝ : ¬t = 0
  --> ⊢ bb (ra t) (ep (ih i) - ep (il j)) - bb (ra t) (ep (ih i) - ep (ih j)) - (bb (ra t) (ep (il i) - ep (il j)) - bb (ra t) (ep (il i) - ep (ih j))) = ((JB ⋯) (ind (ep (il i)) (ep (ih i)))) (ind (ep (il j)) (ep (ih j)))
  have p := ra_pos t
  --> p : 0 < ra t
  have d := az_d p 0 0
  --> d : ∀ (x : ℝ), HasDerivAt (az (ra t) 0 0) (gp (ra t) 0 0 0 x) x
  have c : Continuous (az (ra t) 0 0) := continuous_iff_continuousAt.2 fun x => (d x).continuousAt
  have b : ∀ x, HasDerivAt (bb (ra t)) (az (ra t) 0 0 x) x := fun x =>
    (((hasDerivAt_id' x).fun_mul (d x)).fun_add (((hasDerivAt_pow 2 x).const_mul (-ra t)).exp.div_const (2*ra t))).congr_deriv (by simp [gp]; field_simp; /-> x : ℝ  ⊢ az (ra t) 0 0 x + x * rexp (-(x ^ 2 * ra t)) + -(x * rexp (-(x ^ 2 * ra t))) = az (ra t) 0 0 x -/ ring)
  have e := fun x => ind_ftc (sub_pos.1 k).le (f := fun y => exp (-ra t*(x-y)^2)) (fun y => ((d _).comp_const_sub x y).fun_neg.congr_deriv (by simp [gp])) (by fun_prop)
  --> e : ∀ (x : ℝ), ∫ (x_1 : ℝ), (ind (ep (il j)) (ep (ih j))).f x_1 * rexp (-ra t * (x - x_1) ^ 2) = -az (ra t) 0 0 (x - ep (ih j)) - -az (ra t) 0 0 (x - ep (il j))
  simp only [JB_eq, J1, e, neg_sub_neg]
  --> ⊢ … = ∫ (x : ℝ), (ind (ep (il i)) (ep (ih i))).f x * (az (ra t) 0 0 (x - ep (il j)) - az (ra t) 0 0 (x - ep (ih j)))
  rw [ind_ftc (sub_pos.1 h).le (fun x => ((b _).comp_sub_const x _).fun_sub ((b _).comp_sub_const x _)) (by fun_prop)]
def kf (a : ℕ) := CF (ks a) (kco a)
def yf (s y : ℕ) := CF (ys s y) (dY s y)
def ay (s y : ℕ) := ∑ i ∈ range (cn (ys s y)), dY s y i • AP s (cp (ys s y) i)
def rf (s y : ℕ) := ay s y + ∑ p ∈ range MoL, Zy s y p • kf p
def dia : NS Space →ₗ[ℝ] VV := .prod .id .id
def XF (s x : ℕ) : VV := if x < nk then dia (kf x) else (bx s (x-nk), 0)
lemma GG_dd (s f g) : GG s (dia f) (dia g) = QS NA (rd s) f g := by simp [GG_eq, dia]
lemma GG_b (s f v) : GG s (f,0) v = QS NB (rb s) f v.1 := by simp [GG_eq]
lemma Sy_eq (s y k) : Sy s y k = ip (kf k) (yf s y) := by simp only [Sy, Sk, Sp_eq, cf_r, cf_l]; /-> ⊢ (ip (CF (ys s y) (dY s y))) (CF (ks k) (kco k)) = (ip (kf k)) (yf s y) -/ exact ip_comm _ _
lemma grp [FF] (s) (X Y Z : ℕ → ℝ) : ∑ j ∈ range nG, X (ox j 0) * Y (ox j 1) * ∑ i ∈ range (gn j), tw s (gst j + i) * Z (tp (gst j + i) 2) = ∑ j ∈ range nJ, tw s j * (X (tp j 0) * Y (tp j 1) * Z (tp j 2)) := by
  have : ∀ (f : ℕ → ℝ) n, ∑ j ∈ range (gst n), f j = ∑ j ∈ range n, ∑ i ∈ range (gn j), f (gst j + i) := fun f n => by
    --> f : ℕ → ℝ;  n : ℕ  ⊢ ∑ j ∈ range (gst n), f j = ∑ j ∈ range n, ∑ i ∈ range (gn j), f (gst j + i)
    induction n with
    --> ⊢ ∑ j ∈ range (gst 0), f j = ∑ j ∈ range 0, ∑ i ∈ range (gn j), f (gst j + i)
    | zero => simp [gst]
    --> h : ∑ j ∈ range (gst n), f j = ∑ j ∈ range n, ∑ i ∈ range (gn j), f (gst j + i)
    --> ⊢ ∑ j ∈ range (gst (n + 1)), f j = ∑ j ∈ range (n + 1), ∑ i ∈ range (gn j), f (gst j + i)
    | succ n h => rw [show gst (n+1) = gst n + gn n from sum_range_succ _ _, sum_range_add, sum_range_succ, h]
  rw [← F_grp.1, this]; refine sum_congr rfl fun j m => ?_; rw [mul_sum]; refine sum_congr rfl fun i n => ?_
  --> j : ℕ;  m : j ∈ range nG;  i : ℕ;  n : i ∈ range (gn j)
  --> ⊢ X (ox j 0) * Y (ox j 1) * (tw s (gst j + i) * Z (tp (gst j + i) 2)) = tw s (gst j + i) * (X (tp (gst j + i) 0) * Y (tp (gst j + i) 1) * Z (tp (gst j + i) 2))
  obtain ⟨a, b⟩ := F_grp.2 j (mem_range.1 m) i (mem_range.1 n); rw [a, b]; /-> a : tp (gst j + i) 0 = ox j 0;  b : tp (gst j + i) 1 = ox j 1  ⊢ … = tw s (gst j + i) * (X (ox j 0) * Y (ox j 1) * Z (tp (gst j + i) 2)) -/ ring
lemma Xb_eq [FF] (s u v w f g h) : Xb s u v w f g h = ∑ t ∈ range NB, rb s t * ∑ j ∈ range nJ, tw s j * (TB u f t (tp j 0) * TB v g t (tp j 1) * TB w h t (tp j 2)) := by
  unfold Xb; congr! 2 with t; /-> t : ℕ;  a✝ : t ∈ range NB  ⊢ ∑ j ∈ range nG, TD 0 u f t j * TD 1 v g t j * TC s w h t j = … -/ exact grp s (TB u f t) (TB v g t) (TB w h t)
lemma grp2 [FF] (s t f g) (X Y : ℕ → ℕ → ℝ) : ∑ j ∈ range nG, ∑ k ∈ range nG, X (ox j 0) (ox k 0) * Y (ox j 1) (ox k 1) * tz0 s t f j g k
    = ∑ j ∈ range nJ, tw s j * ∑ k ∈ range nJ, tw s k * (X (tp j 0) (tp k 0) * Y (tp j 1) (tp k 1) * tq t f (tp j 2) g (tp k 2)) := by
  simp only [← fun a b c => grp s (X a) (Y b) (tq t f c g), mul_sum (range nG)]
  --> ⊢ … = ∑ x ∈ range nJ, ∑ i ∈ range nG, tw s x * (X (tp x 0) (ox i 0) * Y (tp x 1) (ox i 1) * ∑ i_1 ∈ range (gn i), tw s (gst i + i_1) * tq t f (tp x 2) g (tp (gst i + i_1) 2))
  rw [sum_comm, sum_comm (s := range nJ)]; refine sum_congr rfl fun k _ => ?_
  --> k : ℕ;  x✝ : k ∈ range nG
  --> ⊢ ∑ x ∈ range nG, X (ox x 0) (ox k 0) * Y (ox x 1) (ox k 1) * tz0 s t f x g k = ∑ x ∈ range nJ, tw s x * (X (tp x 0) (ox k 0) * Y (tp x 1) (ox k 1) * ∑ i ∈ range (gn k), tw s (gst k + i) * tq t f (tp x 2) g (tp (gst k + i) 2))
  exact grp s (X · (ox k 0)) (Y · (ox k 1)) fun o => ∑ l ∈ range (gn k), tw s (gst k + l) * tq t f o g (tp (gst k + l) 2)
lemma Grr0 [FF] (s a b) : Ga0 s a b = QS NA (rd s) (AP s a) (AP s b) := by
  have q : ∀ t f o g p, tq t f o g p = Q1 t (ofn f o) (ofn g p) := by
    intro t f o g p; simp only [tq, qo, TQ, qq_eq]; have := Q1_comm t (ofn f o) (ofn g p); grind
  have z : ∀ {f g d}, zq f g d = 0 → ∀ t ∈ range NA, ∀ j ∈ range nJ, ∀ k ∈ range nJ, tq t f (tp j d) g (tp k d) = 0 := fun h => by
    --> h : zq f✝ g✝ d✝ = 0
    --> ⊢ ∀ t ∈ range NA, ∀ j ∈ range nJ, ∀ k ∈ range nJ, tq t f✝ (tp j d✝) g✝ (tp k d✝) = 0
    unfold zq at h; split_ifs at h
    --> h✝ : (dg f✝ + dg g✝) % 2 = 1 ∧ shc (sh f✝) + shc (sh g✝) = 0
    --> h : ∑ t ∈ range NA, ∑ j ∈ range nJ, ∑ k ∈ range nJ, |tq t f✝ (tp j d✝) g✝ (tp k d✝)| = 0
    · simpa (disch := intros; positivity) only [sum_eq_zero_iff_of_nonneg, abs_eq_zero] using h
    --> h✝ : ¬((dg f✝ + dg g✝) % 2 = 1 ∧ shc (sh f✝) + shc (sh g✝) = 0);  h : 1 = 0
    · simp at h
  have Z : ∀ t f j g k, tz s t f j g k = tz0 s t f j g k := fun t f j g k => by
    --> t f j g k : ℕ  ⊢ tz s t f j g k = tz0 s t f j g k
    have : tz0 s t g k f j = tz0 s t f j g k := by simp only [tz0, q, mul_sum]; rw [sum_comm]; congr! 2; rw [Q1_comm]; /-> a✝¹ : x✝¹ ∈ range (gn j);  a✝ : x✝ ∈ range (gn k)  ⊢ tw s (gst k + x✝) * (tw s (gst j + x✝¹) * ((Q1 t) (ofn f (tp (gst j + x✝¹) 2))) (ofn g (tp (gst k + x✝) 2))) = tw s (gst j + x✝¹) * (tw s (gst k + x✝) * ((Q1 t) (ofn f (tp (gst j + x✝¹) 2))) (ofn g (tp (gst k + x✝) 2))) -/ ring
    clear q z; simp only [tz, qo, TZ]; /-> ⊢ (if (if qa (qid f g) = f ∧ qb (qid f g) = g then 1 else if qa (qid f g) = g ∧ qb (qid f g) = f then 2 else 0) = 1 then tz0 s t (qa (qid f g)) j (qb (qid f g)) k else if (if qa (qid f g) = f ∧ qb (qid f g) = g then 1 else if qa (qid f g) = g ∧ qb (qid f g) = f then 2 else 0) = 2 then tz0 s t (qa (qid f g)) k (qb (qid f g)) j else tz0 s t f j g k) = tz0 s t f j g k -/ grind
  have G := fun t => grp2 s t (fx a 2) (fx b 2) (fun o p => tq t (fx a 0) o (fx b 0) p) (fun o p => tq t (fx a 1) o (fx b 1) p)
  --> G : ∀ (t : ℕ), ∑ j ∈ range nG, ∑ k ∈ range nG, tq t (fx a 0) (ox j 0) (fx b 0) (ox k 0) * tq t (fx a 1) (ox j 1) (fx b 1) (ox k 1) * tz0 s t (fx a 2) j (fx b 2) k = ∑ j ∈ range nJ, tw s j * ∑ k ∈ range nJ, tw s k * (tq t (fx a 0) (tp j 0) (fx b 0) (tp k 0) * tq t (fx a 1) (tp j 1) (fx b 1) (tp k 1) * tq t (fx a 2) (tp j 2) (fx b 2) (tp k 2))
  simp only [Ga0, Z, G]
  --> ⊢ (if zq (fx a 0) (fx b 0) 0 = 0 ∨ zq (fx a 1) (fx b 1) 1 = 0 then 0 else ∑ x ∈ range NA, rd s x * ∑ j ∈ range nJ, tw s j * ∑ k ∈ range nJ, tw s k * (tq x (fx a 0) (tp j 0) (fx b 0) (tp k 0) * tq x (fx a 1) (tp j 1) (fx b 1) (tp k 1) * tq x (fx a 2) (tp j 2) (fx b 2) (tp k 2))) = ((QS NA (rd s)) (AP s a)) (AP s b)
  rw [ite_eq_right_iff.2, QS_eq]
  --> ⊢ … = ∑ t ∈ range NA, rd s t * ((Q3 t) (AP s a)) (AP s b)
  · simp only [AP, bf_l]; /-> ⊢ … = ∑ x ∈ range NA, rd s x * ∑ i ∈ range nJ, tw s i * ((Q3 x) (oprim a i)) (∑ j ∈ range nJ, tw s j • oprim b j) -/ simp only [bf_r, oprim, Q3_T, q]
  --> ⊢ zq (fx a 0) (fx b 0) 0 = 0 ∨ zq (fx a 1) (fx b 1) 1 = 0 → 0 = ∑ x ∈ range NA, rd s x * ∑ j ∈ range nJ, tw s j * ∑ k ∈ range nJ, tw s k * (tq x (fx a 0) (tp j 0) (fx b 0) (tp k 0) * tq x (fx a 1) (tp j 1) (fx b 1) (tp k 1) * tq x (fx a 2) (tp j 2) (fx b 2) (tp k 2))
  · rintro (h | h) <;> simp +contextual only [sum_congr rfl, z h, zero_mul, sum_const_zero, mul_zero]
lemma Frob_eq : Frob = ∑ s ∈ range 2, ∑ x ∈ range (ny s), ∑ y ∈ range (ny s), (Grr s x y - de x y)^2 := by rfl
lemma psd_solve {n} {A : ℕ → ℕ → ℝ} {e : ℝ} (h : psd n fun i j => A i j - e * de i j) (p : 0 < e) (b : ℕ → ℝ) : ∃ x : ℕ → ℝ, ∀ i < n, ∑ j ∈ range n, x j * A i j = b i := by
  let M : Matrix (Fin n) (Fin n) ℝ := .of fun i j => A i j
  have X : ∀ v : Fin n → ℝ, ∃ x : ℕ → ℝ, v = fun i : Fin n => x i := fun v => ⟨fun i => if h : i < n then v ⟨i,h⟩ else 0, by simp⟩
  have : Function.Injective M.mulVecLin := (injective_iff_map_eq_zero _).2 fun v z => by
    --> v : Fin n → ℝ;  z : M.mulVecLin v = 0  ⊢ v = 0
    obtain ⟨x, rfl⟩ := X v
    --> x : ℕ → ℝ;  z : (M.mulVecLin fun i => x ↑i) = 0  ⊢ (fun i => x ↑i) = 0
    have z : ∀ i : Fin n, ∑ j : Fin n, A i j * x j = 0 := congrFun z
    have := h x
    simp only [mul_sub, sub_mul, sum_sub_distrib, mul_left_comm _ e, mul_assoc e, ← mul_sum, qf_de] at this
    simp only [sum_range, mul_assoc, ← mul_sum, z, mul_zero, sum_const_zero] at this
    --> this : 0 ≤ 0 - e * ∑ i, x ↑i ^ 2
    have : ∑ i : Fin n, x i^2 = 0 := le_antisymm (by nlinarith) (by positivity)
    ext i; /-> i : Fin n  ⊢ x ↑i = 0 i -/ simpa using (sum_eq_zero_iff_of_nonneg fun _ _ => sq_nonneg _).1 this i (mem_univ _)
  obtain ⟨v, e⟩ := LinearMap.surjective_of_injective this fun i => b i
  --> h : psd n fun i j => A i j - e✝ * de i j;  p : 0 < e✝;  v : Fin n → ℝ
  --> e : M.mulVecLin v = fun i => b ↑i
  obtain ⟨x, rfl⟩ := X v
  --> x : ℕ → ℝ;  e : (M.mulVecLin fun i => x ↑i) = fun i => b ↑i
  exact ⟨x, fun i l => by simp only [sum_range, mul_comm (x _)]; /-> i : ℕ;  l : i < n  ⊢ ∑ i_1, A i ↑i_1 * x ↑i_1 = b i -/ exact congrFun e ⟨i,l⟩⟩
def qf (n : ℕ) (A : ℕ → ℕ → ℝ) (x : ℕ → ℝ) := ∑ i ∈ range n, ∑ j ∈ range n, x i * A i j * x j
lemma qf_add (n) (A B : ℕ → ℕ → ℝ) (x) : qf n (fun i j => A i j + B i j) x = qf n A x + qf n B x := by simp only [qf, mul_add, add_mul, sum_add_distrib]
lemma qf_sub (n) (A B : ℕ → ℕ → ℝ) (x) : qf n (fun i j => A i j - B i j) x = qf n A x - qf n B x := by simp only [qf, mul_sub, sub_mul, sum_sub_distrib]
lemma qf_sum (n) (s : Finset ℕ) (A : ℕ → ℕ → ℕ → ℝ) (x) : qf n (fun i j => ∑ a ∈ s, A i j a) x = ∑ a ∈ s, qf n (fun i j => A i j a) x := by
  simp only [qf, mul_sum, sum_mul]; rw [sum_comm (s := s)]; /-> ⊢ ∑ x_1 ∈ range n, ∑ x_2 ∈ range n, ∑ i ∈ s, x x_1 * A x_1 x_2 i * x x_2 = ∑ y ∈ range n, ∑ x_1 ∈ s, ∑ x_2 ∈ range n, x y * A y x_2 x_1 * x x_2 -/ exact sum_congr rfl fun _ _ => sum_comm
lemma qf_cm (n) (c : ℝ) (A : ℕ → ℕ → ℝ) (x) : qf n (fun i j => c * A i j) x = c * qf n A x := by simp only [qf, mul_sum]; congr! 2; ring
lemma qf_r1 (n) (u v x : ℕ → ℝ) : qf n (fun i j => u i * v j) x = (∑ i ∈ range n, x i * u i) * ∑ i ∈ range n, x i * v i := by simp only [qf, sum_mul_sum]; congr! 2; ring
lemma qf_bl (n m) (A B : ℕ → ℕ → ℝ) (x y : ℕ → ℝ) : qf (n+m) (fun i j => if i < n then (if j < n then A i j else 0) else if j < n then 0 else B (i-n) (j-n)) (fun i => if i < n then x i else y (i-n)) = qf n A x + qf m B y := by
  simp only [qf, sum_range_add]; simp [sum_range]
lemma Dk_s (s a b) : Dk s a b = Dk s b a := by simp only [Dk, max_comm, min_comm]
section
variable [FF] {s : ℕ} (hs : s < 2)
lemma M_le : MoL ≤ nk := by have := F_ks.1; /-> this : nk = MoL + tof 3 -/ omega
lemma ay_eq (s y) {f d} (j : Jet f d) : ip (ay s y) f = 0.499987 * ∑ k, ip (dCF (ys s y) (dY s y) k) (d k) + WI (vL_bd s) (yf s y) f := by
  simp only [ay, yf, CF, dCF, bf_l, AP_eq _ _ j, Fin.sum_univ_three, mul_sum, ← sum_add_distrib]; congr! 1; ring
include hs
lemma X_eq {x} (l : x < nk + nbx s) : (∀ k, Xk s x k = GG s (XF s x) (dia (kf k))) ∧ (∀ y, Xy s x y = GG s (XF s x) (dia (ay s y))) := by
  have : ∀ a, Xp s x a = GG s (XF s x) (dia (prim a)) ∧ Xa s x a = GG s (XF s x) (dia (AP s a)) := fun a => by
    --> a : ℕ  ⊢ Xp s x a = ((GG s) (XF s x)) (dia (prim a)) ∧ Xa s x a = ((GG s) (XF s x)) (dia (AP s a))
    unfold Xp Xa XF; split_ifs with h
    --> h : x < nk
    --> ⊢ ∑ i ∈ range (cn (ks x)), kco x i * Gpp s a (cp (ks x) i) = ((GG s) (dia (kf x))) (dia (prim a)) ∧ ∑ i ∈ range (cn (ks x)), kco x i * Gap s a (cp (ks x) i) = ((GG s) (dia (kf x))) (dia (AP s a))
    · simp only [GG_dd, QS_comm _ _ (kf x)]; simp only [kf, ← cf_r]; simp only [QS_eq]; /-> ⊢ … = ∑ x_1 ∈ range (cn (ks x)), kco x x_1 * ∑ t ∈ range NA, rd s t * ((Q3 t) (prim a)) (prim (cp (ks x) x_1)) ∧ … = ∑ x_1 ∈ range (cn (ks x)), kco x x_1 * ∑ t ∈ range NA, rd s t * ((Q3 t) (AP s a)) (prim (cp (ks x) x_1)) -/ simp only [AP, bf_l, prim, oprim, Q3_T, Gpp, Gap, TK, qq_eq, and_self]
    --> h : ¬x < nk
    --> ⊢ ∑ t ∈ range NB, rb s t * (TB (bi s (x - nk) 0) (fx a 0) t 1 * TB (bi s (x - nk) 1) (fx a 1) t 1 * TB (bi s (x - nk) 2) (fx a 2) t 1) = ((GG s) (bx s (x - nk), 0)) (dia (prim a)) ∧ Xb s (bi s (x - nk) 0) (bi s (x - nk) 1) (bi s (x - nk) 2) (fx a 0) (fx a 1) (fx a 2) = ((GG s) (bx s (x - nk), 0)) (dia (AP s a))
    · have w := fun d h => TB_eq ((F_box s hs (x-nk) (by omega)).2 d h).1
      --> w : ∀ d < 3, ∀ (f t o : ℕ), TB (bi s (x - nk) d) f t o = ((Q1 t) (iv (bi s (x - nk) d))) (ofn f o)
      simp only [Xb_eq, GG_b, show ∀ f, (dia f).1 = f from fun _ => rfl, QS_eq]; /-> ⊢ … = ∑ t ∈ range NB, rb s t * ((Q3 t) (bx s (x - nk))) (prim a) ∧ ∑ t ∈ range NB, rb s t * ∑ j ∈ range nJ, tw s j * (TB (bi s (x - nk) 0) (fx a 0) t (tp j 0) * TB (bi s (x - nk) 1) (fx a 1) t (tp j 1) * TB (bi s (x - nk) 2) (fx a 2) t (tp j 2)) = ∑ t ∈ range NB, rb s t * ((Q3 t) (bx s (x - nk))) (AP s a) -/ simp only [AP, bf_r, prim, oprim, bx, Q3_T, w 0 (by simp), w 1 (by simp), w 2 (by simp), and_self]
  simp [Xk, Xy, this, kf, CF, ay]
lemma Xr_eq {x} (l : x < nk + nbx s) (y) : Xr s x y = GG s (XF s x) (dia (rf s y)) := by simp [Xr, X_eq hs l, rf]
lemma Grr_eq (x y) : Grr s x y = GG s (dia (rf s x)) (dia (rf s y)) := by
  have a : ∀ a b, Ga1 s (max a b) (min a b) = QS NA (rd s) (AP s a) (AP s b) := fun a b => by
    --> a b : ℕ  ⊢ Ga1 s (max a b) (min a b) = ((QS NA (rd s)) (AP s a)) (AP s b)
    rcases le_total a b with h | h <;> simp [Ga1, h, Grr0]; /-> h : a ≤ b  ⊢ ((QS NA (rd s)) (AP s b)) (AP s a) = ((QS NA (rd s)) (AP s a)) (AP s b) -/ exact QS_comm ..
  have m := M_le
  --> m : MoL ≤ nk
  rw [GG_dd, rf, map_add, LinearMap.add_apply, bf_l, Grr]; congr 1
  --> ⊢ ∑ i ∈ range (cn (ys s x)), dY s x i * Ga2 s y (cp (ys s x) i) + ∑ p ∈ range MoL, Zy s y p * Xm s p x = ((QS NA (rd s)) (ay s x)) (rf s y)
  · rw [rf, map_add, bf_r]; congr 1
    --> ⊢ ∑ i ∈ range (cn (ys s x)), dY s x i * Ga2 s y (cp (ys s x) i) = ((QS NA (rd s)) (ay s x)) (ay s y)
    · simp only [Ga2, a, ← bf_r, ← bf_l]; /-> ⊢ ((QS NA (rd s)) (∑ i ∈ range (cn (ys s x)), dY s x i • AP s (cp (ys s x) i))) (∑ i ∈ range (cn (ys s y)), dY s y i • AP s (cp (ys s y) i)) = ((QS NA (rd s)) (ay s x)) (ay s y) -/ rfl
    --> ⊢ ∑ p ∈ range MoL, Zy s y p * Xm s p x = ∑ i ∈ range MoL, Zy s y i * ((QS NA (rd s)) (ay s x)) (kf i)
    · refine sum_congr rfl fun p h => ?_; rw [mem_range] at h; /-> p : ℕ;  h : p < MoL  ⊢ Zy s y p * Xm s p x = Zy s y p * ((QS NA (rd s)) (ay s x)) (kf p) -/ rw [Xm, (X_eq hs (by omega)).2, XF, if_pos (by omega), GG_dd, QS_comm]
  --> ⊢ ∑ p ∈ range MoL, Zy s x p * Xr s p y = ∑ i ∈ range MoL, Zy s x i * ((QS NA (rd s)) (kf i)) (rf s y)
  · refine sum_congr rfl fun p h => ?_; rw [mem_range] at h; /-> p : ℕ;  h : p < MoL  ⊢ Zy s x p * Xr s p y = Zy s x p * ((QS NA (rd s)) (kf p)) (rf s y) -/ rw [Xr_eq hs (by omega), XF, if_pos (by omega), GG_dd]
lemma Grr_le (y : ℕ → ℝ) : qf (ny s) (Grr s) y ≤ (1+5e-7) * ∑ i ∈ range (ny s), y i^2 := by
  have f := F_frob; rw [Frob_eq] at f
  --> f : ∑ s ∈ range 2, ∑ x ∈ range (ny s), ∑ y ∈ range (ny s), (Grr s x y - de x y) ^ 2 ≤ 5e-7 ^ 2
  have f := (single_le_sum (fun _ _ => by positivity) (mem_range.2 hs)).trans f
  --> f : ∑ x ∈ range (ny s), ∑ y ∈ range (ny s), (Grr s x y - de x y) ^ 2 ≤ 5e-7 ^ 2
  have c := sum_mul_sq_le_sq_mul_sq (range (ny s) ×ˢ range (ny s)) (fun p => Grr s p.1 p.2 - de p.1 p.2) fun p => y p.1 * y p.2
  --> c : (∑ i ∈ range (ny s) ×ˢ range (ny s), (Grr s i.1 i.2 - de i.1 i.2) * (y i.1 * y i.2)) ^ 2 ≤ (∑ i ∈ range (ny s) ×ˢ range (ny s), (Grr s i.1 i.2 - de i.1 i.2) ^ 2) * ∑ i ∈ range (ny s) ×ˢ range (ny s), (y i.1 * y i.2) ^ 2
  simp only [sum_product, mul_pow, ← sum_mul_sum] at c
  --> c : (∑ x ∈ range (ny s), ∑ x_1 ∈ range (ny s), (Grr s x x_1 - de x x_1) * (y x * y x_1)) ^ 2 ≤ (∑ x ∈ range (ny s), ∑ x_1 ∈ range (ny s), (Grr s x x_1 - de x x_1) ^ 2) * ((∑ i ∈ range (ny s), y i ^ 2) * ∑ i ∈ range (ny s), y i ^ 2)
  have : qf (ny s) (fun i j => Grr s i j - de i j) y ≤ 5e-7 * ∑ i ∈ range (ny s), y i^2 := by
    refine le_of_sq_le_sq (le_trans (le_of_eq ?_) (c.trans ((mul_le_mul_of_nonneg_right f (mul_self_nonneg _)).trans_eq (by ring)))) (by positivity)
    --> ⊢ … ^ 2 = (∑ x ∈ range (ny s), ∑ x_1 ∈ range (ny s), (Grr s x x_1 - de x x_1) * (y x * y x_1)) ^ 2
    unfold qf; congr! 3; /-> a✝¹ : x✝¹ ∈ range (ny s);  a✝ : x✝ ∈ range (ny s)  ⊢ y x✝¹ * (fun i j => Grr s i j - de i j) x✝¹ x✝ * y x✝ = (Grr s x✝¹ x✝ - de x✝¹ x✝) * (y x✝¹ * y x✝) -/ ring
  rw [qf_sub, show qf _ de y = _ from qf_de ..] at this; /-> this : qf (ny s) (Grr s) y - ∑ i ∈ range (ny s), y i ^ 2 ≤ 5e-7 * ∑ i ∈ range (ny s), y i ^ 2 -/ linarith
lemma chi_le {f d} (j : Jet f d) (o : ∀ y < ny s, ip (rf s y) f = 0) (z : ℕ → ℝ) (hz : ∀ a < nk, ∑ b ∈ range nk, z b * Dk s a b = ip (kf a) f) :
    qf nk (Dk s) z ≤ 0.499987 * ∑ k, ip (d k) (d k) + WI (vL_bd s) f f := by
  let w := fun i => if i < nk then z i else bw s (i-nk) * ip (bx s (i-nk)) f
  obtain ⟨u, hu⟩ : ∃ u, ∑ i ∈ range (nk+nbx s), w i • XF s i = u := ⟨_, rfl⟩
  obtain ⟨r, hr⟩ : ∃ r : ℕ → ℕ → ℝ, ∀ i y, r i y = if i+1 ≤ nk ∨ y < 400 then 0 else Xr s i y := ⟨_, fun _ _ => rfl⟩
  have cut : ∀ i j, ∑ y ∈ range (if i+1 ≤ nk ∨ j+1 ≤ nk then ny s else min 400 (ny s)), Xr s i y * Xr s j y = ∑ y ∈ range (ny s), Xr s i y * Xr s j y - ∑ y ∈ range (ny s), r i y * r j y := fun i j => by
    --> i j : ℕ
    --> ⊢ ∑ y ∈ range (if i + 1 ≤ nk ∨ j + 1 ≤ nk then ny s else min 400 (ny s)), Xr s i y * Xr s j y = ∑ y ∈ range (ny s), Xr s i y * Xr s j y - ∑ y ∈ range (ny s), r i y * r j y
    rw [← sum_sub_distrib]; refine sum_subset_zero_on_sdiff (range_mono (by split_ifs <;> omega)) (fun y m => ?_) fun y m => ?_
    --> y : ℕ;  m : y ∈ range (ny s) \ range (if i + 1 ≤ nk ∨ j + 1 ≤ nk then ny s else min 400 (ny s))
    --> ⊢ Xr s i y * Xr s j y - r i y * r j y = 0
    all_goals simp only [Finset.mem_sdiff, mem_range] at m; simp only [hr]; clear * - m; split_ifs at m ⊢ <;> first | omega | simp
  have P : 0 ≤ qf _ _ w := psd_tri (F_big s hs) (Y := fun i j => DD s i j - GG s (XF s i) (XF s j) + 0.9999995 * (∑ y ∈ range (ny s), GG s (XF s i) (dia (rf s y)) * GG s (XF s j) (dia (rf s y)) - ∑ y ∈ range (ny s), r i y * r j y))
    (fun i j => by rw [GG_comm s (XF s i)]; congr 2; unfold DD; rw [Dk_s]; clear * -; grind; simp only [mul_comm]) (fun i a j b => by
      --> i : ℕ;  a : i < nk + nbx s;  j : ℕ;  b : j ≤ i
      --> ⊢ DD s i j - XX1 s i j + 0.9999995 * ∑ y ∈ range (if i + 1 ≤ nk ∨ j + 1 ≤ nk then ny s else min 400 (ny s)), Xr s i y * Xr s j y = DD s i j - ((GG s) (XF s i)) (XF s j) + 0.9999995 * (∑ y ∈ range (ny s), ((GG s) (XF s i)) (dia (rf s y)) * ((GG s) (XF s j)) (dia (rf s y)) - ∑ y ∈ range (ny s), r i y * r j y)
      rw [cut]; simp only [Xr_eq hs a, Xr_eq hs (b.trans_lt a)]; congr 2; unfold XX1; split_ifs with h
      --> h : j < nk  ⊢ Xk s i j = ((GG s) (XF s i)) (XF s j)
      · rw [(X_eq hs a).1]; /-> ⊢ ((GG s) (XF s i)) (dia (kf j)) = ((GG s) (XF s i)) (XF s j) -/ simp only [XF, h, if_true]
      --> h : ¬j < nk
      --> ⊢ ∑ t ∈ range NB, rb s t * (BB (bi s (i - nk) 0) (bi s (j - nk) 0) t * BB (bi s (i - nk) 1) (bi s (j - nk) 1) t * BB (bi s (i - nk) 2) (bi s (j - nk) 2) t) = ((GG s) (XF s i)) (XF s j)
      · have w := fun d h => BB_eq ((F_box s hs (i-nk) (by omega)).2 d h).1 ((F_box s hs (j-nk) (by omega)).2 d h).1
        --> hu : ∑ i ∈ range (nk + nbx s), w✝ i • XF s i = u
        --> w : ∀ d < 3, ∀ (t : ℕ), BB (bi s (i - nk) d) (bi s (j - nk) d) t = ((Q1 t) (iv (bi s (i - nk) d))) (iv (bi s (j - nk) d))
        simp only [XF, h, show ¬ i < nk by omega, if_false, GG_b, QS_eq, bx, Q3_T, w 0 (by simp), w 1 (by simp), w 2 (by simp)]) w
  --> P : 0 ≤ qf (nk + nbx s) (fun i j => DD s i j - ((GG s) (XF s i)) (XF s j) + 0.9999995 * (∑ y ∈ range (ny s), ((GG s) (XF s i)) (dia (rf s y)) * ((GG s) (XF s j)) (dia (rf s y)) - ∑ y ∈ range (ny s), r i y * r j y)) w
  clear cut hr
  have r0 := sum_nonneg (s := range (ny s)) fun y _ => mul_self_nonneg (∑ i ∈ range (nk+nbx s), w i * r i y)
  --> r0 : 0 ≤ ∑ i ∈ range (ny s), (∑ i_1 ∈ range (nk + nbx s), w i_1 * r i_1 i) * ∑ i_1 ∈ range (nk + nbx s), w i_1 * r i_1 i
  simp only [qf_add, qf_sub, qf_cm, qf_sum, qf_r1, ← bf_l, hu] at P
  --> P : 0 ≤ qf (nk + nbx s) (DD s) w - qf (nk + nbx s) (fun i j => ((GG s) (XF s i)) (XF s j)) w + 0.9999995 * (∑ x ∈ range (ny s), ((GG s) u) (dia (rf s x)) * ((GG s) u) (dia (rf s x)) - ∑ x ∈ range (ny s), (∑ i ∈ range (nk + nbx s), w i * r i x) * ∑ i ∈ range (nk + nbx s), w i * r i x)
  have D : qf (nk+nbx s) (DD s) w = qf nk (Dk s) z + ∑ b ∈ range (nbx s), bw s b * ip (bx s b) f^2 := by
    have := qf_bl nk (nbx s) (Dk s) (fun i j => if i = j then 1/bw s i else 0) z fun b => bw s b * ip (bx s b) f
    --> this : (qf (nk + nbx s) (fun i j => if i < nk then if j < nk then Dk s i j else 0 else if j < nk then 0 else if i - nk = j - nk then 1 / bw s (i - nk) else 0) fun i => if i < nk then z i else bw s (i - nk) * (ip (bx s (i - nk))) f) = qf nk (Dk s) z + qf (nbx s) (fun i j => if i = j then 1 / bw s i else 0) fun b => bw s b * (ip (bx s b)) f
    refine Eq.trans (by congr 1; ext i j; unfold DD; grind) (this.trans ?_)
    --> ⊢ (qf nk (Dk s) z + qf (nbx s) (fun i j => if i = j then 1 / bw s i else 0) fun b => bw s b * (ip (bx s b)) f) = …
    congr 1; refine sum_congr rfl fun b m => ?_
    --> b : ℕ;  m : b ∈ range (nbx s)
    --> ⊢ ∑ j ∈ range (nbx s), (fun b => bw s b * (ip (bx s b)) f) b * … b j * (fun b => bw s b * (ip (bx s b)) f) j = bw s b * (ip (bx s b)) f ^ 2
    rw [mem_range] at m; have := bw_pos hs m; simp [m]; /-> m : b < nbx s;  this : 0 < bw s b  ⊢ bw s b * (ip (bx s b)) f * (bw s b)⁻¹ * (bw s b * (ip (bx s b)) f) = bw s b * (ip (bx s b)) f ^ 2 -/ field_simp
  have U : ip u.1 f = qf nk (Dk s) z + ∑ b ∈ range (nbx s), bw s b * ip (bx s b) f^2 := by
    simp only [← hu, Prod.fst_sum, Prod.smul_fst, bf_l]; rw [sum_range_add]; congr 1
    --> ⊢ ∑ x ∈ range nk, w x * (ip (XF s x).1) f = qf nk (Dk s) z
    · refine sum_congr rfl fun a m => ?_; rw [mem_range] at m; simp [w, XF, m, dia, ← hz a m, mul_sum]; congr! 1; /-> a : ℕ;  m : a < nk;  a✝ : x✝ ∈ range nk  ⊢ z a * (z x✝ * Dk s a x✝) = z a * Dk s a x✝ * z x✝ -/ ring
    --> ⊢ ∑ x ∈ range (nbx s), w (nk + x) * (ip (XF s (nk + x)).1) f = ∑ b ∈ range (nbx s), bw s b * (ip (bx s b)) f ^ 2
    · simp [w, XF, sq, mul_assoc]
  rw [D, qf, qf, ← bf_ss, hu, ← qf] at P
  --> P : 0 ≤ qf nk (Dk s) z + ∑ b ∈ range (nbx s), bw s b * (ip (bx s b)) f ^ 2 - ((GG s) u) u + …
  have R := Grr_le hs fun y => GG s u (dia (rf s y))
  --> R : (qf (ny s) (Grr s) fun y => ((GG s) u) (dia (rf s y))) ≤ (1 + 5e-7) * ∑ i ∈ range (ny s), ((GG s) u) (dia (rf s i)) ^ 2
  simp only [qf, Grr_eq hs] at R; rw [← bf_ss] at R
  --> R : ((GG s) (∑ i ∈ range (ny s), ((GG s) u) (dia (rf s i)) • dia (rf s i))) (∑ j ∈ range (ny s), ((GG s) u) (dia (rf s j)) • dia (rf s j)) ≤ …
  have a := bf_r (GG s) (range (ny s)) (fun y => GG s u (dia (rf s y))) (fun y => dia (rf s y)) u
  --> a : ((GG s) u) (∑ i ∈ range (ny s), ((GG s) u) (dia (rf s i)) • dia (rf s i)) = ∑ i ∈ range (ny s), ((GG s) u) (dia (rf s i)) * ((GG s) u) (dia (rf s i))
  generalize hv : ∑ y ∈ range (ny s), GG s u (dia (rf s y)) • dia (rf s y) = v at R a
  --> v : VV;  hv : ∑ y ∈ range (ny s), ((GG s) u) (dia (rf s y)) • dia (rf s y) = v
  --> R : ((GG s) v) v ≤ (1 + 5e-7) * ∑ i ∈ range (ny s), ((GG s) u) (dia (rf s i)) ^ 2
  --> a : ((GG s) u) v = ∑ i ∈ range (ny s), ((GG s) u) (dia (rf s i)) * ((GG s) u) (dia (rf s i))
  have V : ip v.1 f = 0 := by
    simp only [← hv, Prod.fst_sum, Prod.smul_fst, bf_l]; /-> ⊢ ∑ i ∈ range (ny s), ((GG s) u) (dia (rf s i)) * (ip (dia (rf s i)).1) f = 0 -/ exact sum_eq_zero fun y m => mul_eq_zero_of_right _ (o y (mem_range.1 m))
  have G := GG_le hs j (u-v)
  --> G : 2 * (ip (u - v).1) f ≤ ((GG s) (u - v)) (u - v) + ((0.499987 - kz s) * ∑ k, (ip (d k)) (d k) + sone s * (ip f) f)
  simp only [Prod.fst_sub, map_sub, LinearMap.sub_apply, GG_comm s v u] at G; simp only [sq] at R
  --> G : 2 * ((ip u.1) f - (ip v.1) f) ≤ ((GG s) u) u - ((GG s) u) v - (((GG s) u) v - ((GG s) v) v) + …
  --> R : ((GG s) v) v ≤ (1 + 5e-7) * ∑ x ∈ range (ny s), ((GG s) u) (dia (rf s x)) * ((GG s) u) (dia (rf s x))
  linarith [crude hs j]
lemma onebody (f d) (j : Jet f d) : ∑ p ∈ range nk, ∑ q ∈ range nk, Kone s p q * (ip (kf p) f * ip (kf q) f) ≤ 0.499987 * ∑ k, ip (d k) (d k) + WI (vL_bd s) f f := by
  have rE : ∀ y {f d}, Jet f d → ip (rf s y) f = 0.499987 * ∑ k, ip (dCF (ys s y) (dY s y) k) (d k) + WI (vL_bd s) (yf s y) f + ∑ p ∈ range MoL, mu s p * (ip (kf p) (yf s y) * ip (kf p) f) := fun y f d j => by
    --> j✝ : Jet f✝ d✝;  y : ℕ
    --> ⊢ (ip (rf s y)) f = 0.499987 * ∑ k, (ip (dCF (ys s y) (dY s y) k)) (d k) + ((WI ⋯) (yf s y)) f + ∑ p ∈ range MoL, mu s p * ((ip (kf p)) (yf s y) * (ip (kf p)) f)
    simp only [rf, map_add, LinearMap.add_apply, bf_l, ay_eq _ _ j, Zy, Sy_eq, mul_assoc]
  have AE : ∀ x y, Af s x y = ip (rf s x) (yf s y) := fun x y => by
    --> x y : ℕ  ⊢ Af s x y = (ip (rf s x)) (yf s y)
    have : ∀ a b, Ap s a b = ip (AP s a) (prim b) := fun a b => by simp only [Ap, AP, bf_l, Q3_0, oprim, prim, Q3_T, TK, qq_eq]
    simp only [Af, Ay, this, cf_r, rf, ay, map_add, LinearMap.add_apply, bf_l, Sy_eq]; /-> ⊢ ∑ x_1 ∈ range (cn (ys s x)), dY s x x_1 * (ip (AP s (cp (ys s x) x_1))) (CF (ys s y) (dY s y)) + ∑ x_1 ∈ range MoL, Zy s x x_1 * (ip (kf x_1)) (yf s y) = ∑ i ∈ range (cn (ys s x)), dY s x i * (ip (AP s (cp (ys s x) i))) (yf s y) + ∑ x_1 ∈ range MoL, Zy s x x_1 * (ip (kf x_1)) (yf s y) -/ rfl
  have yj : ∀ y, Jet (yf s y) _ := fun y => CF_j _ _
  --> yj : ∀ (y : ℕ), Jet (yf s y) (dCF (ys s y) (dY s y))
  have As : ∀ x y, Af s x y = Af s y x := fun x y => by
    --> x y : ℕ  ⊢ Af s x y = Af s y x
    simp only [AE, rE _ (yj _), WI_comm _ (yf s x), ip_comm (dCF (ys s x) _ _), mul_comm (ip _ (yf s x))]
  obtain ⟨y, hy⟩ := psd_solve (F_inv s hs).2 (by norm_num) fun i => ip (rf s i) f
  --> y : ℕ → ℝ;  hy : ∀ i < ny s, ∑ j ∈ range (ny s), y j * Af s i j = (ip (rf s i)) f
  obtain ⟨φ, hφ⟩ : ∃ φ, ∑ i ∈ range (ny s), y i • yf s i = φ := ⟨_, rfl⟩
  obtain ⟨e, he⟩ : ∃ e : Fin 3 → _, ∀ k, ∑ i ∈ range (ny s), y i • dCF (ys s i) (dY s i) k = e k := ⟨_, fun _ => rfl⟩
  --> e : Fin 3 → NS Space;  he : ∀ (k : Fin 3), ∑ i ∈ range (ny s), y i • dCF (ys s i) (dY s i) k = e k
  have jφ : Jet φ e := by simpa only [hφ, he] using Jet.sum (range (ny s)) yj y
  have jχ : Jet (f-φ) fun k => d k - e k := by simpa [sub_eq_add_neg] using j.add (jφ.smul (-1))
  have R : ∀ {f d}, Jet f d → ∑ i ∈ range (ny s), y i * ip (rf s i) f = 0.499987 * ∑ k, ip (e k) (d k) + WI (vL_bd s) φ f + ∑ p ∈ range MoL, mu s p * (ip (kf p) φ * ip (kf p) f) := fun j => by
    --> j : Jet f✝ d✝
    --> ⊢ ∑ i ∈ range (ny s), y i * (ip (rf s i)) f✝ = 0.499987 * ∑ k, (ip (e k)) (d✝ k) + ((WI ⋯) φ) f✝ + ∑ p ∈ range MoL, mu s p * ((ip (kf p)) φ * (ip (kf p)) f✝)
    simp only [rE _ j, ← he, ← hφ, bf_l, bf_r, Fin.sum_univ_three, sum_mul, mul_sum, mul_add, sum_add_distrib, mul_left_comm (y _), mul_assoc]; rw [sum_comm]
  simp only [AE, ← bf_r, hφ] at hy
  --> hy : ∀ i < ny s, (ip (rf s i)) φ = (ip (rf s i)) f
  obtain ⟨z, hz⟩ := psd_solve (F_inv s hs).1 (by norm_num) fun i => ip (kf i) (f-φ)
  --> z : ℕ → ℝ;  hz : ∀ i < nk, ∑ j ∈ range nk, z j * Dk s i j = (ip (kf i)) (f - φ)
  have C := chi_le hs jχ (fun i l => by simp [hy i l]) z hz
  --> C : qf nk (Dk s) z ≤ 0.499987 * ∑ k, (ip (d k - e k)) (d k - e k) + ((WI ⋯) (f - φ)) (f - φ)
  have Kss : ∀ a b, Ks s a b = Ks s b a := fun a b => by simp only [Ks, de_eq]; /-> a b : ℕ  ⊢ ((Kone s a b + Kone s b a) / 2 + mu s a * if a = b then 1 else 0) = (Kone s b a + Kone s a b) / 2 + mu s b * if b = a then 1 else 0 -/ grind
  have P : 0 ≤ qf _ _ _ := psd_tri (F_one s hs) (Y := fun i j => (if i < ny s then (if j < ny s then Af s i j else 0) else if j < ny s then 0 else Dk s (i-ny s) (j-ny s)) - ∑ a ∈ range nk, ∑ b ∈ range nk, Ks s a b * (Ww s i a * Ww s j b))
    (fun i j => by congr 1; rw [As, Dk_s]; split_ifs <;> rfl; rw [sum_comm]; congr! 2; rw [Kss]; /-> i j : ℕ;  a✝¹ : x✝¹ ∈ range nk;  a✝ : x✝ ∈ range nk  ⊢ Ks s x✝¹ x✝ * (Ww s i x✝ * Ww s j x✝¹) = Ks s x✝¹ x✝ * (Ww s j x✝¹ * Ww s i x✝) -/ ring)
    (fun i a j b => by congr 1; /-> i : ℕ;  a : i < ny s + nk;  j : ℕ;  b : j ≤ i  ⊢ (if i < ny s then Af s i j else if j < ny s then 0 else Dk s (i - ny s) (j - ny s)) = if i < ny s then if j < ny s then Af s i j else 0 else if j < ny s then 0 else Dk s (i - ny s) (j - ny s) -/ split_ifs <;> first | rfl | omega
                       --> i : ℕ;  a : i < ny s + nk;  j : ℕ;  b : j ≤ i
                       --> ⊢ ∑ a ∈ range nk, Ww s i a * Kw s j a = ∑ a ∈ range nk, ∑ b ∈ range nk, Ks s a b * (Ww s i a * Ww s j b)
                       simp only [Kw, mul_sum, mul_left_comm]) fun i => if i < ny s then y i else z (i-ny s)
  --> P : 0 ≤ qf (ny s + nk) (fun i j => (if i < ny s then if j < ny s then Af s i j else 0 else if j < ny s then 0 else Dk s (i - ny s) (j - ny s)) - ∑ a ∈ range nk, ∑ b ∈ range nk, Ks s a b * (Ww s i a * Ww s j b)) fun i => if i < ny s then y i else z (i - ny s)
  rw [qf_sub, qf_bl] at P; simp only [qf_sum, qf_cm, qf_r1] at P
  --> P : 0 ≤ qf (ny s) (Af s) y + qf nk (Dk s) z - ∑ x ∈ range nk, ∑ x_1 ∈ range nk, Ks s x x_1 * ((∑ i ∈ range (ny s + nk), (if i < ny s then y i else z (i - ny s)) * Ww s i x) * ∑ i ∈ range (ny s + nk), (if i < ny s then y i else z (i - ny s)) * Ww s i x_1)
  have W : ∀ a ∈ range nk, ∑ i ∈ range (ny s+nk), (if i < ny s then y i else z (i-ny s)) * Ww s i a = ip (kf a) f := fun a m => by
    --> a : ℕ;  m : a ∈ range nk
    --> ⊢ ∑ i ∈ range (ny s + nk), (if i < ny s then y i else z (i - ny s)) * Ww s i a = (ip (kf a)) f
    have := hz a (mem_range.1 m); rw [map_sub, ← hφ, bf_r] at this
    --> this : ∑ j ∈ range nk, z j * Dk s a j = (ip (kf a)) f - ∑ i ∈ range (ny s), y i * (ip (kf a)) (yf s i)
    rw [sum_range_add]; simp [sum_range, Ww, Sy_eq] at this ⊢; /-> this : ∑ i, z ↑i * Dk s a ↑i = (ip (kf a)) f - ∑ i, y ↑i * (ip (kf a)) (yf s ↑i)  ⊢ ∑ x, y ↑x * (ip (kf a)) (yf s ↑x) + ∑ x, z ↑x * Dk s a ↑x = (ip (kf a)) f -/ linarith
  rw [sum_congr rfl fun a m => sum_congr rfl fun b n => by rw [W a m, W b n]] at P
  --> P : 0 ≤ qf (ny s) (Af s) y + qf nk (Dk s) z - ∑ a ∈ range nk, ∑ b ∈ range nk, Ks s a b * ((ip (kf a)) f * (ip (kf b)) f)
  have K : ∑ a ∈ range nk, ∑ b ∈ range nk, Ks s a b * (ip (kf a) f * ip (kf b) f) = ∑ a ∈ range nk, ∑ b ∈ range nk, Kone s a b * (ip (kf a) f * ip (kf b) f) + ∑ p ∈ range MoL, mu s p * (ip (kf p) f * ip (kf p) f) := by
    simp only [Ks, add_mul, sum_add_distrib, div_mul_eq_mul_div, ← sum_div]; congr 1
    --> ⊢ (∑ x ∈ range nk, ∑ x_1 ∈ range nk, Kone s x x_1 * ((ip (kf x)) f * (ip (kf x_1)) f) + ∑ x ∈ range nk, ∑ x_1 ∈ range nk, Kone s x_1 x * ((ip (kf x)) f * (ip (kf x_1)) f)) / 2 = …
    · rw [add_comm, sum_comm]; simp only [mul_comm]; /-> ⊢ (… + ∑ x ∈ range nk, ∑ x_1 ∈ range nk, Kone s x x_1 * ((ip (kf x)) f * (ip (kf x_1)) f)) / 2 = … -/ ring
    --> ⊢ ∑ x ∈ range nk, ∑ x_1 ∈ range nk, mu s x * de x x_1 * ((ip (kf x)) f * (ip (kf x_1)) f) = …
    · rw [sum_subset (range_mono M_le) fun p _ h => by simp_all [mu]]; /-> ⊢ … = ∑ x ∈ range nk, mu s x * ((ip (kf x)) f * (ip (kf x)) f) -/ exact sum_congr rfl fun p h => by simp [de_eq, mem_range.1 h]
  have Q : qf (ny s) (Af s) y = ∑ i ∈ range (ny s), y i * ip (rf s i) φ := by simp only [qf, AE, ← hφ, bf_r, mul_sum]; congr! 2; /-> a✝¹ : x✝¹ ∈ range (ny s);  a✝ : x✝ ∈ range (ny s)  ⊢ y x✝¹ * (ip (rf s x✝¹)) (yf s x✝) * y x✝ = y x✝¹ * (y x✝ * (ip (rf s x✝¹)) (yf s x✝)) -/ ring
  have Q' : ∑ i ∈ range (ny s), y i * ip (rf s i) φ = ∑ i ∈ range (ny s), y i * ip (rf s i) f := sum_congr rfl fun i m => by rw [hy i (mem_range.1 m)]
  have N : ∑ p ∈ range MoL, 2 * (mu s p * (ip (kf p) φ * ip (kf p) f)) ≤ ∑ p ∈ range MoL, (mu s p * (ip (kf p) φ * ip (kf p) φ) + mu s p * (ip (kf p) f * ip (kf p) f)) := sum_le_sum fun p _ => by
    --> p : ℕ;  x✝ : p ∈ range MoL
    --> ⊢ 2 * (mu s p * ((ip (kf p)) φ * (ip (kf p)) f)) ≤ mu s p * ((ip (kf p)) φ * (ip (kf p)) φ) + mu s p * ((ip (kf p)) f * (ip (kf p)) f)
    have : 0 ≤ mu s p * (ip (kf p) φ - ip (kf p) f)^2 := by unfold mu; /-> ⊢ 0 ≤ (if p < MoL then |dmu s p| else 0) * ((ip (kf p)) φ - (ip (kf p)) f) ^ 2 -/ positivity
    linarith
  rw [← mul_sum, sum_add_distrib] at N
  --> N : 2 * ∑ i ∈ range MoL, mu s i * ((ip (kf i)) φ * (ip (kf i)) f) ≤ ∑ x ∈ range MoL, mu s x * ((ip (kf x)) φ * (ip (kf x)) φ) + ∑ x ∈ range MoL, mu s x * ((ip (kf x)) f * (ip (kf x)) f)
  simp only [map_sub, LinearMap.sub_apply, sum_sub_distrib, WI_comm _ f φ, fun k => ip_comm (d k) (e k)] at C
  --> C : qf nk (Dk s) z ≤ 0.499987 * (∑ x, (ip (d x)) (d x) - ∑ x, (ip (e x)) (d x) - (∑ x, (ip (e x)) (d x) - ∑ x, (ip (e x)) (e x))) + (((WI ⋯) f) f - ((WI ⋯) φ) f - (((WI ⋯) φ) f - ((WI ⋯) φ) φ))
  linarith [R j, R jφ]
end
end
end
section
open MeasureTheory Finset Real Numerics
noncomputable section
abbrev N2' := NS (Space × Space)
def MB : BF N2' := WI (KS2 0)
lemma MB_comm (f g) : MB f g = MB g f := WI_comm _ _ _
lemma MB_tn (f g h k) : MB (tn f g) (tn h k) = Ef 0 f h g k := by
  simp only [MB, WI_eq, Ef, KB_eq, tn_f, ml_f]; congr! 2; /-> x✝ : Space × Space  ⊢ KS 0 ‖x✝.1 - x✝.2‖ * (f.f x✝.1 * g.f x✝.2 * (h.f x✝.1 * k.f x✝.2)) = KS 0 ‖x✝.1 - x✝.2‖ * (f.f x✝.1 * h.f x✝.1 * (g.f x✝.2 * k.f x✝.2)) -/ ring
def rfl3 (d : ℕ) : Space ≃ₗᵢ[ℝ] Space := .piLpCongrRight 2 fun i : Fin 3 => if i.1 = d then .neg ℝ else .refl ℝ ℝ
lemma rfl3_ap (d x i) : rfl3 d x i = if i.1 = d then -x i else x i := by simp [rfl3]; split_ifs <;> rfl
def Rf (d : ℕ) : NS Space →ₗ[ℝ] NS Space := pull (rfl3 d).measurePreserving
lemma mp_r2 (d) : MeasurePreserving (Prod.map (rfl3 d) (rfl3 d)) := (rfl3 d).measurePreserving.prod (rfl3 d).measurePreserving
def R2 (d : ℕ) : N2' →ₗ[ℝ] N2' := pull (mp_r2 d)
lemma mp_sw : MeasurePreserving (Prod.swap : Space × Space → _) := Measure.measurePreserving_swap
def Sw : N2' →ₗ[ℝ] N2' := pull mp_sw
lemma R2_tn (d f g) : R2 d (tn f g) = tn (Rf d f) (Rf d g) := rfl
lemma Sw_tn (f g) : Sw (tn f g) = tn g f := by ext; /-> x✝ : Space × Space  ⊢ NS.f (Sw ((tn f) g)) x✝ = ((tn g) f).f x✝ -/ simp [Sw, mul_comm]
lemma MB_R (d f g) : MB (R2 d f) (R2 d g) = MB f g := by
  simp only [MB, WI_eq]; rw [← mp_int (mp_r2 d) ((KS2 0).nice (f.n.mul g.n)).b.m]; /-> ⊢ ∫ (x : Space × Space), KS 0 ‖x.1 - x.2‖ * (NS.f ((R2 d) f) x * NS.f ((R2 d) g) x) = ∫ (x : Space × Space), KS 0 ‖(Prod.map (⇑(rfl3 d)) (⇑(rfl3 d)) x).1 - (Prod.map (⇑(rfl3 d)) (⇑(rfl3 d)) x).2‖ * (NS.f f (Prod.map (⇑(rfl3 d)) (⇑(rfl3 d)) x) * NS.f g (Prod.map (⇑(rfl3 d)) (⇑(rfl3 d)) x)) -/ simp [R2, ← map_sub]
lemma MB_S (f g) : MB (Sw f) (Sw g) = MB f g := by
  simp only [MB, WI_eq]; rw [← mp_int mp_sw ((KS2 0).nice (f.n.mul g.n)).b.m]; /-> ⊢ ∫ (x : Space × Space), KS 0 ‖x.1 - x.2‖ * (NS.f (Sw f) x * NS.f (Sw g) x) = ∫ (x : Space × Space), KS 0 ‖x.swap.1 - x.swap.2‖ * (NS.f f x.swap * NS.f g x.swap) -/ simp [Sw, norm_sub_rev]
lemma Rf_prim {a d} (l : d < 2) (h : shc (sh (fx a d)) = 0) : Rf d (prim a) = (-1:ℝ)^(dg (fx a d) % 2) • prim a := by
  have : ∀ x, (ofn (fx a d) 1).f (-x) = (-1)^dg (fx a d) * (ofn (fx a d) 1).f x := fun x => by
    --> x : ℝ  ⊢ (ofn (fx a d) 1).f (-x) = (-1) ^ dg (fx a d) * (ofn (fx a d) 1).f x
    simp [fn_f, gp, be, h, zc, neg_pow x (dg _), mul_assoc]
  rw [← neg_one_pow_eq_pow_mod_two]; ext x; simp only [Rf, pull_f, NS.smul_f, prim, T3_f, rfl3_ap]
  --> x : Space
  --> ⊢ (ofn (fx a 0) 1).f (if ↑0 = d then -x.ofLp 0 else x.ofLp 0) * (ofn (fx a 1) 1).f (if ↑1 = d then -x.ofLp 1 else x.ofLp 1) * (ofn (fx a 2) 1).f (if ↑2 = d then -x.ofLp 2 else x.ofLp 2) = (-1) ^ dg (fx a d) * ((ofn (fx a 0) 1).f (x.ofLp 0) * (ofn (fx a 1) 1).f (x.ofLp 1) * (ofn (fx a 2) 1).f (x.ofLp 2))
  interval_cases d <;> simp [this] <;> ring
def tg (a : ℕ) : N2' := ∑ i ∈ range (cn (tl a)), ∑ j ∈ range (cn (tl a)), Gt a i j • tn (prim (cp (tl a) i)) (prim (cp (tl a) j))
lemma tg_eq (a) : tg a = ∑ k ∈ range (nt a), (tn (CF (tl a) (dU (tof a+k))) (CF (tl a) (dV (tof a+k))) + tn (CF (tl a) (dV (tof a+k))) (CF (tl a) (dU (tof a+k)))) := by
  ext x; simp only [tg, CF, NS.sum_f, NS.add_f, NS.smul_f, tn_f, sum_mul_sum, Gt, Gh, ← sum_add_distrib]; simp only [sum_mul]
  --> x : Space × Space  ⊢ (long)
  rw [sum_comm (s := range (nt a))]; congr! 1; rw [sum_comm]; congr! 2; ring
lemma Sw_tg (a) : Sw (tg a) = tg a := by simp only [tg_eq, map_sum, map_add, Sw_tn]; congr! 1; /-> a✝ : x✝ ∈ range (nt a)  ⊢ (tn (CF (tl a) (dV (tof a + x✝)))) (CF (tl a) (dU (tof a + x✝))) + (tn (CF (tl a) (dU (tof a + x✝)))) (CF (tl a) (dV (tof a + x✝))) = (tn (CF (tl a) (dU (tof a + x✝)))) (CF (tl a) (dV (tof a + x✝))) + (tn (CF (tl a) (dV (tof a + x✝)))) (CF (tl a) (dU (tof a + x✝))) -/ exact add_comm _ _
lemma MB_tg (a f g) : MB (tg a) (tn f g) = MB (tg a) (tn g f) := by rw [← MB_S, Sw_tg, Sw_tn]
lemma ifz (x y : ℝ) : (if x = 0 then 0 else x*y) = x*y := by simp +contextual
lemma kt_eq (a x y) : kt a x y = MB (tg a) (tn (prim x) (prim y)) := by
  have : ∀ x y, kt0 a x y = MB (tg a) (tn (prim x) (prim y)) := fun x y => by simp only [kt0, ifz]; /-> ⊢ ∑ x_1 ∈ range (cn (tl a)), ∑ x_2 ∈ range (cn (tl a)), Gt a x_1 x_2 * EEL (cp (tl a) x_1) x (cp (tl a) x_2) y = … -/ simp [tg, MB_tn, EEL_eq]
  simp only [kt, kt1, this, ite_eq_right_iff]; rintro ⟨l, h | h⟩ <;> rw [if_pos l, h.1, h.2]; /-> l : tid a x y < tnn a;  h : ta a (tid a x y) = y ∧ tb a (tid a x y) = x  ⊢ (MB (tg a)) ((tn (prim y)) (prim x)) = (MB (tg a)) ((tn (prim x)) (prim y)) -/ exact MB_tg ..
def pgm (c e i : ℕ) : N2' := tn (orbL (yaL c i)) (orbL (ybL c i)) + pm1 e • tn (orbL (ybL c i)) (orbL (yaL c i))
def gm (c e i : ℕ) : N2' := if i < ynL c then pgm c e i else tg (i - ynL c)
lemma nbl_t {c e i} (h : i < nbl c e) (k : ¬ i < ynL c) : c = 0 ∧ e = 0 ∧ i - ynL c < 3 := by unfold nbl at h; /-> h : i < ynL c + if c = 0 ∧ e = 0 then 3 else 0 -/ split_ifs at h <;> omega
lemma mm_eq {c e i j} (a : i < nbl c e) (b : j < nbl c e) : mm c e i j = MB (gm c e i) (gm c e j) := by
  rw [mm, if_pos ⟨a,b⟩]
  --> ⊢ mm0 c e (max i j) (min i j) = (MB (gm c e i)) (gm c e j)
  wlog l : j ≤ i generalizing i j
  --> this : ∀ {i j : ℕ}, i < nbl c e → j < nbl c e → j ≤ i → mm0 c e (max i j) (min i j) = (MB (gm c e i)) (gm c e j)
  --> l : ¬j ≤ i
  · rw [max_comm, min_comm, MB_comm]; /-> ⊢ mm0 c e (max j i) (min j i) = (MB (gm c e j)) (gm c e i) -/ exact this b a (by omega)
  --> l : j ≤ i
  rw [max_eq_left l, min_eq_right l]; unfold mm0 gm; split_ifs with x y y
  --> x : i < ynL c;  y : j < ynL c
  --> ⊢ 2 * (eriL (yaL c i) (yaL c j) (ybL c i) (ybL c j) + pm1 e * eriL (yaL c i) (ybL c j) (ybL c i) (yaL c j)) = (MB (pgm c e i)) (pgm c e j)
  · simp [pgm, MB_tn, eriL_eq, fun g k => Efs 0 (orbL (ybL c i)) g (orbL (yaL c i)) k]; unfold pm1; split_ifs <;> ring
  --> x : i < ynL c;  y : ¬j < ynL c
  --> ⊢ 2 * (eriL (yaL c i) (yaL c j) (ybL c i) (ybL c j) + pm1 e * eriL (yaL c i) (ybL c j) (ybL c i) (yaL c j)) = (MB (pgm c e i)) (tg (j - ynL c))
  · omega
  --> x : ¬i < ynL c;  y : j < ynL c
  --> ⊢ 2 * mtp (i - ynL c) (yaL c j) (ybL c j) = (MB (tg (i - ynL c))) (pgm c e j)
  · obtain ⟨-, rfl, -⟩ := nbl_t a x
    --> a : i < nbl c 0;  b : j < nbl c 0
    --> ⊢ 2 * mtp (i - ynL c) (yaL c j) (ybL c j) = (MB (tg (i - ynL c))) (pgm c 0 j)
    have : ∀ a p q, mtp a p q = MB (tg a) (tn (orbL p) (orbL q)) := fun a p q => by
      --> a p q : ℕ  ⊢ mtp a p q = (MB (tg a)) ((tn (orbL p)) (orbL q))
      change _ = tn.compr₂ (MB (tg a)) (CF _ _) (CF _ _); rw [← cf_l]; simp only [← cf_r, mtp, kt_eq]; /-> ⊢ ∑ x ∈ range (cn (ocL p)), CoL p x * ∑ x_1 ∈ range (cn (ocL q)), CoL q x_1 * (MB (tg a)) ((tn (prim (cp (ocL p) x))) (prim (cp (ocL q) x_1))) = ∑ x ∈ range (cn (ocL p)), CoL p x * ∑ i ∈ range (cn (ocL q)), CoL q i * ((tn.compr₂ (MB (tg a))) (prim (cp (ocL p) x))) (prim (cp (ocL q) i)) -/ rfl
    simp [this, pgm, pm1, MB_tg _ (orbL (ybL c j)), two_mul]
  --> x : ¬i < ynL c;  y : ¬j < ynL c
  --> ⊢ mtt (j - ynL c) (i - ynL c) = (MB (tg (i - ynL c))) (tg (j - ynL c))
  · rw [MB_comm, tg.eq_1 (i - _)]; /-> ⊢ mtt (j - ynL c) (i - ynL c) = (MB (tg (j - ynL c))) (∑ i_1 ∈ range (cn (tl (i - ynL c))), ∑ j ∈ range (cn (tl (i - ynL c))), Gt (i - ynL c) i_1 j • (tn (prim (cp (tl (i - ynL c)) i_1))) (prim (cp (tl (i - ynL c)) j))) -/ simp only [mtt, ifz, kt_eq, map_sum, map_smul, smul_eq_mul]
variable [FF]
lemma gm_par {c e i} (hc : c < 4) (h : i < nbl c e) : Sw (gm c e i) = pm1 e • gm c e i ∧ ∀ d < 2, R2 d (gm c e i) = (-1:ℝ)^(c/2^d%2) • gm c e i := by
  unfold gm; split_ifs with l
  --> l : i < ynL c
  --> ⊢ Sw (pgm c e i) = pm1 e • pgm c e i ∧ ∀ d < 2, (R2 d) (pgm c e i) = (-1) ^ (c / 2 ^ d % 2) • pgm c e i
  · refine ⟨by simp only [pgm, map_add, map_smul, Sw_tn, pm1]; split_ifs <;> module, fun d hd => ?_⟩
    --> d : ℕ;  hd : d < 2
    have O : ∀ p < MoL, Rf d (orbL p) = (-1:ℝ)^(ocL p/2^d%2) • orbL p := fun p m => by
      --> p : ℕ;  m : p < MoL  ⊢ (Rf d) (orbL p) = (-1) ^ (ocL p / 2 ^ d % 2) • orbL p
      simp only [orbL, CF, map_sum, map_smul, smul_sum]; refine sum_congr rfl fun i n => ?_
      --> h : i✝ < nbl c e;  l : i✝ < ynL c;  n : i ∈ range (cn (ocL p))
      --> ⊢ CoL p i • (Rf d) (prim (cp (ocL p) i)) = (-1) ^ (ocL p / 2 ^ d % 2) • CoL p i • prim (cp (ocL p) i)
      obtain ⟨a, b⟩ := F_par p m i (mem_range.1 n) d hd; /-> a : shc (sh (fx (cp (ocL p) i) d)) = 0;  b : dg (fx (cp (ocL p) i) d) % 2 = ocL p / 2 ^ d % 2 -/ rw [Rf_prim hd a, b, smul_comm]
    obtain ⟨a, b, k, -⟩ := F_y2 c hc i l
    --> a : yaL c i < MoL;  b : ybL c i < MoL;  k : pcl (yaL c i) (ybL c i) = c
    have : c/2^d%2 = (ocL (yaL c i)/2^d%2 + ocL (ybL c i)/2^d%2)%2 := by unfold pcl at k; /-> k : (ocL (yaL c i) + ocL (ybL c i)) % 2 + 2 * ((ocL (yaL c i) / 2 + ocL (ybL c i) / 2) % 2) = c -/ interval_cases d <;> omega
    rw [this, ← neg_one_pow_eq_pow_mod_two, pow_add]; simp only [pgm, map_add, map_smul, R2_tn, O _ a, O _ b, LinearMap.smul_apply]; /-> ⊢ (-1) ^ (ocL (ybL c i) / 2 ^ d % 2) • (-1) ^ (ocL (yaL c i) / 2 ^ d % 2) • (tn (orbL (yaL c i))) (orbL (ybL c i)) + pm1 e • (-1) ^ (ocL (yaL c i) / 2 ^ d % 2) • (-1) ^ (ocL (ybL c i) / 2 ^ d % 2) • (tn (orbL (ybL c i))) (orbL (yaL c i)) = ((-1) ^ (ocL (yaL c i) / 2 ^ d % 2) * (-1) ^ (ocL (ybL c i) / 2 ^ d % 2)) • ((tn (orbL (yaL c i))) (orbL (ybL c i)) + pm1 e • (tn (orbL (ybL c i))) (orbL (yaL c i))) -/ module
  --> l : ¬i < ynL c
  --> ⊢ Sw (tg (i - ynL c)) = pm1 e • tg (i - ynL c) ∧ ∀ d < 2, (R2 d) (tg (i - ynL c)) = (-1) ^ (c / 2 ^ d % 2) • tg (i - ynL c)
  · obtain ⟨rfl, rfl, t⟩ := nbl_t h l
    --> hc : 0 < 4;  l : ¬i < ynL 0;  t : i - ynL 0 < 3;  h : i < nbl 0 0
    --> ⊢ Sw (tg (i - ynL 0)) = pm1 0 • tg (i - ynL 0) ∧ ∀ d < 2, (R2 d) (tg (i - ynL 0)) = (-1) ^ (0 / 2 ^ d % 2) • tg (i - ynL 0)
    refine ⟨by simp [Sw_tg, pm1], fun d hd => ?_⟩
    --> d : ℕ;  hd : d < 2
    simp only [Nat.zero_div, Nat.zero_mod, pow_zero, one_smul, tg, map_sum, map_smul, R2_tn]
    --> ⊢ ∑ x ∈ range (cn (tl (i - ynL 0))), ∑ x_1 ∈ range (cn (tl (i - ynL 0))), Gt (i - ynL 0) x x_1 • (tn ((Rf d) (prim (cp (tl (i - ynL 0)) x)))) ((Rf d) (prim (cp (tl (i - ynL 0)) x_1))) = ∑ i_1 ∈ range (cn (tl (i - ynL 0))), ∑ j ∈ range (cn (tl (i - ynL 0))), Gt (i - ynL 0) i_1 j • (tn (prim (cp (tl (i - ynL 0)) i_1))) (prim (cp (tl (i - ynL 0)) j))
    refine sum_congr rfl fun a m => sum_congr rfl fun b n => ?_
    --> a : ℕ;  m : a ∈ range (cn (tl (i - ynL 0)));  b : ℕ;  n : b ∈ range (cn (tl (i - ynL 0)))
    --> ⊢ Gt (i - ynL 0) a b • (tn ((Rf d) (prim (cp (tl (i - ynL 0)) a)))) ((Rf d) (prim (cp (tl (i - ynL 0)) b))) = Gt (i - ynL 0) a b • (tn (prim (cp (tl (i - ynL 0)) a))) (prim (cp (tl (i - ynL 0)) b))
    rw [mem_range] at m n
    --> m : a < cn (tl (i - ynL 0));  n : b < cn (tl (i - ynL 0))
    obtain ⟨x, y⟩ := F_part _ t a m d hd
    --> x : shc (sh (fx (cp (tl (i - ynL 0)) a) d)) = 0
    --> y : ∀ j < cn (tl (i - ynL 0)), Gt (i - ynL 0) a j = 0 ∨ dg (fx (cp (tl (i - ynL 0)) a) d) % 2 = dg (fx (cp (tl (i - ynL 0)) j) d) % 2
    rcases y b n with y | y; /-> y : Gt (i - ynL 0) a b = 0 -/ · simp [y]
    --> y : dg (fx (cp (tl (i - ynL 0)) a) d) % 2 = dg (fx (cp (tl (i - ynL 0)) b) d) % 2
    simp [Rf_prim hd x, Rf_prim hd (F_part _ t b n d hd).1, y, smul_smul, ← mul_pow]
def hg (c e k : ℕ) := ∑ i ∈ range (k+1), dL (Lo c e k + i) • gm c e i
lemma hg_o {c e k c' e' k'} (a : c < 4) (a' : c' < 4) (b : e < 2) (b' : e' < 2) (l : k < nbl c e) (l' : k' < nbl c' e') (n : ¬ (c = c' ∧ e = e')) : MB (hg c e k) (hg c' e' k') = 0 := by
  rw [hg, hg, bf_ss]; refine sum_eq_zero fun i m => sum_eq_zero fun j m' => ?_
  --> i : ℕ;  m : i ∈ range (k + 1);  j : ℕ;  m' : j ∈ range (k' + 1)
  --> ⊢ dL (Lo c e k + i) * (MB (gm c e i)) (gm c' e' j) * dL (Lo c' e' k' + j) = 0
  rw [mem_range] at m m'
  --> m : i < k + 1;  m' : j < k' + 1
  obtain ⟨s, r⟩ := gm_par (e := e) (i := i) a (by omega); obtain ⟨s', r'⟩ := gm_par (e := e') (i := j) a' (by omega)
  --> s : Sw (gm c e i) = pm1 e • gm c e i
  --> r : ∀ d < 2, (R2 d) (gm c e i) = (-1) ^ (c / 2 ^ d % 2) • gm c e i
  --> s' : Sw (gm c' e' j) = pm1 e' • gm c' e' j
  --> r' : ∀ d < 2, (R2 d) (gm c' e' j) = (-1) ^ (c' / 2 ^ d % 2) • gm c' e' j
  suffices MB (gm c e i) (gm c' e' j) = 0 by simp [this]
  generalize gm c e i = f at *; generalize gm c' e' j = g at *
  --> f : N2';  s : Sw f = pm1 e • f;  r : ∀ d < 2, (R2 d) f = (-1) ^ (c / 2 ^ d % 2) • f;  g : N2'
  --> s' : Sw g = pm1 e' • g;  r' : ∀ d < 2, (R2 d) g = (-1) ^ (c' / 2 ^ d % 2) • g  ⊢ (MB f) g = 0
  by_cases h : e = e'
  --> h : e = e'
  · obtain ⟨d, hd, z⟩ : ∃ d < 2, c'/2^d%2 + c/2^d%2 = 1 := by by_cases z : c%2 = c'%2; /-> z : c % 2 = c' % 2 -/ exacts [⟨1, by omega, by omega⟩, ⟨0, by omega, by omega⟩]
    have := MB_R d f g; simp [r d hd, r' d hd, ← mul_assoc, ← pow_add, z] at this; /-> this : -(MB f) g = (MB f) g -/ linarith
  --> h : ¬e = e'
  · have := MB_S f g; rw [s, s'] at this
    --> this : (MB (pm1 e • f)) (pm1 e' • g) = (MB f) g
    obtain ⟨rfl, rfl⟩ | ⟨rfl, rfl⟩ : (e = 0 ∧ e' = 1) ∨ (e = 1 ∧ e' = 0) := by omega
    all_goals simp [pm1] at this; linarith
lemma m_ge {r} (p : 0 ≤ r) : 0.001 ≤ KS 0 r := rad0 (by unfold KS; fun_prop) (fun r p => by
  --> ⊢ 1e-3 ≤ KS 0 r
  obtain ⟨k, l, t, i, g, -⟩ := radial p
  --> k : ℕ;  l : k < 70002;  t : ℝ;  i : 0 ≤ t ∧ t ≤ 1
  --> g : ∀ (w : ℝ) {a : ℝ}, 0 ≤ a → Mix t (lg w a k) (w * rexp (-a * r ^ 2))
  linarith [(mix_k g 0 1).le i (F_m0 k l)]) p
def uu (p : Space × Space) := (KS 0 ‖p.1-p.2‖)⁻¹
lemma m_pos {r} (p : 0 ≤ r) : 0 < KS 0 r := by linarith [m_ge p]
lemma uu_bd : Bd uu := ⟨(KS2 0).m.inv, 0.001⁻¹, fun p => by
  --> ⊢ ‖uu p‖ ≤ 1e-3⁻¹
  rw [uu, norm_inv]; /-> ⊢ ‖KS 0 ‖p.1 - p.2‖‖⁻¹ ≤ 1e-3⁻¹ -/ exact inv_anti₀ (by norm_num) ((m_ge (norm_nonneg _)).trans (le_abs_self _))⟩
lemma uu_le {x y} (p : 0 < ‖x-y‖) : uu (x,y) ≤ 1/‖x-y‖ + 0.001 - KS 2 ‖x-y‖ := by
  obtain ⟨k, l, t, i, g, n, -⟩ := radial p
  --> k : ℕ;  l : k < 70002;  t : ℝ;  i : 0 ≤ t ∧ t ≤ 1
  --> g : ∀ (w : ℝ) {a : ℝ}, 0 ≤ a → Mix t (lg w a k) (w * rexp (-a * ‖x - y‖ ^ 2))
  --> n : Mix t (lp1 k) (1 / ‖x - y‖)
  have := (mix_k g 0 1).mul ((n.add (.c 0.001)).add (mix_k g 2 (-1))) i fun e h => ⟨by linarith [F_m0 k l e h], F_m1 k l e h⟩
  --> this : 1 ≤ 1 * KS 0 ‖x - y‖ * (1 / ‖x - y‖ + 1e-3 + -1 * KS 2 ‖x - y‖)
  rw [uu, inv_le_iff_one_le_mul₀ (m_pos p.le)]; /-> ⊢ 1 ≤ (1 / ‖x - y‖ + 1e-3 - KS 2 ‖x - y‖) * KS 0 ‖x - y‖ -/ linarith
lemma bazley (f : N2') : ∑ a ∈ (range 4 ×ˢ range 2).sigma fun b => range (nbl b.1 b.2), ip (hg a.1.1 a.1.2 a.2) f^2 ≤ WI uu_bd f f := by
  rw [sum_sigma]
  --> ⊢ ∑ a ∈ range 4 ×ˢ range 2, ∑ s ∈ range (nbl a.1 a.2), (ip (hg ⟨a, s⟩.fst.1 ⟨a, s⟩.fst.2 ⟨a, s⟩.snd)) f ^ 2 ≤ ((WI ⋯) f) f
  let v := fun b : ℕ × ℕ => ∑ k ∈ range (nbl b.1 b.2), ip (hg b.1 b.2 k) f • hg b.1 b.2 k
  obtain ⟨g, e⟩ : ∃ g, g = ∑ b ∈ range 4 ×ˢ range 2, v b := ⟨_, rfl⟩
  have a : ip g f = ∑ b ∈ range 4 ×ˢ range 2, ∑ k ∈ range (nbl b.1 b.2), ip (hg b.1 b.2 k) f^2 := by simp [e, v, sq]
  have b : MB g g ≤ ip g f := by
    rw [a, e]; simp only [map_sum, LinearMap.sum_apply]; refine sum_le_sum fun b m => ?_
    --> b : ℕ × ℕ;  m : b ∈ range 4 ×ˢ range 2
    --> ⊢ ∑ d ∈ range 4 ×ˢ range 2, (MB (v d)) (v b) ≤ ∑ k ∈ range (nbl b.1 b.2), (ip (hg b.1 b.2 k)) f ^ 2
    rw [sum_eq_single_of_mem b m] <;> simp only [mem_product, mem_range] at m ⊢
    --> m : b.1 < 4 ∧ b.2 < 2  ⊢ (MB (v b)) (v b) ≤ ∑ k ∈ range (nbl b.1 b.2), (ip (hg b.1 b.2 k)) f ^ 2
    · have := psd_tri (F_baz _ m.1 _ m.2) (Y := fun i j => de i j - MB (hg b.1 b.2 i) (hg b.1 b.2 j)) (fun i j => by rw [MB_comm]; simp only [de_eq, eq_comm]) (fun i x j y => by
        --> i : ℕ;  x : i < nbl b.1 b.2;  j : ℕ;  y : j ≤ i
        --> ⊢ de i j - LmL b.1 b.2 i j = de i j - (MB (hg b.1 b.2 i)) (hg b.1 b.2 j)
        congr 1; rw [MB_comm, hg, bf_l]; refine sum_congr rfl fun p n => ?_; rw [mem_range] at n
        --> p : ℕ;  n : p < j + 1
        --> ⊢ dL (Lo b.1 b.2 j + p) * mL b.1 b.2 i p = dL (Lo b.1 b.2 j + p) * (MB (gm b.1 b.2 p)) (hg b.1 b.2 i)
        simp only [mL]; rw [if_pos ⟨x, by omega⟩, hg, bf_r]; congr 1; refine sum_congr rfl fun q o => ?_; rw [mem_range] at o; rw [mm_eq (by omega) (by omega)]) fun k => ip (hg b.1 b.2 k) f
      --> this : 0 ≤ ∑ i ∈ range (nbl b.1 b.2), ∑ j ∈ range (nbl b.1 b.2), (ip (hg b.1 b.2 i)) f * (fun i j => de i j - (MB (hg b.1 b.2 i)) (hg b.1 b.2 j)) i j * (ip (hg b.1 b.2 j)) f
      simp only [mul_sub, sub_mul, sum_sub_distrib, qf_de] at this; simp only [v, bf_ss]; /-> this : 0 ≤ ∑ i ∈ range (nbl b.1 b.2), (ip (hg b.1 b.2 i)) f ^ 2 - ∑ x ∈ range (nbl b.1 b.2), ∑ x_1 ∈ range (nbl b.1 b.2), (ip (hg b.1 b.2 x)) f * (MB (hg b.1 b.2 x)) (hg b.1 b.2 x_1) * (ip (hg b.1 b.2 x_1)) f  ⊢ ∑ i ∈ range (nbl b.1 b.2), ∑ j ∈ range (nbl b.1 b.2), (ip (hg b.1 b.2 i)) f * (MB (hg b.1 b.2 i)) (hg b.1 b.2 j) * (ip (hg b.1 b.2 j)) f ≤ … -/ linarith
    --> m : b.1 < 4 ∧ b.2 < 2  ⊢ ∀ (b_1 : ℕ × ℕ), b_1.1 < 4 ∧ b_1.2 < 2 → b_1 ≠ b → (MB (v b_1)) (v b) = 0
    · intro c n z; simp only [v, bf_ss]
      --> c : ℕ × ℕ;  n : c.1 < 4 ∧ c.2 < 2;  z : c ≠ b
      --> ⊢ ∑ i ∈ range (nbl c.1 c.2), ∑ j ∈ range (nbl b.1 b.2), (ip (hg c.1 c.2 i)) f * (MB (hg c.1 c.2 i)) (hg b.1 b.2 j) * (ip (hg b.1 b.2 j)) f = 0
      exact sum_eq_zero fun i x => sum_eq_zero fun j y => by simp [hg_o n.1 m.1 n.2 m.2 (mem_range.1 x) (mem_range.1 y) (Prod.ext_iff.not.1 z)]
  have c : 2 * ip g f ≤ MB g g + WI uu_bd f f := by
    have x := (KS2 0).nice (g.n.mul g.n); have y := uu_bd.nice (f.n.mul f.n)
    --> x : Nice fun x => KS 0 ‖x.1 - x.2‖ * (NS.f g x * NS.f g x)
    --> y : Nice fun x => uu x * (NS.f f x * NS.f f x)
    rw [ip_eq, MB, WI_eq, WI_eq, ← integral_const_mul, ← integral_add x.i y.i]
    --> ⊢ ∫ (a : Space × Space), 2 * (NS.f g a * NS.f f a) ≤ ∫ (a : Space × Space), KS 0 ‖a.1 - a.2‖ * (NS.f g a * NS.f g a) + uu a * (NS.f f a * NS.f f a)
    refine integral_mono ((g.n.mul f.n).cm 2).i (x.add y).i fun p => ?_
    --> p : Space × Space
    --> ⊢ 2 * (NS.f g p * NS.f f p) ≤ KS 0 ‖p.1 - p.2‖ * (NS.f g p * NS.f g p) + uu p * (NS.f f p * NS.f f p)
    have := m_pos (norm_nonneg (p.1-p.2)); simp only [uu]; field_simp; /-> this : 0 < KS 0 ‖p.1 - p.2‖  ⊢ 2 * NS.f g p * NS.f f p * KS 0 ‖p.1 - p.2‖ ≤ NS.f g p ^ 2 * KS 0 ‖p.1 - p.2‖ ^ 2 + NS.f f p ^ 2 -/ linarith [sq_nonneg (KS 0 ‖p.1-p.2‖ * g.f p - f.f p)]
  dsimp only; /-> ⊢ ∑ a ∈ range 4 ×ˢ range 2, ∑ s ∈ range (nbl a.1 a.2), (ip (hg a.1 a.2 s)) f ^ 2 ≤ ((WI ⋯) f) f -/ linarith
lemma K2_eq (B : BF N2') (c e) : ∑ i ∈ range (nbl c e), ∑ j ∈ range (nbl c e), K2 c e (max i j) (min i j) * B (gm c e i) (gm c e j) = ∑ k ∈ range (nbl c e), B (hg c e k) (hg c e k) := by
  let L := fun k i => if i ≤ k then dL (Lo c e k + i) else 0
  have a : ∀ k ∈ range (nbl c e), hg c e k = ∑ i ∈ range (nbl c e), L k i • gm c e i := fun k m => by
    --> k : ℕ;  m : k ∈ range (nbl c e)  ⊢ hg c e k = ∑ i ∈ range (nbl c e), L k i • gm c e i
    simp only [L, ite_smul, zero_smul, ← sum_filter, hg]; congr 1; ext; simp at m ⊢; /-> m : k < nbl c e  ⊢ a✝ ≤ k → a✝ < nbl c e -/ omega
  have b : ∀ i j, j ≤ i → K2 c e i j = ∑ k ∈ range (nbl c e), L k i * L k j := fun i j l => by
    --> i j : ℕ;  l : j ≤ i  ⊢ K2 c e i j = ∑ k ∈ range (nbl c e), L k i * L k j
    rw [K2, if_pos l, ← sum_Ico_eq_sum_range fun k => dL (Lo c e k + i) * dL (Lo c e k + j)]
    --> ⊢ ∑ k ∈ Ico i (nbl c e), dL (Lo c e k + i) * dL (Lo c e k + j) = ∑ k ∈ range (nbl c e), L k i * L k j
    simp only [L, ite_zero_mul_ite_zero, ← sum_filter]; congr 1; ext; simp; /-> ⊢ i ≤ a✝ ∧ a✝ < nbl c e ↔ a✝ < nbl c e ∧ i ≤ a✝ ∧ j ≤ a✝ -/ omega
  symm; rw [sum_congr rfl fun k m => by rw [a k m, bf_ss], sum_comm]; refine sum_congr rfl fun i _ => ?_
  --> i : ℕ;  x✝ : i ∈ range (nbl c e)
  --> ⊢ ∑ x ∈ range (nbl c e), ∑ j ∈ range (nbl c e), L x i * (B (gm c e i)) (gm c e j) * L x j = …
  rw [sum_comm]; refine sum_congr rfl fun j _ => ?_
  --> j : ℕ;  x✝ : j ∈ range (nbl c e)  ⊢ ∑ x ∈ range (nbl c e), … = …
  rw [b _ _ min_le_max, sum_mul]; congr! 1; /-> a✝ : x✝ ∈ range (nbl c e)  ⊢ L x✝ i * (B (gm c e i)) (gm c e j) * L x✝ j = L x✝ (max i j) * L x✝ (min i j) * (B (gm c e i)) (gm c e j) -/ rcases le_total i j with h | h <;> simp only [h, max_eq_left, max_eq_right, min_eq_left, min_eq_right] <;> ring
lemma pair_sum (f : ℕ → ℕ → ℝ) : ∑ p ∈ range MoL, ∑ q ∈ range MoL, f p q = ∑ c ∈ range 4, ∑ i ∈ range (ynL c), pw c i * (f (yaL c i) (ybL c i) + f (ybL c i) (yaL c i)) := by
  rw [← sum_product', ← sum_fiberwise_of_maps_to (t := (range 4).sigma fun c => range (ynL c)) (g := fun x => ⟨pcl x.1 x.2, yidL x.1 x.2⟩), sum_sigma]
  --> ⊢ ∑ a ∈ range 4, ∑ s ∈ range (ynL a), ∑ i ∈ range MoL ×ˢ range MoL with ⟨pcl i.1 i.2, yidL i.1 i.2⟩ = ⟨a, s⟩, f i.1 i.2 = …
  · refine sum_congr rfl fun c m => sum_congr rfl fun i n => ?_
    --> c : ℕ;  m : c ∈ range 4;  i : ℕ;  n : i ∈ range (ynL c)
    --> ⊢ ∑ i ∈ range MoL ×ˢ range MoL with ⟨pcl i.1 i.2, yidL i.1 i.2⟩ = ⟨c, i⟩, f i.1 i.2 = …
    obtain ⟨a, b, k, u, v⟩ := F_y2 c (mem_range.1 m) i (mem_range.1 n)
    --> a : yaL c i < MoL;  b : ybL c i < MoL;  k : pcl (yaL c i) (ybL c i) = c
    --> u : yidL (yaL c i) (ybL c i) = i;  v : yidL (ybL c i) (yaL c i) = i
    have k' : pcl (ybL c i) (yaL c i) = c := by unfold pcl at *; /-> k : (ocL (yaL c i) + ocL (ybL c i)) % 2 + 2 * ((ocL (yaL c i) / 2 + ocL (ybL c i) / 2) % 2) = c  ⊢ (ocL (ybL c i) + ocL (yaL c i)) % 2 + 2 * ((ocL (ybL c i) / 2 + ocL (yaL c i) / 2) % 2) = c -/ omega
    rw [sum_congr (s₂ := {(yaL c i, ybL c i), (ybL c i, yaL c i)}) _ fun _ _ => rfl]
    --> ⊢ ∑ i ∈ {(yaL c i, ybL c i), (ybL c i, yaL c i)}, f i.1 i.2 = …
    · unfold pw; split_ifs with h <;> simp [h]; /-> h : yaL c i = ybL c i  ⊢ f (ybL c i) (ybL c i) = 0.5 * (f (ybL c i) (ybL c i) + f (ybL c i) (ybL c i)) -/ ring
    --> ⊢ {i_1 ∈ range MoL ×ˢ range MoL | ⟨pcl i_1.1 i_1.2, yidL i_1.1 i_1.2⟩ = ⟨c, i⟩} = {(yaL c i, ybL c i), (ybL c i, yaL c i)}
    ext ⟨p,q⟩; have := fun a b => (F_y1 p a q b).2; simp; /-> p q : ℕ;  this : p < MoL → q < MoL → yaL (pcl p q) (yidL p q) = p ∧ ybL (pcl p q) (yidL p q) = q ∨ yaL (pcl p q) (yidL p q) = q ∧ ybL (pcl p q) (yidL p q) = p  ⊢ (p < MoL ∧ q < MoL) ∧ pcl p q = c ∧ yidL p q = i ↔ p = yaL c i ∧ q = ybL c i ∨ p = ybL c i ∧ q = yaL c i -/ grind
  --> ⊢ ∀ i ∈ range MoL ×ˢ range MoL, ⟨pcl i.1 i.2, yidL i.1 i.2⟩ ∈ (range 4).sigma fun c => range (ynL c)
  · intro x m; simp only [mem_product, mem_range, mem_sigma] at m ⊢; /-> x : ℕ × ℕ;  m : x.1 < MoL ∧ x.2 < MoL  ⊢ pcl x.1 x.2 < 4 ∧ yidL x.1 x.2 < ynL (pcl x.1 x.2) -/ exact ⟨by unfold pcl; omega, (F_y1 _ m.1 _ m.2).1⟩
lemma Z2_z (s) {p q r u} (h : pcl p q ≠ pcl r u) : Z2 s p q r u = 0 := by
  have z : ∀ t {p q r u}, pcl p q ≠ pcl r u → Ym s t p q r u = 0 := fun t _ _ _ _ h => if_neg fun k => h k.2.2
  have E : ∀ p q r u, pcl p q = pcl r u ↔ (ocL p+ocL q+ocL r+ocL u)%2 = 0 ∧ (ocL p/2+ocL q/2+ocL r/2+ocL u/2)%2 = 0 := by intros; unfold pcl; /-> ⊢ (ocL p✝ + ocL q✝) % 2 + 2 * ((ocL p✝ / 2 + ocL q✝ / 2) % 2) = (ocL r✝ + ocL u✝) % 2 + 2 * ((ocL r✝ / 2 + ocL u✝ / 2) % 2) ↔ (ocL p✝ + ocL q✝ + ocL r✝ + ocL u✝) % 2 = 0 ∧ (ocL p✝ / 2 + ocL q✝ / 2 + ocL r✝ / 2 + ocL u✝ / 2) % 2 = 0 -/ omega
  have a : pcl r p ≠ pcl q u := by rw [Ne, E] at *; contrapose! h; /-> h : (ocL r + ocL p + ocL q + ocL u) % 2 = 0 ∧ (ocL r / 2 + ocL p / 2 + ocL q / 2 + ocL u / 2) % 2 = 0  ⊢ (ocL p + ocL q + ocL r + ocL u) % 2 = 0 ∧ (ocL p / 2 + ocL q / 2 + ocL r / 2 + ocL u / 2) % 2 = 0 -/ simpa only [add_comm, add_left_comm, add_assoc] using h
  have b : pcl u p ≠ pcl q r := by rw [Ne, E] at *; contrapose! h; /-> a : ¬((ocL r + ocL p + ocL q + ocL u) % 2 = 0 ∧ (ocL r / 2 + ocL p / 2 + ocL q / 2 + ocL u / 2) % 2 = 0);  h : (ocL u + ocL p + ocL q + ocL r) % 2 = 0 ∧ (ocL u / 2 + ocL p / 2 + ocL q / 2 + ocL r / 2) % 2 = 0  ⊢ (ocL p + ocL q + ocL r + ocL u) % 2 = 0 ∧ (ocL p / 2 + ocL q / 2 + ocL r / 2 + ocL u / 2) % 2 = 0 -/ simpa only [add_comm, add_left_comm, add_assoc] using h
  simp only [Z2, z _ a, z _ b, z _ h]
  --> ⊢ (0 - 0 - 2 * 0 + 0 + if q = u then Ym s 4 p 0 r 0 - Ym s 3 p 0 r 0 + if p = r then (nmu s - if p = 1 then (if q = 1 then pen s / 2 else 0) + if q = 2 then pen s / 4 else 0 else 0) - if p = 2 then if q = 2 then pen s / 2 else 0 else 0 else 0 else 0) = 0
  by_cases e : q = u
  --> e : q = u
  · subst e; have c : pcl p 0 ≠ pcl r 0 := by clear a b; rw [Ne, E] at *; contrapose! h; constructor; omega; /-> h : (ocL p + ocL 0 + ocL r + ocL 0) % 2 = 0 ∧ (ocL p / 2 + ocL 0 / 2 + ocL r / 2 + ocL 0 / 2) % 2 = 0  ⊢ (ocL p / 2 + ocL q / 2 + ocL r / 2 + ocL q / 2) % 2 = 0 -/ omega
    --> h : pcl p q ≠ pcl r q;  a : pcl r p ≠ pcl q q;  b : pcl q p ≠ pcl q r
    --> ⊢ (0 - 0 - 2 * 0 + 0 + if q = q then … else 0) = 0
    simp [z _ c, show p ≠ r by rintro rfl; /-> h : pcl p q ≠ pcl p q;  a : pcl p p ≠ pcl q q;  b : pcl q p ≠ pcl q p;  c : pcl p 0 ≠ pcl p 0  ⊢ False -/ exact h rfl]
  --> e : ¬q = u
  · simp [e]
lemma Z_bl (s) (B : BF N2') (sw : ∀ f g h k, B (tn f g) (tn h k) = B (tn g f) (tn k h)) :
    ∑ p ∈ range MoL, ∑ q ∈ range MoL, ∑ r ∈ range MoL, ∑ u ∈ range MoL, Z2 s p q r u * B (tn (orbL p) (orbL q)) (tn (orbL r) (orbL u))
    = ∑ c ∈ range 4, ∑ e ∈ range 2, ∑ i ∈ range (ynL c), ∑ j ∈ range (ynL c), Zb s c e i j * B (pgm c e i) (pgm c e j) := by
  rw [pair_sum]; refine sum_congr rfl fun c m => ?_; rw [sum_comm]; refine sum_congr rfl fun i n => ?_
  --> c : ℕ;  m : c ∈ range 4;  i : ℕ;  n : i ∈ range (ynL c)
  --> ⊢ pw c i * (∑ r ∈ range MoL, ∑ u ∈ range MoL, Z2 s (yaL c i) (ybL c i) r u * (B ((tn (orbL (yaL c i))) (orbL (ybL c i)))) ((tn (orbL r)) (orbL u)) + ∑ r ∈ range MoL, ∑ u ∈ range MoL, Z2 s (ybL c i) (yaL c i) r u * (B ((tn (orbL (ybL c i))) (orbL (yaL c i)))) ((tn (orbL r)) (orbL u))) = ∑ x ∈ range 2, ∑ j ∈ range (ynL c), Zb s c x i j * (B (pgm c x i)) (pgm c x j)
  simp only [← sum_add_distrib]; rw [pair_sum, sum_eq_single_of_mem c m, sum_comm, mul_sum]
  · congr! 1; simp [sum_range_succ, Zb, pgm, pm1, sw (orbL (ybL c i)) (orbL (yaL c i))]; /-> a✝ : x✝ ∈ range (ynL c)  ⊢ (long) -/ ring
  intro d o z; refine sum_eq_zero fun j l => ?_
  --> d : ℕ;  o : d ∈ range 4;  z : d ≠ c;  j : ℕ;  l : j ∈ range (ynL d)  ⊢ (long)
  rw [mem_range] at *
  --> m : c < 4;  n : i < ynL c;  o : d < 4;  l : j < ynL d  ⊢ (long)
  have a := (F_y2 c m i n).2.2.1; have b := (F_y2 d o j l).2.2.1
  --> a : pcl (yaL c i) (ybL c i) = c;  b : pcl (yaL d j) (ybL d j) = d  ⊢ (long)
  have S : ∀ p q, pcl p q = pcl q p := by simp [pcl, add_comm]
  have a' := S _ _ ▸ a; have b' := S _ _ ▸ b
  --> a' : pcl (ybL c i) (yaL c i) = c;  b' : pcl (ybL d j) (yaL d j) = d  ⊢ (long)
  rw [Z2_z s (by omega), Z2_z s (by omega), Z2_z s (by omega), Z2_z s (by omega)]; /-> ⊢ pw d j * (0 * … ((tn (orbL (yaL d j))) (orbL (ybL d j))) + 0 * … ((tn (orbL (yaL d j))) (orbL (ybL d j))) + (0 * (B ((tn (orbL (yaL c i))) (orbL (ybL c i)))) ((tn (orbL (ybL d j))) (orbL (yaL d j))) + 0 * (B ((tn (orbL (ybL c i))) (orbL (yaL c i)))) ((tn (orbL (ybL d j))) (orbL (yaL d j))))) = 0 -/ simp
lemma twobody {s} (hs : s < 2) {ψ : NS Cf} (h : TP ψ.f) :
    ∑ p ∈ range MoL, ∑ q ∈ range MoL, ∑ r ∈ range MoL, ∑ u ∈ range MoL, Z2 s p q r u * GB ψ (tn (orbL p) (orbL q)) (tn (orbL r) (orbL u))
    ≤ ∑ i, ∑ j ∈ Iio i, mean (fun x => uu (x i, x j)) ψ.f + ∑ a ∈ range 3, ∑ k ∈ range (nt a), GA ψ (CF (tl a) (dU (tof a+k))) (CF (tl a) (dU (tof a+k))) := by
  have R := em_rep h.2
  --> R : RepF (emb ψ) (GA ψ) (GB ψ)
  rw [Z_bl s _ fun f g h k => by simp only [R.G]; rw [sum_comm]; congr! 2; rw [an_an (so _ g), an_an (so _ k)]; /-> f g h k : NS Space;  x✝¹ : Bool;  a✝¹ : x✝¹ ∈ univ;  x✝ : Bool;  a✝ : x✝ ∈ univ  ⊢ ((fp 4) (-(an (so x✝ f)) ((an (so x✝¹ g)) (emb ψ)))) (-(an (so x✝ h)) ((an (so x✝¹ k)) (emb ψ))) = ((fp 4) ((an (so x✝ f)) ((an (so x✝¹ g)) (emb ψ)))) ((an (so x✝ h)) ((an (so x✝¹ k)) (emb ψ))) -/ simp]
  --> ⊢ ∑ c ∈ range 4, ∑ e ∈ range 2, ∑ i ∈ range (ynL c), ∑ j ∈ range (ynL c), Zb s c e i j * ((GB ψ) (pgm c e i)) (pgm c e j) ≤ …
  have W := two_le h.1 uu_bd (fun x y => by simp only [uu, norm_sub_rev]) _ _ bazley
  --> W : ∑ a ∈ (range 4 ×ˢ range 2).sigma fun b => range (nbl b.1 b.2), ((GB ψ) (hg a.fst.1 a.fst.2 a.snd)) (hg a.fst.1 a.fst.2 a.snd) ≤ 2 * ∑ i, ∑ j < i, mean (fun x => uu (x i, x j)) ψ.f
  rw [sum_sigma, sum_product] at W
  --> W : ∑ x ∈ range 4, ∑ y ∈ range 2, ∑ s ∈ range (nbl (x, y).1 (x, y).2), ((GB ψ) (hg ⟨(x, y), s⟩.fst.1 ⟨(x, y), s⟩.fst.2 ⟨(x, y), s⟩.snd)) (hg ⟨(x, y), s⟩.fst.1 ⟨(x, y), s⟩.fst.2 ⟨(x, y), s⟩.snd) ≤ …
  have T : ∑ a ∈ range 3, 1/(4*tco a) * GB ψ (tg a) (tg a) ≤ ∑ a ∈ range 3, ∑ k ∈ range (nt a), GA ψ (CF (tl a) (dU (tof a+k))) (CF (tl a) (dU (tof a+k))) := sum_le_sum fun a m => by
    --> a : ℕ;  m : a ∈ range 3  ⊢ 1 / (4 * tco a) * ((GB ψ) (tg a)) (tg a) ≤ …
    obtain ⟨p, l⟩ := F_tco a (mem_range.1 m); simp only [Sp_eq, cf_r, cf_l] at l
    --> p : 0 < tco a
    --> l : ∑ x ∈ range (nt a), (ip (CF (tl a) (dV (tof a + x)))) (CF (tl a) (dV (tof a + x))) ≤ tco a
    rw [one_div, inv_mul_le_iff₀ (by positivity), tg_eq]; /-> ⊢ ((GB ψ) (∑ k ∈ range (nt a), ((tn (CF (tl a) (dU (tof a + k)))) (CF (tl a) (dV (tof a + k))) + (tn (CF (tl a) (dV (tof a + k)))) (CF (tl a) (dU (tof a + k)))))) (∑ k ∈ range (nt a), ((tn (CF (tl a) (dU (tof a + k)))) (CF (tl a) (dV (tof a + k))) + (tn (CF (tl a) (dV (tof a + k)))) (CF (tl a) (dU (tof a + k))))) ≤ 4 * tco a * … -/ exact tail_le R _ p l
  have K : ∀ c ∈ range 4, ∀ e ∈ range 2, ∑ i ∈ range (ynL c), ∑ j ∈ range (ynL c), Zb s c e i j * GB ψ (pgm c e i) (pgm c e j) ≤
      (∑ k ∈ range (nbl c e), GB ψ (hg c e k) (hg c e k))/2 + ∑ a ∈ range (if c = 0 ∧ e = 0 then 3 else 0), 1/(4*tco a) * GB ψ (tg a) (tg a) := fun c m e n => by
    --> c : ℕ;  m : c ∈ range 4;  e : ℕ;  n : e ∈ range 2
    --> ⊢ … ≤ (∑ k ∈ range (nbl c e), ((GB ψ) (hg c e k)) (hg c e k)) / 2 + ∑ a ∈ range (if c = 0 ∧ e = 0 then 3 else 0), 1 / (4 * tco a) * ((GB ψ) (tg a)) (tg a)
    have := GB_psd ψ (F_two s hs c (mem_range.1 m) e (mem_range.1 n)) (gm c e)
    --> this : 0 ≤ ∑ i ∈ range (nbl c e), ∑ j ∈ range (nbl c e), (K2 c e (max i j) (min i j) / 2 - if i < ynL c ∧ j < ynL c then Zb s c e i j else if i = j then -(1 / (4 * tco (i - ynL c))) else 0) * ((GB ψ) (gm c e i)) (gm c e j)
    simp only [sub_mul, sum_sub_distrib, div_mul_eq_mul_div, ← sum_div, K2_eq, sub_nonneg] at this
    --> this : ∑ x ∈ range (nbl c e), ∑ x_1 ∈ range (nbl c e), (if x < ynL c ∧ x_1 < ynL c then Zb s c e x x_1 else if x = x_1 then -(1 / (4 * tco (x - ynL c))) else 0) * ((GB ψ) (gm c e x)) (gm c e x_1) ≤ (∑ k ∈ range (nbl c e), ((GB ψ) (hg c e k)) (hg c e k)) / 2
    rw [← sub_le_iff_le_add]; refine le_trans (le_of_eq ?_) this
    --> ⊢ … - … = ∑ x ∈ range (nbl c e), ∑ x_1 ∈ range (nbl c e), (if x < ynL c ∧ x_1 < ynL c then Zb s c e x x_1 else if x = x_1 then -(1 / (4 * tco (x - ynL c))) else 0) * ((GB ψ) (gm c e x)) (gm c e x_1)
    rw [nbl]; generalize (if c = 0 ∧ e = 0 then 3 else 0) = t
    --> t : ℕ  ⊢ … - ∑ a ∈ range t, … = ∑ x ∈ range (ynL c + t), ∑ x_1 ∈ range (ynL c + t), …
    have z : ∀ (i : Fin (ynL c)) j, (i:ℕ) ≠ ynL c + j := fun i j => by omega
    simp only [sum_range_add]; simp [sum_range, gm, z, (z _ _).symm, Fin.val_inj, sub_eq_add_neg]
  refine (sum_le_sum fun c m => sum_le_sum (K c m)).trans ?_
  --> ⊢ ∑ i ∈ range 4, ∑ i_1 ∈ range 2, ((∑ k ∈ range (nbl i i_1), ((GB ψ) (hg i i_1 k)) (hg i i_1 k)) / 2 + ∑ a ∈ range (if i = 0 ∧ i_1 = 0 then 3 else 0), 1 / (4 * tco a) * ((GB ψ) (tg a)) (tg a)) ≤ …
  simp [sum_range_succ] at W T ⊢; /-> T : (tco 0)⁻¹ * 4⁻¹ * ((GB ψ) (tg 0)) (tg 0) + (tco 1)⁻¹ * 4⁻¹ * ((GB ψ) (tg 1)) (tg 1) + (tco 2)⁻¹ * 4⁻¹ * ((GB ψ) (tg 2)) (tg 2) ≤ ∑ k ∈ range (nt 0), ((GA ψ) (CF (tl 0) (dU (tof 0 + k)))) (CF (tl 0) (dU (tof 0 + k))) + ∑ k ∈ range (nt 1), ((GA ψ) (CF (tl 1) (dU (tof 1 + k)))) (CF (tl 1) (dU (tof 1 + k))) + ∑ k ∈ range (nt 2), ((GA ψ) (CF (tl 2) (dU (tof 2 + k)))) (CF (tl 2) (dU (tof 2 + k)))  ⊢ (long) -/ linarith
lemma Ym_gram (s t) : Gram (Ym s t) := by
  intro κ _ K h a b
  --> κ : Type;  K : κ → κ → ℝ;  h : PS K;  a b : κ → ℕ
  --> ⊢ 0 ≤ ∑ x, ∑ y, Ym s t (a x) (b x) (a y) (b y) * K x y
  let v := fun c k x => if gu s t (a x) (b x) = 1 ∧ pcl (a x) (b x) = c then gy (gpos s t (a x) (b x) + k) else 0
  refine (sum_nonneg (s := range 4) fun c _ => sum_nonneg (s := range (grk s t c)) fun k _ => h (v c k)).trans_eq ?_
  --> ⊢ ∑ i ∈ range 4, ∑ i_1 ∈ range (grk s t i), ∑ x, ∑ y, v i i_1 x * K x y * v i i_1 y = …
  simp only [sum_comm (t := (univ : Finset κ)) (s := range _)]; refine sum_congr rfl fun x _ => sum_congr rfl fun y _ => ?_
  --> x : κ;  x✝¹ : x ∈ univ;  y : κ;  x✝ : y ∈ univ
  --> ⊢ ∑ x_1 ∈ range 4, ∑ x_2 ∈ range (grk s t x_1), v x_1 x_2 x * K x y * v x_1 x_2 y = …
  rw [sum_eq_single_of_mem (pcl (a x) (b x)) (mem_range.2 (by unfold pcl; omega)) fun c _ n => by simp [v, n.symm], Ym]
  --> ⊢ ∑ x_1 ∈ range (grk s t (pcl (a x) (b x))), v (pcl (a x) (b x)) x_1 x * K x y * v (pcl (a x) (b x)) x_1 y = (if gu s t (a x) (b x) = 1 ∧ gu s t (a y) (b y) = 1 ∧ pcl (a x) (b x) = pcl (a y) (b y) then ∑ k ∈ range (grk s t (pcl (a x) (b x))), gy (gpos s t (a x) (b x) + k) * gy (gpos s t (a y) (b y) + k) else 0) * K x y
  split_ifs with e
  --> e : gu s t (a x) (b x) = 1 ∧ gu s t (a y) (b y) = 1 ∧ pcl (a x) (b x) = pcl (a y) (b y)
  --> ⊢ … = (∑ k ∈ range (grk s t (pcl (a x) (b x))), …) * K x y
  · rw [sum_mul]; congr! 1; simp [v, e]; /-> a✝ : x✝ ∈ range (grk s t (pcl (a x) (b x)))  ⊢ gy (gpos s t (a x) (b x) + x✝) * K x y * gy (gpos s t (a y) (b y) + x✝) = gy (gpos s t (a x) (b x) + x✝) * gy (gpos s t (a y) (b y) + x✝) * K x y -/ ring
  --> e : ¬(gu s t (a x) (b x) = 1 ∧ gu s t (a y) (b y) = 1 ∧ pcl (a x) (b x) = pcl (a y) (b y))
  --> ⊢ … = 0 * K x y
  · rw [zero_mul]; refine sum_eq_zero fun k _ => ?_; simp only [v]; /-> k : ℕ;  x✝ : k ∈ range (grk s t (pcl (a x) (b x)))  ⊢ ((if gu s t (a x) (b x) = 1 ∧ True then gy (gpos s t (a x) (b x) + k) else 0) * K x y * if gu s t (a y) (b y) = 1 ∧ pcl (a y) (b y) = pcl (a x) (b x) then gy (gpos s t (a y) (b y) + k) else 0) = 0 -/ grind
end
end
section
open MeasureTheory Finset Real Numerics
noncomputable section
section
variable [FF]
lemma vL_le {s} (hs : s < 2) {x : Space} (p : ∀ c, 0 < ‖x - Rn c‖) : vL s x ≤ ∑ c ∈ range 3, qc s c * KS 2 ‖x - Rn c‖ + lam s * exp (-0.1*‖x - Rn 1‖^2) + sft s
    + 5e-7 * ∑ c ∈ range 3, Zn c * (1/‖x - Rn c‖^2) + ∑ c ∈ range 3, -Zn c * (1/‖x - Rn c‖) := by
  have e : vL s x = -∑ c ∈ range 3, ∑ j ∈ range nv, if opc (j+1) = c then -vw s j * exp (-oa (j+1) * ‖x - Rn c‖^2) else 0 := by
    rw [sum_comm, ← sum_neg_distrib]; /-> ⊢ vL s x = ∑ x_1 ∈ range nv, -∑ x_2 ∈ range 3, if opc (x_1 + 1) = x_2 then -vw s x_1 * rexp (-oa (x_1 + 1) * ‖x - Rn x_2‖ ^ 2) else 0 -/ exact sum_congr rfl fun j m => by simp [(F_xo j (mem_range.1 m)).2.2.2]
  have : 0 ≤ ∑ c ∈ range 3, ((∑ j ∈ range nv, if opc (j+1) = c then -vw s j * exp (-oa (j+1) * ‖x - Rn c‖^2) else 0) + qc s c * KS 2 ‖x - Rn c‖ + (if c = 1 then lam s * exp (-0.1*‖x - Rn c‖^2) else 0) + (if c = 0 then sft s else 0) + zn c * (5e-7*(1/‖x - Rn c‖^2)-1/‖x - Rn c‖)) := sum_nonneg fun c m => by
    --> c : ℕ;  m : c ∈ range 3
    --> ⊢ 0 ≤ (((∑ j ∈ range nv, if opc (j + 1) = c then -vw s j * rexp (-oa (j + 1) * ‖x - Rn c‖ ^ 2) else 0) + qc s c * KS 2 ‖x - Rn c‖ + if c = 1 then lam s * rexp (-0.1 * ‖x - Rn c‖ ^ 2) else 0) + if c = 0 then sft s else 0) + zn c * (5e-7 * (1 / ‖x - Rn c‖ ^ 2) - 1 / ‖x - Rn c‖)
    obtain ⟨k, l, t, i, g, -, n, -⟩ := radial (p c)
    --> k : ℕ;  l : k < 70002;  t : ℝ;  i : 0 ≤ t ∧ t ≤ 1
    --> g : ∀ (w : ℝ) {a : ℝ}, 0 ≤ a → Mix t (lg w a k) (w * rexp (-a * ‖x - Rn c‖ ^ 2))
    --> n : Mix t (ln1 k) (5e-7 * (1 / ‖x - Rn c‖ ^ 2) - 1 / ‖x - Rn c‖)
    exact (((((Mix.sum _ fun j => .ite _ (g _ (oa_nn _))).add (mix_k g 2 _)).add (.ite _ (g _ (by norm_num)))).add (.c _)).add (n.cm (zn_eq ▸ Zn_nn c))).le i (F_nu k l s hs c (mem_range.1 m))
  rw [e]; simp only [zn_eq, sum_range_succ, sum_range_zero, Nat.reduceEqDiff, if_true, if_false, reduceIte, zero_ne_one, one_ne_zero, OfNat.ofNat_ne_zero, OfNat.ofNat_ne_one] at this ⊢; linarith
lemma onsager (q : ℕ → ℝ) (x : Cf) : ∑ i, ∑ c ∈ range 3, q c * KS 2 ‖x i - Rn c‖ ≤ ∑ i, ∑ j ∈ Iio i, KS 2 ‖x i - x j‖ + 3 * KS 2 0 + (∑ c ∈ range 3, ∑ d ∈ range 3, q c * q d * KS 2 ‖Rn c - Rn d‖)/2 := by
  have P : ∀ (q : Fin 6 ⊕ Fin 3 → ℝ) (x : _ → Space), 0 ≤ ∑ i, ∑ j, q i * q j * KS 2 ‖x i - x j‖ := fun q x => by
    --> q : Fin 6 ⊕ Fin 3 → ℝ;  x : Fin 6 ⊕ Fin 3 → Space  ⊢ 0 ≤ ∑ i, ∑ j, q i * q j * KS 2 ‖x i - x j‖
    refine (sum_nonneg fun t m => mul_nonneg (F_wl t (mem_range.1 m)).2 (gauss_pd (F_wl t (mem_range.1 m)).1 q x)).trans_eq ?_
    --> ⊢ ∑ i ∈ range (kn 2), kw 2 i * ∑ i_1, ∑ j, q i_1 * q j * rexp (-ka 2 i * ‖x i_1 - x j‖ ^ 2) = …
    simp only [KS, mul_sum, sum_comm (s := range (kn 2)), mul_left_comm (kw _ _)]
  --> P : ∀ (q : Fin 6 ⊕ Fin 3 → ℝ) (x : Fin 6 ⊕ Fin 3 → Space), 0 ≤ ∑ i, ∑ j, q i * q j * KS 2 ‖x i - x j‖
  have := P (Sum.elim (fun _ => 1) fun c => -q c) (Sum.elim x fun c => Rn c)
  --> this : 0 ≤ ∑ i, ∑ j, Sum.elim (fun x => 1) (fun c => -q ↑c) i * Sum.elim (fun x => 1) (fun c => -q ↑c) j * KS 2 ‖Sum.elim x (fun c => Rn ↑c) i - Sum.elim x (fun c => Rn ↑c) j‖
  have s := fun i j => norm_sub_rev (x i) (x j)
  --> s : ∀ (i j : Fin 6), ‖x i - x j‖ = ‖x j - x i‖
  rw [sumI]; simp [Fin.sum_univ_six, Fin.sum_univ_three, sum_range_succ, s, fun c i => norm_sub_rev (Rn c) (x i)] at this ⊢; linarith
lemma lower {s} (hs : s < 2) {ψ : NS Cf} (h : TP ψ.f) : Elo s * Nm ψ.f ≤ mol.energy ψ.f + pen s * ovl orbL 0 1 2 (emb ψ)^2 + lam s * mean probe ψ.f := by
  obtain ⟨k1, k2, k3, k4⟩ := F_ks
  --> k1 : nk = MoL + tof 3;  k2 : 2 < MoL;  k3 : ∀ p < MoL, ks p = ocL p
  --> k4 : ∀ a < 3, ∀ k < nt a, ks (MoL + tof a + k) = tl a
  have A := en_ge h.1 (vL_bd s) uu_bd (Cst s) (lam s) fun x r => by
    --> x : Cf;  r : Reg x
    --> ⊢ ∑ i, vL s (x i) + ∑ i, ∑ j < i, uu (x i, x j) + Cst s ≤ mol.potential x + lam s * probe x + 5e-7 * ∑ i, ∑ c ∈ range 3, Zn c * (1 / ‖x i - Rn c‖ ^ 2)
    have a := sum_le_sum (s := univ) fun i _ => vL_le hs (r.1 i)
    --> a : ∑ i, vL s (x i) ≤ ∑ i, (∑ c ∈ range 3, qc s c * KS 2 ‖x i - Rn c‖ + lam s * rexp (-0.1 * ‖x i - Rn 1‖ ^ 2) + sft s + 5e-7 * ∑ c ∈ range 3, Zn c * (1 / ‖x i - Rn c‖ ^ 2) + ∑ c ∈ range 3, -Zn c * (1 / ‖x i - Rn c‖))
    have b := sum_le_sum (s := univ) fun i _ => sum_le_sum fun j m => uu_le (r.2 i j m)
    --> b : ∑ i, ∑ i_1 < i, uu (x i, x i_1) ≤ ∑ i, ∑ i_1 < i, (1 / ‖x i - x i_1‖ + 1e-3 - KS 2 ‖x i - x i_1‖)
    have c := onsager (qc s) x
    --> c : ∑ i, ∑ c ∈ range 3, qc s c * KS 2 ‖x i - Rn c‖ ≤ ∑ i, ∑ j < i, KS 2 ‖x i - x j‖ + 3 * KS 2 0 + (∑ c ∈ range 3, ∑ d ∈ range 3, qc s c * qc s d * KS 2 ‖Rn c - Rn d‖) / 2
    have p : probe x = ∑ i, exp (-0.1*‖x i - Rn 1‖^2) := rfl
    simp only [sum_add_distrib, sum_sub_distrib, ← mul_sum] at a b
    --> a : ∑ i, vL s (x i) ≤ ∑ x_1, ∑ c ∈ range 3, qc s c * KS 2 ‖x x_1 - Rn c‖ + lam s * ∑ i, rexp (-0.1 * ‖x i - Rn 1‖ ^ 2) + ∑ x, sft s + 5e-7 * ∑ i, … + ∑ x_1, ∑ c ∈ range 3, -Zn c * (1 / ‖x x_1 - Rn c‖)
    --> b : ∑ i, ∑ i_1 < i, uu (x i, x i_1) ≤ ∑ x_1, ∑ x_2 < x_1, 1 / ‖x x_1 - x x_2‖ + ∑ x, ∑ x < x, 1e-3 - ∑ x_1, ∑ x_2 < x_1, KS 2 ‖x x_1 - x x_2‖
    rw [sumI fun _ _ => 0.001] at b; rw [Fin.sum_univ_six fun _ => sft s] at a
    --> a : ∑ i, vL s (x i) ≤ … + (sft s + sft s + sft s + sft s + sft s + sft s) + … + …
    --> b : ∑ i, ∑ i_1 < i, uu (x i, x i_1) ≤ … + (1e-3 + 1e-3 + 1e-3 + 1e-3 + 1e-3 + 1e-3 + 1e-3 + 1e-3 + 1e-3 + 1e-3 + 1e-3 + 1e-3 + 1e-3 + 1e-3 + 1e-3) - …
    simp only [pot_eq, Cst, show wlf = KS 2 from rfl, zc_eq, ← Rn_d, p]; /-> ⊢ … + (8.5 / 2.507 - 15e-3 - 6 * sft s - 3 * KS 2 0 - (∑ x ∈ range 3, ∑ x_1 ∈ range 3, qc s x * qc s x_1 * KS 2 ‖Rn x - Rn x_1‖) / 2) ≤ ∑ i, ∑ j < i, 1 / ‖x i - x j‖ + ∑ i, ∑ c ∈ range 3, -Zn c * (1 / ‖x i - Rn c‖) + 8.5 / 2.507 + lam s * ∑ i, rexp (-0.1 * ‖x i - Rn 1‖ ^ 2) + … -/ linarith
  --> A : ∑ i, (0.499987 * TT ψ.f i + mean (fun x => vL s (x i)) ψ.f) + ∑ i, ∑ j < i, mean (fun x => uu (x i, x j)) ψ.f + Cst s * ∫ (x : Cf), ψ.f x ^ 2 ≤ mol.energy ψ.f + lam s * mean probe ψ.f
  have B := onele h.1 (vL_bd s) _ _ _ _ (onebody hs)
  --> B : ∑ p ∈ range nk, ∑ q ∈ range nk, Kone s p q * ((GA ψ) (kf p)) (kf q) ≤ ∑ i, (0.499987 * TT ψ.f i + mean (fun x => vL s (x i)) ψ.f)
  have C := twobody hs h
  --> C : ∑ p ∈ range MoL, ∑ q ∈ range MoL, ∑ r ∈ range MoL, ∑ u ∈ range MoL, Z2 s p q r u * ((GB ψ) ((tn (orbL p)) (orbL q))) ((tn (orbL r)) (orbL u)) ≤ ∑ i, ∑ j < i, mean (fun x => uu (x i, x j)) ψ.f + ∑ a ∈ range 3, ∑ k ∈ range (nt a), ((GA ψ) (CF (tl a) (dU (tof a + k)))) (CF (tl a) (dU (tof a + k)))
  have D := cert (em_rep h.2) (o := orbL) MoL k2 (fun i j => by simp only [orbL_o i i.2 j j.2, Fin.val_inj]) (Ym_gram s) (F_sg s hs).2.2.2.2 (F_sg s hs).2.2.2.1
  --> D : 0 ≤ zz0 MoL (Ym s) (nmu s) (pen s) * ((fp 6) (emb ψ)) (emb ψ) + ∑ p ∈ range MoL, ∑ q ∈ range MoL, zz1 MoL (Ym s) (nmu s) (pen s) p q * ((GA ψ) (orbL p)) (orbL q) + ∑ p ∈ range MoL, ∑ q ∈ range MoL, ∑ r ∈ range MoL, ∑ s_1 ∈ range MoL, zz2 (Ym s) (nmu s) (pen s) p q r s_1 * ((GB ψ) ((tn (orbL p)) (orbL q))) ((tn (orbL r)) (orbL s_1)) + pen s * ovl orbL 0 1 2 (emb ψ) ^ 2
  rw [show zz0 MoL (Ym s) (nmu s) (pen s) = Z0 s from rfl, show zz1 MoL (Ym s) (nmu s) (pen s) = Z1 s from rfl, show zz2 (Ym s) (nmu s) (pen s) = Z2 s from rfl, em_n h.2, ip_sq] at D
  --> D : 0 ≤ (Z0 s * ∫ (x : Cf), ψ.f x ^ 2) + ∑ p ∈ range MoL, ∑ q ∈ range MoL, Z1 s p q * ((GA ψ) (orbL p)) (orbL q) + ∑ p ∈ range MoL, ∑ q ∈ range MoL, ∑ r ∈ range MoL, ∑ s_1 ∈ range MoL, Z2 s p q r s_1 * … + pen s * ovl orbL 0 1 2 (emb ψ) ^ 2
  have E : ∑ p ∈ range nk, ∑ q ∈ range nk, Kone s p q * GA ψ (kf p) (kf q) = ∑ p ∈ range MoL, ∑ q ∈ range MoL, Z1 s p q * GA ψ (orbL p) (orbL q) + ∑ k ∈ range (tof 3), GA ψ (kf (MoL+k)) (kf (MoL+k)) := by
    have a : ∀ p : Fin MoL, kf p = orbL p := fun p => by simp [kf, orbL, CF, kco, k3 p p.2]
    have z : ∀ (i : Fin MoL) j, (i:ℕ) ≠ MoL + j := fun i j => by omega
    simp only [k1, sum_range_add]; /-> ⊢ ∑ x ∈ range MoL, (∑ x_1 ∈ range MoL, Kone s x x_1 * ((GA ψ) (kf x)) (kf x_1) + ∑ x_1 ∈ range (tof 3), Kone s x (MoL + x_1) * ((GA ψ) (kf x)) (kf (MoL + x_1))) + ∑ x ∈ range (tof 3), (∑ x_1 ∈ range MoL, Kone s (MoL + x) x_1 * ((GA ψ) (kf (MoL + x))) (kf x_1) + ∑ x_1 ∈ range (tof 3), Kone s (MoL + x) (MoL + x_1) * ((GA ψ) (kf (MoL + x))) (kf (MoL + x_1))) = … -/ simp [sum_range, Kone, de_eq, a, z, (z _ _).symm, Fin.val_inj]
  have F : ∀ n ≤ 3, ∑ k ∈ range (tof n), GA ψ (kf (MoL+k)) (kf (MoL+k)) = ∑ a ∈ range n, ∑ k ∈ range (nt a), GA ψ (CF (tl a) (dU (tof a+k))) (CF (tl a) (dU (tof a+k))) := by
    intro n; induction n with
    --> ⊢ 0 ≤ 3 → ∑ k ∈ range (tof 0), … = ∑ a ∈ range 0, …
    | zero => simp [tof]
    | succ n H =>
      --> n : ℕ
      --> H : n ≤ 3 → ∑ k ∈ range (tof n), ((GA ψ) (kf (MoL + k))) (kf (MoL + k)) = ∑ a ∈ range n, ∑ k ∈ range (nt a), ((GA ψ) (CF (tl a) (dU (tof a + k)))) (CF (tl a) (dU (tof a + k)))
      --> ⊢ n + 1 ≤ 3 → ∑ k ∈ range (tof (n + 1)), … = ∑ a ∈ range (n + 1), …
      intro l; rw [show tof (n+1) = tof n + nt n from sum_range_succ _ _, sum_range_add, sum_range_succ, H (by omega)]; congr 1; refine sum_congr rfl fun k m => ?_
      --> l : n + 1 ≤ 3;  k : ℕ;  m : k ∈ range (nt n)
      --> ⊢ ((GA ψ) (kf (MoL + (tof n + k)))) (kf (MoL + (tof n + k))) = ((GA ψ) (CF (tl n) (dU (tof n + k)))) (CF (tl n) (dU (tof n + k)))
      have := k4 n l k (mem_range.1 m); rw [add_assoc] at this
      --> this : ks (MoL + (tof n + k)) = tl n
      rw [kf, this, show kco (MoL+(tof n+k)) = dU (tof n+k) by ext; /-> ⊢ kco (MoL + (tof n + k)) x✝ = dU (tof n + k) x✝ -/ simp [kco]]
  rw [Elo, Nm]; /-> ⊢ (Cst s - Z0 s) * ∫ (x : Cf), ψ.f x ^ 2 ≤ … -/ linarith [F 3 le_rfl]
open Classical in
def ell (f : Cf → ℝ) : ℝ := if h : Nice f then ovl orbL 0 1 2 (emb (.mk f h)) else 0
lemma both : 0 ≤ quantity ∧ quantity ≤ asum * (2*gam - Lm)/2 := by
  obtain ⟨a, b, c, d, e, f, g, -⟩ := F_fin
  --> a : 0 < lam 0;  b : 0 < -lam 1;  c : pen 0 / lam 0 ≤ gam;  d : pen 1 / -lam 1 ≤ gam;  e : 0 < Lm
  --> f : Lm ≤ 2 * gam;  g : gam ≤ 3 * Lm
  have L : ∀ {f} (h : TP f), ell f = ovl orbL 0 1 2 (emb (.mk f h.1.n)) := fun h => dif_pos h.1.n
  refine final ell (fun f g a b h k => ?_) (fun f h => ?_) (α := 1/lam 0) (β := 1/(-lam 1)) (L1 := Elo 0/lam 0) (L2 := Elo 1/(-lam 1)) (by positivity) e f g le_rfl le_rfl (fun f h => ?_) (fun f h => ?_) upper
  --> f g : Cf → ℝ;  a b : ℝ;  h : TP f;  k : TP g  ⊢ ell (a • f + b • g) = a * ell f + b * ell g
  · rw [L h, L k, L (h.lin k a b), show NS.mk _ (h.lin k a b).1.n = a • NS.mk f h.1.n + b • NS.mk g k.1.n from rfl, em_lin]; /-> ⊢ ovl orbL 0 1 2 (a • emb (NS.mk f ⋯) + b • emb (NS.mk g ⋯)) = a * ovl orbL 0 1 2 (emb (NS.mk f ⋯)) + b * ovl orbL 0 1 2 (emb (NS.mk g ⋯)) -/ simp [ovl]
  --> f : Cf → ℝ;  h : TP f  ⊢ ell f ^ 2 ≤ Nm f
  · have m := F_ks.2.1
    --> m : 2 < MoL
    rw [L h]; refine (ovl_le (o := fun i : Fin MoL => orbL i) (fun i j => by simp only [orbL_o i i.2 j j.2, Fin.val_inj]) ⟨0, by omega⟩ ⟨1, by omega⟩ ⟨2, m⟩).trans_eq ?_
    --> ⊢ ((fp 6) (emb (NS.mk f ⋯))) (emb (NS.mk f ⋯)) = Nm f
    rw [em_n (ψ := .mk f h.1.n) h.2, ip_sq]; /-> ⊢ ∫ (x : Cf), (NS.mk f ⋯).f x ^ 2 = Nm f -/ rfl
  --> f : Cf → ℝ;  h : TP f
  --> ⊢ Elo 0 / lam 0 * Nm f ≤ 1 / lam 0 * mol.energy f + gam * ell f ^ 2 + mean probe f
  · have := lower two_pos (ψ := .mk f h.1.n) h; rw [← L h, NS.mk_f] at this
    --> this : Elo 0 * Nm f ≤ mol.energy f + pen 0 * ell f ^ 2 + lam 0 * mean probe f
    linear_combination 1/lam 0 * this + ell f^2 * c + mean probe f * mul_inv_cancel₀ a.ne'
  --> f : Cf → ℝ;  h : TP f
  --> ⊢ Elo 1 / -lam 1 * Nm f ≤ 1 / -lam 1 * mol.energy f + gam * ell f ^ 2 - mean probe f
  · have := lower one_lt_two (ψ := .mk f h.1.n) h; rw [← L h, NS.mk_f] at this
    --> this : Elo 1 * Nm f ≤ mol.energy f + pen 1 * ell f ^ 2 + lam 1 * mean probe f
    linear_combination mul_le_mul_of_nonneg_left this (one_div_pos.2 b).le + ell f^2 * d - mean probe f * mul_inv_cancel₀ b.ne'
end
end
end
theorem main : Facts → Claim (0) ∧ ¬Claim (2.408817001) := fun h => by
  --> ⊢ Claim 0 ∧ ¬Claim 2.408817001
  have : FF := ⟨h⟩
  exact ⟨both.1, not_le.2 (by linarith [both.2, F_fin.2.2.2.2.2.2.2])⟩
```
